# Energy of the cluster Be₂N²⁺ with every distance scaled by about 1.6: bounds proved in Lean

## Problem

I want rigorous lower and upper bounds on the ground-state energy of the cluster Be₂N²⁺ with every distance scaled by about 1.6, in hartree. It has 13 electrons, whose total spin is free. The Hamiltonian is the nonrelativistic Coulomb one, with fixed point nuclei, and the energy includes their repulsion. The Lean file below gives their positions in bohr.

## Result

The exact value is between -83.39777 and -83.0714. The bounds differ by 0.39% of the size of the lower one.

## The claim in Lean 4

```lean
import Mathlib

open MeasureTheory

abbrev Space := EuclideanSpace ℝ (Fin 3)

/-- `N` quantum particles: their masses, their potential energy, and a condition on their wave function. -/
structure Particles (N : ℕ) where
  mass : Fin N → ℝ
  potential : (Fin N → Space) → ℝ
  Allowed : ((Fin N → Space) → ℝ) → Prop

def Particles.IsState {N : ℕ} (S : Particles N) (ψ : (Fin N → Space) → ℝ) : Prop :=
  ContDiff ℝ (⊤ : ℕ∞) ψ ∧ HasCompactSupport ψ ∧ S.Allowed ψ ∧ ∫ x, ψ x ^ 2 = 1

noncomputable def kinetic {N : ℕ} (mass : Fin N → ℝ) (ψ : (Fin N → Space) → ℝ)
    (x : Fin N → Space) : ℝ :=
  ∑ i, ∑ k, fderiv ℝ ψ x (Pi.single i (EuclideanSpace.single k 1)) ^ 2 / (2 * mass i)

noncomputable def Particles.energy {N : ℕ} (S : Particles N) (ψ : (Fin N → Space) → ℝ) : ℝ :=
  ∫ x, (kinetic S.mass ψ x + S.potential x * ψ x ^ 2)

noncomputable def Particles.groundEnergy {N : ℕ} (S : Particles N) : ℝ :=
  sInf (S.energy '' {ψ | S.IsState ψ})

/-- The Pauli principle for electrons, of which the first `up` have spin up and the rest spin down. -/
def Pauli {N : ℕ} (up : ℕ) (ψ : (Fin N → Space) → ℝ) : Prop :=
  ∀ i j : Fin N, i ≠ j → (i.val < up ↔ j.val < up) → ∀ x, ψ (x ∘ Equiv.swap i j) = -ψ x

/-- The Coulomb energy of electrons at `x`, among nuclei given as (charge, position). -/
noncomputable def coulomb {N : ℕ} (nuclei : List (ℝ × Space)) (x : Fin N → Space) : ℝ :=
  ∑ i, ((∑ j ∈ Finset.Iio i, 1 / ‖x i - x j‖) - (nuclei.map fun n => n.1 / ‖x i - n.2‖).sum)

/-- The Coulomb repulsion of the nuclei, with each pair counted once. -/
noncomputable def nuclearRepulsion : List (ℝ × Space) → ℝ
  | [] => 0
  | n :: rest => (rest.map fun m => n.1 * m.1 / ‖n.2 - m.2‖).sum + nuclearRepulsion rest

/-- `N` electrons, `up` of them with spin up, among fixed nuclei. -/
noncomputable def molecule (N up : ℕ) (nuclei : List (ℝ × Space)) : Particles N where
  mass _ := 1
  potential x := coulomb nuclei x + nuclearRepulsion nuclei
  Allowed := Pauli up

/-- The same particles, with a further condition on their wave function. -/
def Particles.restrict {N : ℕ} (S : Particles N) (P : ((Fin N → Space) → ℝ) → Prop) : Particles N :=
  { S with Allowed := fun ψ => S.Allowed ψ ∧ P ψ }

/-- The same particles, with `V` added to their potential energy. -/
def Particles.perturb {N : ℕ} (S : Particles N) (V : (Fin N → Space) → ℝ) : Particles N :=
  { S with potential := fun x => S.potential x + V x }

/-- The energy levels, by the min-max principle. They are counted from 0, with multiplicity. -/
noncomputable def Particles.level {N : ℕ} (S : Particles N) (k : ℕ) : ℝ :=
  sInf {E | ∃ ψ : Fin (k + 1) → (Fin N → Space) → ℝ, ∀ c : Fin (k + 1) → ℝ, ∑ a, c a ^ 2 = 1 →
    S.IsState (∑ a, c a • ψ a) ∧ S.energy (∑ a, c a • ψ a) ≤ E}

noncomputable def mean {N : ℕ} (f ψ : (Fin N → Space) → ℝ) : ℝ :=
  ∫ x, f x * ψ x ^ 2

/-- The value of `A` in the ground state, or its least value if there are several: the lower limit of
`A ψ` as the energy of `ψ` tends to the lowest. -/
noncomputable def Particles.groundValue {N : ℕ} (S : Particles N) (A : ((Fin N → Space) → ℝ) → ℝ) : ℝ :=
  sSup {a | ∃ ε > 0, ∀ ψ, S.IsState ψ → S.energy ψ ≤ S.groundEnergy + ε → a ≤ A ψ}

noncomputable def nuclei : List (ℝ × Space) :=
  [(7, !₂[0, 0, -4.683]), (4, !₂[0, 0, 0.888]), (4, !₂[0, 0, 7.307])]

noncomputable def quantity : ℝ :=
  (molecule 13 7 nuclei).groundEnergy

def Claim (bound : ℝ) : Prop :=
  bound ≤ quantity
```

## Numerical facts

These assertions were checked in ball arithmetic. The proof assumes them, as the proposition `Facts` about exact real numbers, with their definitions in the namespace `Numerics`. A body of `...` stands for an array in the certificate.

```python
# Left out here: 67 repetitive lines, which define qm_gauss_derivative, qm_gauss_coefficient, qm_boys_down, qm_hermite_coulomb, qm_expansion, qm_product, qm_overlap, qm_slopes, qm_triple, qm_oscillator.

@table(3)
def cz(A: Nat) -> Real: return -4.683 if A == 0 else 0.888 if A == 1 else 7.307
def zn(A: Nat) -> Real: return 7.0 if A == 0 else 4.0
@table(240)
def sx(s: Nat) -> Real: return 0.0114*1.6**(s//3)

def zcs(c: Nat) -> Nat: ...
def zco(s: Nat) -> Nat: ...
def nzc() -> Nat: ...
def xla(e: Nat, f: Nat, g: Nat, h: Nat) -> Nat: ...
def xlb(e: Nat, f: Nat, g: Nat, h: Nat) -> Nat: ...
@table(nzc())
def zcz(c: Nat) -> Nat: return 0 if c == 0 else zcz(c-1)+1 if zcs(c-1) == zcs(c) else 0
@table(nzc(), nzc(), 23)
def ezt(c: Nat, d: Nat, t: Nat) -> Real: return 0 if zcz(c)+zcz(d) < t else (0 if t == 0 else 1/(2*(sx(zcs(c))+sx(zcs(d))))*ezt(c-1, d, t-1))+sx(zcs(d))*(cz(zcs(d)%3)-cz(zcs(c)%3))/(sx(zcs(c))+sx(zcs(d)))*ezt(c-1, d, t)+(t+1)*ezt(c-1, d, t+1) if 0 < c and 0 < zcz(c) else (0 if t == 0 else 1/(2*(sx(zcs(c))+sx(zcs(d))))*ezt(c, d-1, t-1))+sx(zcs(c))*(cz(zcs(c)%3)-cz(zcs(d)%3))/(sx(zcs(c))+sx(zcs(d)))*ezt(c, d-1, t)+(t+1)*ezt(c, d-1, t+1) if 0 < d and 0 < zcz(d) else exp(-(sx(zcs(c))*sx(zcs(d))/(sx(zcs(c))+sx(zcs(d))))*(cz(zcs(c)%3)-cz(zcs(d)%3))**2)
def ez(s: Nat, u: Nat, i: Nat, j: Nat, t: Nat) -> Real: return ezt(zco(s)+i, zco(u)+j, t) if zcs(zco(s)+i) == s and zcz(zco(s)+i) == i and zcs(zco(u)+j) == u and zcz(zco(u)+j) == j else qm_product(sx(s), cz(s%3), i, sx(u), cz(u%3), j, t)
@table(33, 33, 22, 23)
def e0t(e: Nat, f: Nat, n: Nat, t: Nat) -> Real: return 0 if n < t else (0 if t == 0 else 1/(2*(sx(3*e)+sx(3*f)))*e0t(e, f, n-1, t-1))+(t+1)*e0t(e, f, n-1, t+1) if 0 < n else 1
@table(44, 44)
def gct(t: Nat, n: Nat) -> Real: return 0 if t < n or 2*n < t else 1 if n == 0 else gct(t-1, n-1)+(t-1)*gct(t-2, n-1)
@table(44)
def alt(n: Nat) -> Real: return (-1.0)**n
@table(99, 99)
def pcz(s: Nat, u: Nat) -> Real: return (sx(s)*cz(s%3)+sx(u)*cz(u%3))/(sx(s)+sx(u))
def xx_raw(e: Nat, f: Nat, g: Nat, h: Nat, n: Nat, m: Nat, i: Nat) -> Real: return sum(e0t(e, f, n, t)*(e0t(g, h, m, 2*i-t)*alt(2*i-t)) if t <= 2*i and 2*i-t <= m else 0 for t in range(n+1))*gct(2*i, i)
@table(1185921)
def xx_s1(g_: Nat) -> Nat:
    e = g_//33//33//33
    f = g_//33//33%33
    g = g_//33%33
    h = g_%33
    return  xlb(e, f, g, h) 
@table(1185921)
def xx_s2(g_: Nat) -> Nat:
    e = g_//33//33//33
    f = g_//33//33%33
    g = g_//33%33
    h = g_%33
    return  (xla(e, f, g, h)+xlb(e, f, g, h))//2
@table(1185921)
def xx_sz(g_: Nat) -> Nat:
    e = g_//33//33//33
    f = g_//33//33%33
    g = g_//33%33
    h = g_%33
    return ( xla(e, f, g, h) )*xx_s1(g_)*xx_s2(g_)
@table(1185921+1)
def xx_off(g_: Nat) -> Nat: return 0 if g_ == 0 else xx_off(g_-1)+xx_sz(g_-1)
def xx_find(w_: Nat, l_: Nat, p_: Nat) -> Nat: return l_ if w_ <= 1 else xx_find((w_+1)//2, l_+w_//2 if xx_off(l_+w_//2) <= p_ else l_, p_)
@table(xx_off(1185921))
def xx_tab(p_: Nat) -> Real:
    g_ = xx_find(1185921, 0, p_)
    e = g_//33//33//33
    f = g_//33//33%33
    g = g_//33%33
    h = g_%33
    n = (p_-xx_off(g_))//xx_s2(g_)//xx_s1(g_)
    m = (p_-xx_off(g_))//xx_s2(g_)%xx_s1(g_)
    i = (p_-xx_off(g_))%xx_s2(g_)
    return xx_raw(e, f, g, h, n, m, i) if  (n+m)%2 == 0 and 2*i <= n+m else 0
def xx(e: Nat, f: Nat, g: Nat, h: Nat, n: Nat, m: Nat, i: Nat) -> Real:
    g_ = (((e*33+f)*33+g)*33+h)
    r_ = ((n*xx_s1(g_)+m)*xx_s2(g_)+i)
    return xx_tab(xx_off(g_)+r_) if g_ < 1185921 and r_ < xx_sz(g_) and f < 33 and g < 33 and h < 33 and m < xx_s1(g_) and i < xx_s2(g_) and ( (n+m)%2 == 0 and 2*i <= n+m) else xx_raw(e, f, g, h, n, m, i)
def x3(a: Nat, b: Nat, c: Nat) -> Nat: return (a+b+c)%2+2*((a//2+b//2+c//2)%2)

def Un() -> Nat: ...
def Uni() -> Nat: ...
def Upa(I: Nat) -> Nat: ...
def Upb(I: Nat) -> Nat: ...
def Upl(I: Nat) -> Nat: ...
def Unk(I: Nat) -> Nat: ...
def Uza(I: Nat, k: Nat) -> Nat: ...
def Uzb(I: Nat, k: Nat) -> Nat: ...
def Uneed(I: Nat, J: Nat) -> Nat: ...
def Utop(I: Nat, J: Nat) -> Nat: return Upl(I)+Upl(J)+1 if Uneed(I, J) == 1 else 0
def Uea(I: Nat, J: Nat) -> Real: return sx(Upa(I))+sx(Upa(J))
def Ueb(I: Nat, J: Nat) -> Real: return sx(Upb(I))+sx(Upb(J))
def Udz(I: Nat, J: Nat) -> Real: return pcz(Upa(I), Upa(J))-pcz(Upb(I), Upb(J))
def Unp() -> Nat: ...
def Ups(a: Nat) -> Nat: ...
def Upx(a: Nat) -> Nat: ...
def Upy(a: Nat) -> Nat: ...
def Upz(a: Nat) -> Nat: ...
def Upc(a: Nat) -> Nat: ...
def Upi(a: Nat, c: Nat) -> Nat: ...
def Upk(a: Nat, c: Nat) -> Nat: ...
def Ulo(c: Nat) -> Nat: ...
def Uol(c: Nat) -> Nat: ...
def Uoc(p: Nat) -> Nat: ...
def Ucl(p: Nat) -> Nat: ...
def Ucn(p: Nat) -> Nat: ...
assert all(Upa(Upi(a, c)) == Ups(a) and Upb(Upi(a, c)) == Ups(c) and Uza(Upi(a, c), Upk(a, c)) == Upz(a) and Uzb(Upi(a, c), Upk(a, c)) == Upz(c) for a in range(Unp()) for c in range(Unp()))
assert all(Ucl(p)+k < Unp() and Upx(Ucl(p)+k)%2 == Uoc(p)%2 and Upy(Ucl(p)+k)%2 == Uoc(p)//2 for p in range(Un()) for k in range(Ucn(p)))
def Uraw(p: Nat, a: Nat) -> Real: ...
def Unv() -> Nat: ...
def Uorb(p: Nat) -> Nat: ...
def Usp(p: Nat) -> Nat: ...
def u0() -> Real: ...
def ud1(a: Nat, i: Nat) -> Real: ...
def ud2(a: Nat, b: Nat, i: Nat, j: Nat) -> Real: ...
def Ual(I: Nat, J: Nat) -> Real: return Uea(I, J)*Ueb(I, J)/(Uea(I, J)+Ueb(I, J))
def UB_raw(I: Nat, J: Nat, k: Nat) -> Real: return boys(Upl(I)+Upl(J), Ual(I, J)*Udz(I, J)**2)
@table(Uni()*Uni())
def UB_sz(g_: Nat) -> Nat:
    I = g_//Uni()
    J = g_%Uni()
    return ( Uneed(I, J))
@table(Uni()*Uni()+1)
def UB_off(g_: Nat) -> Nat: return 0 if g_ == 0 else UB_off(g_-1)+UB_sz(g_-1)
def UB_find(w_: Nat, l_: Nat, p_: Nat) -> Nat: return l_ if w_ <= 1 else UB_find((w_+1)//2, l_+w_//2 if UB_off(l_+w_//2) <= p_ else l_, p_)
def UB_tab(p_: Nat) -> Real:
    g_ = UB_find(Uni()*Uni(), 0, p_)
    I = g_//Uni()
    J = g_%Uni()
    k = (p_-UB_off(g_))
    return UB_raw(I, J, k)
def UB(I: Nat, J: Nat, k: Nat) -> Real:
    g_ = (I*Uni()+J)
    r_ = k
    return UB_tab(UB_off(g_)+r_) if g_ < Uni()*Uni() and r_ < UB_sz(g_) and J < Uni() else UB_raw(I, J, k)
def UF_raw(I: Nat, J: Nat, n: Nat) -> Real:
    p = Uea(I, J)
    q = Ueb(I, J)
    a = Ual(I, J)
    s = a*Udz(I, J)**2
    return 2*pi**2*sqrt(pi/(p+q))/(p*q)*((-2*a)**n*(qm_boys_down(n, Upl(I)+Upl(J)-n, s, exp(-s), UB(I, J, 0)) if n <= Upl(I)+Upl(J) else boys(n, s)))
@table(Uni()*Uni())
def UF_sz(g_: Nat) -> Nat:
    I = g_//Uni()
    J = g_%Uni()
    return ( Utop(I, J))
@table(Uni()*Uni()+1)
def UF_off(g_: Nat) -> Nat: return 0 if g_ == 0 else UF_off(g_-1)+UF_sz(g_-1)
def UF_find(w_: Nat, l_: Nat, p_: Nat) -> Nat: return l_ if w_ <= 1 else UF_find((w_+1)//2, l_+w_//2 if UF_off(l_+w_//2) <= p_ else l_, p_)
def UF_tab(p_: Nat) -> Real:
    g_ = UF_find(Uni()*Uni(), 0, p_)
    I = g_//Uni()
    J = g_%Uni()
    n = (p_-UF_off(g_))
    return UF_raw(I, J, n)
def UF(I: Nat, J: Nat, n: Nat) -> Real:
    g_ = (I*Uni()+J)
    r_ = n
    return UF_tab(UF_off(g_)+r_) if g_ < Uni()*Uni() and r_ < UF_sz(g_) and J < Uni() else UF_raw(I, J, n)
def Ul(a: Nat, k: Nat) -> Nat: return Upx(a) if k == 0 else Upy(a) if k == 1 else Upz(a)
def Uz(a: Nat, k: Nat) -> Real: return cz(Ups(a)%3) if k == 2 else 0
def Uov(a: Nat, b: Nat, k: Nat) -> Real: return qm_overlap(sx(Ups(a)), Uz(a, k), Ul(a, k), sx(Ups(b)), Uz(b, k), Ul(b, k))
def Usl(a: Nat, b: Nat, k: Nat) -> Real: return qm_slopes(sx(Ups(a)), Uz(a, k), Ul(a, k), sx(Ups(b)), Uz(b, k), Ul(b, k))
def Upr(a: Nat, b: Nat, k: Nat, t: Nat) -> Real: return qm_product(sx(Ups(a)), Uz(a, k), Ul(a, k), sx(Ups(b)), Uz(b, k), Ul(b, k), t)
@table(Unp(), Unp())
def US(a: Nat, b: Nat) -> Real: return Uov(a, b, 0)*Uov(a, b, 1)*Uov(a, b, 2)
def Uat(a: Nat, b: Nat, A: Nat) -> Real: return 2*pi/(sx(Ups(a))+sx(Ups(b)))*sum(Upr(a, b, 0, t)*sum(Upr(a, b, 1, u)*sum(Upr(a, b, 2, v)*qm_hermite_coulomb(sx(Ups(a))+sx(Ups(b)), t, u, v, 0, 0, pcz(Ups(a), Ups(b))-cz(A)) for v in range(Upz(a)+Upz(b)+1)) for u in range(Upy(a)+Upy(b)+1)) for t in range(Upx(a)+Upx(b)+1))
@table(Unp(), Unp())
def Uhp(a: Nat, b: Nat) -> Real: return (Usl(a, b, 0)*Uov(a, b, 1)*Uov(a, b, 2)+Uov(a, b, 0)*Usl(a, b, 1)*Uov(a, b, 2)+Uov(a, b, 0)*Uov(a, b, 1)*Usl(a, b, 2))/2-sum(zn(A)*Uat(a, b, A) for A in range(3))
@table(Un(), Unp())
def USC(i: Nat, p: Nat) -> Real: return sum(US(p, q)*Uraw(i, q) for q in range(Unp()))
@table(Un(), Un())
def UW(i: Nat, j: Nat) -> Real: return sum(Uraw(j, p)*USC(i, p) for p in range(Unp()))-sum(UW(k, j)*UW(k, i)/UW(k, k) for k in range(i))
assert all(0 < UW(i, i) for i in range(Un()))
@table(Un(), Unp())
def UU(i: Nat, p: Nat) -> Real: return (Uraw(i, p)-sum(UW(k, i)/sqrt(UW(k, k))*UU(k, p) for k in range(i)))/sqrt(UW(i, i))
assert all(Ucl(p) <= a and a < Ucl(p)+Ucn(p) or UU(p, a) == 0 for p in range(Un()) for a in range(Unp()))
def UC(p: Nat, k: Nat) -> Real: return UU(p, Ucl(p)+k)
@table(Un(), Unp())
def UhC(q: Nat, a: Nat) -> Real: return sum(UU(q, b)*Uhp(a, b) for b in range(Unp()))
def UR_raw(I: Nat, J: Nat, t: Nat, n: Nat) -> Real:
    Z = Udz(I, J)
    return sum(0 if 2*m < t else gct(t, m)*Z**(2*m-t)*UF(I, J, n+m) for m in range(t+1))
@table(Uni()*Uni())
def UR_s1(g_: Nat) -> Nat:
    I = g_//Uni()
    J = g_%Uni()
    return  (Utop(I, J)+1)//2
@table(Uni()*Uni())
def UR_sz(g_: Nat) -> Nat:
    I = g_//Uni()
    J = g_%Uni()
    return ( Utop(I, J) )*UR_s1(g_)
@table(Uni()*Uni()+1)
def UR_off(g_: Nat) -> Nat: return 0 if g_ == 0 else UR_off(g_-1)+UR_sz(g_-1)
def UR_find(w_: Nat, l_: Nat, p_: Nat) -> Nat: return l_ if w_ <= 1 else UR_find((w_+1)//2, l_+w_//2 if UR_off(l_+w_//2) <= p_ else l_, p_)
def UR_tab(p_: Nat) -> Real:
    g_ = UR_find(Uni()*Uni(), 0, p_)
    I = g_//Uni()
    J = g_%Uni()
    t = (p_-UR_off(g_))//UR_s1(g_)
    n = (p_-UR_off(g_))%UR_s1(g_)
    return UR_raw(I, J, t, n) if  2*n+t < Utop(I, J) else 0
def UR(I: Nat, J: Nat, t: Nat, n: Nat) -> Real:
    g_ = (I*Uni()+J)
    r_ = (t*UR_s1(g_)+n)
    return UR_tab(UR_off(g_)+r_) if g_ < Uni()*Uni() and r_ < UR_sz(g_) and J < Uni() and n < UR_s1(g_) and ( 2*n+t < Utop(I, J)) else UR_raw(I, J, t, n)
def UQ_raw(I: Nat, J: Nat, k: Nat, l: Nat, n: Nat) -> Real: return sum(ez(Upa(I), Upa(J), Uza(I, k), Uza(J, l), t)*sum(ez(Upb(I), Upb(J), Uzb(I, k), Uzb(J, l), s)*alt(s)*UR(I, J, t+s, n) for s in range(Uzb(I, k)+Uzb(J, l)+1)) for t in range(Uza(I, k)+Uza(J, l)+1))
@table(Uni()*Uni())
def UQ_s1(g_: Nat) -> Nat:
    I = g_//Uni()
    J = g_%Uni()
    return  Unk(J) 
@table(Uni()*Uni())
def UQ_s2(g_: Nat) -> Nat:
    I = g_//Uni()
    J = g_%Uni()
    return  (Utop(I, J)+1)//2
@table(Uni()*Uni())
def UQ_sz(g_: Nat) -> Nat:
    I = g_//Uni()
    J = g_%Uni()
    return ( Unk(I) )*UQ_s1(g_)*UQ_s2(g_)
@table(Uni()*Uni()+1)
def UQ_off(g_: Nat) -> Nat: return 0 if g_ == 0 else UQ_off(g_-1)+UQ_sz(g_-1)
def UQ_find(w_: Nat, l_: Nat, p_: Nat) -> Nat: return l_ if w_ <= 1 else UQ_find((w_+1)//2, l_+w_//2 if UQ_off(l_+w_//2) <= p_ else l_, p_)
def UQ_tab(p_: Nat) -> Real:
    g_ = UQ_find(Uni()*Uni(), 0, p_)
    I = g_//Uni()
    J = g_%Uni()
    k = (p_-UQ_off(g_))//UQ_s2(g_)//UQ_s1(g_)
    l = (p_-UQ_off(g_))//UQ_s2(g_)%UQ_s1(g_)
    n = (p_-UQ_off(g_))%UQ_s2(g_)
    return UQ_raw(I, J, k, l, n) if  2*n+Uza(I, k)+Uzb(I, k)+Uza(J, l)+Uzb(J, l) < Utop(I, J) else 0
def UQ(I: Nat, J: Nat, k: Nat, l: Nat, n: Nat) -> Real:
    g_ = (I*Uni()+J)
    r_ = ((k*UQ_s1(g_)+l)*UQ_s2(g_)+n)
    return UQ_tab(UQ_off(g_)+r_) if g_ < Uni()*Uni() and r_ < UQ_sz(g_) and J < Uni() and l < UQ_s1(g_) and n < UQ_s2(g_) and ( 2*n+Uza(I, k)+Uzb(I, k)+Uza(J, l)+Uzb(J, l) < Utop(I, J)) else UQ_raw(I, J, k, l, n)
def Ueri(I: Nat, J: Nat, k: Nat, l: Nat, nx: Nat, mx: Nat, ny: Nat, my: Nat) -> Real:
    e = Upa(I)//3
    f = Upa(J)//3
    g = Upb(I)//3
    h = Upb(J)//3
    return sum(xx(e, f, g, h, nx, mx, i)*sum(xx(e, f, g, h, ny, my, j)*UQ(I, J, k, l, i+j) for j in range((ny+my)//2+1)) for i in range((nx+mx)//2+1))
def Ue1(a: Nat, b: Nat, c: Nat, d: Nat) -> Real: return Ueri(Upi(a, c), Upi(b, d), Upk(a, c), Upk(b, d), Upx(a)+Upx(b), Upx(c)+Upx(d), Upy(a)+Upy(b), Upy(c)+Upy(d))
def Ue2(a: Nat, b: Nat, c: Nat, d: Nat) -> Real: return Ue1(a, b, c, d) if Ups(c)*100+Ups(d) <= Ups(a)*100+Ups(b) else Ue1(c, d, a, b)
def Ue3(a: Nat, b: Nat, c: Nat, d: Nat) -> Real: return Ue2(a, b, c, d) if Ups(d) <= Ups(c) else Ue2(a, b, d, c)
def UT0_raw(a: Nat, b: Nat, c: Nat, d: Nat) -> Real: return Ue3(a, b, c, d) if Ups(b) <= Ups(a) else Ue3(b, a, c, d)
@table(Unp()*Unp()*Unp())
def UT0_sz(g_: Nat) -> Nat:
    a = g_//Unp()//Unp()
    b = g_//Unp()%Unp()
    c = g_%Unp()
    return ( min(Ulo(x3(Upc(a), Upc(b), Upc(c))+1), c+1)-Ulo(x3(Upc(a), Upc(b), Upc(c))) if b <= a and c <= a else 0)
@table(Unp()*Unp()*Unp()+1)
def UT0_off(g_: Nat) -> Nat: return 0 if g_ == 0 else UT0_off(g_-1)+UT0_sz(g_-1)
def UT0_find(w_: Nat, l_: Nat, p_: Nat) -> Nat: return l_ if w_ <= 1 else UT0_find((w_+1)//2, l_+w_//2 if UT0_off(l_+w_//2) <= p_ else l_, p_)
@table(Unp()*Unp()*Unp())
def UT0_lo(g_: Nat) -> Nat:
    a = g_//Unp()//Unp()
    b = g_//Unp()%Unp()
    c = g_%Unp()
    return  Ulo(x3(Upc(a), Upc(b), Upc(c)))
def UT0_tab(p_: Nat) -> Real:
    g_ = UT0_find(Unp()*Unp()*Unp(), 0, p_)
    a = g_//Unp()//Unp()
    b = g_//Unp()%Unp()
    c = g_%Unp()
    d = UT0_lo(g_)+(p_-UT0_off(g_))
    return UT0_raw(a, b, c, d)
def UT0(a: Nat, b: Nat, c: Nat, d: Nat) -> Real:
    g_ = ((a*Unp()+b)*Unp()+c)
    r_ = d-UT0_lo(g_)
    return UT0_tab(UT0_off(g_)+r_) if g_ < Unp()*Unp()*Unp() and r_ < UT0_sz(g_) and UT0_lo(g_) <= d and b < Unp() and c < Unp() else UT0_raw(a, b, c, d)
def Us1(a: Nat, b: Nat, c: Nat, d: Nat) -> Real: return UT0(a, b, c, d) if c <= a else UT0(c, d, a, b)
def Us2(a: Nat, b: Nat, c: Nat, d: Nat) -> Real: return Us1(a, b, c, d) if d <= c else Us1(a, b, d, c)
def UT1_raw(a: Nat, b: Nat, c: Nat, s: Nat) -> Real: return sum(UC(s, k)*Us2(a, b, c, Ucl(s)+k) for k in range(Ucn(s)))
@table(Unp()*Unp()*Unp())
def UT1_sz(g_: Nat) -> Nat:
    a = g_//Unp()//Unp()
    b = g_//Unp()%Unp()
    c = g_%Unp()
    return ( Uol(x3(Upc(a), Upc(b), Upc(c))+1)-Uol(x3(Upc(a), Upc(b), Upc(c))) if b <= a and Upc(c) <= x3(Upc(a), Upc(b), Upc(c)) and Upc(a) <= x3(Upc(a), Upc(b), Upc(c)) else 0)
@table(Unp()*Unp()*Unp()+1)
def UT1_off(g_: Nat) -> Nat: return 0 if g_ == 0 else UT1_off(g_-1)+UT1_sz(g_-1)
def UT1_find(w_: Nat, l_: Nat, p_: Nat) -> Nat: return l_ if w_ <= 1 else UT1_find((w_+1)//2, l_+w_//2 if UT1_off(l_+w_//2) <= p_ else l_, p_)
@table(Unp()*Unp()*Unp())
def UT1_lo(g_: Nat) -> Nat:
    a = g_//Unp()//Unp()
    b = g_//Unp()%Unp()
    c = g_%Unp()
    return  Uol(x3(Upc(a), Upc(b), Upc(c)))
def UT1_tab(p_: Nat) -> Real:
    g_ = UT1_find(Unp()*Unp()*Unp(), 0, p_)
    a = g_//Unp()//Unp()
    b = g_//Unp()%Unp()
    c = g_%Unp()
    s = UT1_lo(g_)+(p_-UT1_off(g_))
    return UT1_raw(a, b, c, s)
def UT1(a: Nat, b: Nat, c: Nat, s: Nat) -> Real:
    g_ = ((a*Unp()+b)*Unp()+c)
    r_ = s-UT1_lo(g_)
    return UT1_tab(UT1_off(g_)+r_) if g_ < Unp()*Unp()*Unp() and r_ < UT1_sz(g_) and UT1_lo(g_) <= s and b < Unp() and c < Unp() else UT1_raw(a, b, c, s)
def UT2_raw(a: Nat, b: Nat, s: Nat, r: Nat) -> Real: return sum(UC(r, k)*UT1(a, b, Ucl(r)+k, s) for k in range(Ucn(r)))
@table(Unp()*Unp()*Un())
def UT2_sz(g_: Nat) -> Nat:
    a = g_//Un()//Unp()
    b = g_//Un()%Unp()
    s = g_%Un()
    return ( min(Uol(x3(Upc(a), Upc(b), Uoc(s))+1), s+1)-Uol(x3(Upc(a), Upc(b), Uoc(s))) if b <= a and Upc(a) <= Uoc(s) else 0)
@table(Unp()*Unp()*Un()+1)
def UT2_off(g_: Nat) -> Nat: return 0 if g_ == 0 else UT2_off(g_-1)+UT2_sz(g_-1)
def UT2_find(w_: Nat, l_: Nat, p_: Nat) -> Nat: return l_ if w_ <= 1 else UT2_find((w_+1)//2, l_+w_//2 if UT2_off(l_+w_//2) <= p_ else l_, p_)
@table(Unp()*Unp()*Un())
def UT2_lo(g_: Nat) -> Nat:
    a = g_//Un()//Unp()
    b = g_//Un()%Unp()
    s = g_%Un()
    return  Uol(x3(Upc(a), Upc(b), Uoc(s)))
def UT2_tab(p_: Nat) -> Real:
    g_ = UT2_find(Unp()*Unp()*Un(), 0, p_)
    a = g_//Un()//Unp()
    b = g_//Un()%Unp()
    s = g_%Un()
    r = UT2_lo(g_)+(p_-UT2_off(g_))
    return UT2_raw(a, b, s, r)
def UT2(a: Nat, b: Nat, s: Nat, r: Nat) -> Real:
    g_ = ((a*Unp()+b)*Un()+s)
    r_ = r-UT2_lo(g_)
    return UT2_tab(UT2_off(g_)+r_) if g_ < Unp()*Unp()*Un() and r_ < UT2_sz(g_) and UT2_lo(g_) <= r and b < Unp() and s < Un() else UT2_raw(a, b, s, r)
def Us3(a: Nat, b: Nat, s: Nat, r: Nat) -> Real: return UT2(a, b, s, r) if b <= a else UT2(b, a, s, r)
def UT3_raw(s: Nat, r: Nat, a: Nat, q: Nat) -> Real: return sum(UC(q, k)*Us3(a, Ucl(q)+k, s, r) for k in range(Ucn(q)))
@table(Un()*Un()*Unp())
def UT3_sz(g_: Nat) -> Nat:
    s = g_//Unp()//Un()
    r = g_//Unp()%Un()
    a = g_%Unp()
    return ( min(Uol(x3(Uoc(s), Uoc(r), Upc(a))+1), s+1)-Uol(x3(Uoc(s), Uoc(r), Upc(a))) if r <= s and Upc(a) <= x3(Uoc(s), Uoc(r), Upc(a)) else 0)
@table(Un()*Un()*Unp()+1)
def UT3_off(g_: Nat) -> Nat: return 0 if g_ == 0 else UT3_off(g_-1)+UT3_sz(g_-1)
def UT3_find(w_: Nat, l_: Nat, p_: Nat) -> Nat: return l_ if w_ <= 1 else UT3_find((w_+1)//2, l_+w_//2 if UT3_off(l_+w_//2) <= p_ else l_, p_)
@table(Un()*Un()*Unp())
def UT3_lo(g_: Nat) -> Nat:
    s = g_//Unp()//Un()
    r = g_//Unp()%Un()
    a = g_%Unp()
    return  Uol(x3(Uoc(s), Uoc(r), Upc(a)))
def UT3_tab(p_: Nat) -> Real:
    g_ = UT3_find(Un()*Un()*Unp(), 0, p_)
    s = g_//Unp()//Un()
    r = g_//Unp()%Un()
    a = g_%Unp()
    q = UT3_lo(g_)+(p_-UT3_off(g_))
    return UT3_raw(s, r, a, q)
def UT3(s: Nat, r: Nat, a: Nat, q: Nat) -> Real:
    g_ = ((s*Un()+r)*Unp()+a)
    r_ = q-UT3_lo(g_)
    return UT3_tab(UT3_off(g_)+r_) if g_ < Un()*Un()*Unp() and r_ < UT3_sz(g_) and UT3_lo(g_) <= q and r < Un() and a < Unp() else UT3_raw(s, r, a, q)
def UT4_raw(s: Nat, r: Nat, q: Nat, p: Nat) -> Real: return sum(UC(p, k)*UT3(s, r, Ucl(p)+k, q) for k in range(Ucn(p)))
@table(Un()*Un()*Un())
def UT4_sz(g_: Nat) -> Nat:
    s = g_//Un()//Un()
    r = g_//Un()%Un()
    q = g_%Un()
    return ( min(Uol(x3(Uoc(s), Uoc(r), Uoc(q))+1), q+1)-Uol(x3(Uoc(s), Uoc(r), Uoc(q))) if r <= s and q <= s else 0)
@table(Un()*Un()*Un()+1)
def UT4_off(g_: Nat) -> Nat: return 0 if g_ == 0 else UT4_off(g_-1)+UT4_sz(g_-1)
def UT4_find(w_: Nat, l_: Nat, p_: Nat) -> Nat: return l_ if w_ <= 1 else UT4_find((w_+1)//2, l_+w_//2 if UT4_off(l_+w_//2) <= p_ else l_, p_)
@table(Un()*Un()*Un())
def UT4_lo(g_: Nat) -> Nat:
    s = g_//Un()//Un()
    r = g_//Un()%Un()
    q = g_%Un()
    return  Uol(x3(Uoc(s), Uoc(r), Uoc(q)))
def UT4_tab(p_: Nat) -> Real:
    g_ = UT4_find(Un()*Un()*Un(), 0, p_)
    s = g_//Un()//Un()
    r = g_//Un()%Un()
    q = g_%Un()
    p = UT4_lo(g_)+(p_-UT4_off(g_))
    return UT4_raw(s, r, q, p)
def UT4(s: Nat, r: Nat, q: Nat, p: Nat) -> Real:
    g_ = ((s*Un()+r)*Un()+q)
    r_ = p-UT4_lo(g_)
    return UT4_tab(UT4_off(g_)+r_) if g_ < Un()*Un()*Un() and r_ < UT4_sz(g_) and UT4_lo(g_) <= p and r < Un() and q < Un() else UT4_raw(s, r, q, p)
def Ug1(p: Nat, q: Nat, r: Nat, s: Nat) -> Real: return UT4(s, r, q, p) if q <= s else UT4(q, p, s, r)
def Ug2(p: Nat, q: Nat, r: Nat, s: Nat) -> Real: return Ug1(p, q, r, s) if r <= s else Ug1(p, q, s, r)
def Ug(p: Nat, q: Nat, r: Nat, s: Nat) -> Real: return Ug2(p, q, r, s) if p <= q else Ug2(q, p, r, s)
assert all(Uorb(p) < Un() and (p == q or Usp(p) != Usp(q) or Uorb(p) != Uorb(q)) for p in range(13+Unv()) for q in range(13+Unv()))
assert all(Usp(p) == (0 if p < 7 else 1) for p in range(13))
@table(Unv(), 13)
def u1(a: Nat, i: Nat) -> Real: return ud1(a, i) if Usp(13+a) == Usp(i) else 0
def ue(a: Nat, b: Nat, i: Nat, j: Nat) -> Real: return ud2(a, b, i, j) if Usp(13+a) == Usp(i) and Usp(13+b) == Usp(j) else 0
def u2(a: Nat, b: Nat, i: Nat, j: Nat) -> Real: return ue(a, b, i, j)-ue(b, a, i, j)-ue(a, b, j, i)+ue(b, a, j, i)
def udl(i: Nat, j: Nat) -> Real: return 1 if i == j else 0
def UN(z: Nat) -> Real: return u0()*u0()+sum(u1(a, i)*u1(a, i) for a in range(Unv()) for i in range(13))+sum(u2(a, b, i, j)*u2(a, b, i, j) for a in range(Unv()) for b in range(a) for i in range(13) for j in range(i))
def Uvv(a: Nat, b: Nat) -> Real: return sum(u1(a, i)*u1(b, i) for i in range(13))+sum(u2(a, c, i, j)*u2(b, c, i, j) for c in range(Unv()) for i in range(13) for j in range(i))
def Uvo(a: Nat, i: Nat) -> Real: return u1(a, i)*u0()-sum(u2(a, c, i, k)*u1(c, k) for c in range(Unv()) for k in range(13))
def Uoo(i: Nat, j: Nat) -> Real: return sum(u1(a, i)*u1(a, j) for a in range(Unv()))+sum(u2(a, b, i, k)*u2(a, b, j, k) for a in range(Unv()) for b in range(a) for k in range(13))
def Ud1(p: Nat, q: Nat) -> Real: return (udl(p, q)*UN(0)-Uoo(q, p) if q < 13 else Uvo(q-13, p)) if p < 13 else Uvo(p-13, q) if q < 13 else Uvv(p-13, q-13)
def Udv(a: Nat, b: Nat, q: Nat, s: Nat) -> Real: return u2(a, b, s, q)*u0() if q < 13 else sum(u2(a, b, s, j)*u1(q-13, j) for j in range(13)) if s < 13 else sum(u2(a, b, i, j)*u2(q-13, s-13, i, j) for i in range(13) for j in range(i))
def Udm(a: Nat, i: Nat, q: Nat, s: Nat) -> Real: return udl(i, s)*Uvo(a, q)-udl(q, i)*Uvo(a, s)-sum(u2(a, c, s, q)*u1(c, i) for c in range(Unv())) if q < 13 else udl(i, s)*Uvv(a, q-13)-u1(a, s)*u1(q-13, i)-sum(u2(a, c, s, k)*u2(q-13, c, i, k) for c in range(Unv()) for k in range(13))
def Udo(i: Nat, j: Nat, k: Nat, l: Nat) -> Real: return udl(j, l)*(udl(i, k)*UN(0)-Uoo(k, i))-udl(i, l)*udl(k, j)*UN(0)+udl(i, l)*Uoo(k, j)+udl(k, j)*Uoo(l, i)-udl(i, k)*Uoo(l, j)+sum(u2(a, b, l, k)*u2(a, b, j, i) for a in range(Unv()) for b in range(a))
def Ud2(p: Nat, r: Nat, q: Nat, s: Nat) -> Real: return Udv(p-13, r-13, q, s) if 13 <= r else Udv(q-13, s-13, p, r) if 13 <= s else Udm(p-13, r, q, s) if 13 <= p else Udm(q-13, s, p, r) if 13 <= q else Udo(p, r, q, s)
def Usg(p: Nat, q: Nat, r: Nat, s: Nat) -> Real: return Ug(Uorb(p), Uorb(q), Uorb(r), Uorb(s)) if Usp(p) == Usp(q) and Usp(r) == Usp(s) else 0
@table(13+Unv(), 13+Unv())
def Ukey(p: Nat, r: Nat) -> Nat: return 4*(Usp(p)+Usp(r))+x3(Uoc(Uorb(p)), Uoc(Uorb(r)), 0)
def Uone(p: Nat, q: Nat) -> Real: return (sum(UU(Uorb(p), a)*UhC(Uorb(q), a) for a in range(Unp())) if Usp(p) == Usp(q) else 0)*Ud1(p, q)
def Utwo(p: Nat, r: Nat) -> Real: return sum((Usg(p, q, r, s)+Usg(r, s, p, q)-Usg(p, s, r, q)-Usg(r, q, p, s))*Ud2(p, r, q, s) if Ukey(p, r) == Ukey(q, s) else 0 for q in range(13+Unv()) for s in range(q)) if r < p else 0
def Uen(z: Nat) -> Real: return (sum(Uone(p, q) for p in range(13+Unv()) for q in range(13+Unv()))+sum(Utwo(p, r) for p in range(13+Unv()) for r in range(p))/2)/UN(0)
def Ufast() -> Real:
    @table(UB_off(Uni()*Uni()))
    def UB_tab_i(p_: Nat) -> Real:
        g_ = UB_find(Uni()*Uni(), 0, p_)
        I = g_//Uni()
        J = g_%Uni()
        k = (p_-UB_off(g_))
        return UB_raw(I, J, k)
    def UB_i(I: Nat, J: Nat, k: Nat) -> Real:
        g_ = (I*Uni()+J)
        r_ = k
        return UB_tab_i(UB_off(g_)+r_) if g_ < Uni()*Uni() and r_ < UB_sz(g_) and J < Uni() else UB_raw(I, J, k)
    def UF_raw_i(I: Nat, J: Nat, n: Nat) -> Real:
        p = Uea(I, J)
        q = Ueb(I, J)
        a = Ual(I, J)
        s = a*Udz(I, J)**2
        return 2*pi**2*sqrt(pi/(p+q))/(p*q)*((-2*a)**n*(qm_boys_down(n, Upl(I)+Upl(J)-n, s, exp(-s), UB_i(I, J, 0)) if n <= Upl(I)+Upl(J) else boys(n, s)))
    @table(UF_off(Uni()*Uni()))
    def UF_tab_i(p_: Nat) -> Real:
        g_ = UF_find(Uni()*Uni(), 0, p_)
        I = g_//Uni()
        J = g_%Uni()
        n = (p_-UF_off(g_))
        return UF_raw_i(I, J, n)
    def UF_i(I: Nat, J: Nat, n: Nat) -> Real:
        g_ = (I*Uni()+J)
        r_ = n
        return UF_tab_i(UF_off(g_)+r_) if g_ < Uni()*Uni() and r_ < UF_sz(g_) and J < Uni() else UF_raw_i(I, J, n)
    def UR_raw_i(I: Nat, J: Nat, t: Nat, n: Nat) -> Real:
        Z = Udz(I, J)
        return sum(0 if 2*m < t else gct(t, m)*Z**(2*m-t)*UF_i(I, J, n+m) for m in range(t+1))
    @table(UR_off(Uni()*Uni()))
    def UR_tab_i(p_: Nat) -> Real:
        g_ = UR_find(Uni()*Uni(), 0, p_)
        I = g_//Uni()
        J = g_%Uni()
        t = (p_-UR_off(g_))//UR_s1(g_)
        n = (p_-UR_off(g_))%UR_s1(g_)
        return UR_raw_i(I, J, t, n) if  2*n+t < Utop(I, J) else 0
    def UR_i(I: Nat, J: Nat, t: Nat, n: Nat) -> Real:
        g_ = (I*Uni()+J)
        r_ = (t*UR_s1(g_)+n)
        return UR_tab_i(UR_off(g_)+r_) if g_ < Uni()*Uni() and r_ < UR_sz(g_) and J < Uni() and n < UR_s1(g_) and ( 2*n+t < Utop(I, J)) else UR_raw_i(I, J, t, n)
    def UQ_raw_i(I: Nat, J: Nat, k: Nat, l: Nat, n: Nat) -> Real: return sum(ez(Upa(I), Upa(J), Uza(I, k), Uza(J, l), t)*sum(ez(Upb(I), Upb(J), Uzb(I, k), Uzb(J, l), s)*alt(s)*UR_i(I, J, t+s, n) for s in range(Uzb(I, k)+Uzb(J, l)+1)) for t in range(Uza(I, k)+Uza(J, l)+1))
    @table(UQ_off(Uni()*Uni()))
    def UQ_tab_i(p_: Nat) -> Real:
        g_ = UQ_find(Uni()*Uni(), 0, p_)
        I = g_//Uni()
        J = g_%Uni()
        k = (p_-UQ_off(g_))//UQ_s2(g_)//UQ_s1(g_)
        l = (p_-UQ_off(g_))//UQ_s2(g_)%UQ_s1(g_)
        n = (p_-UQ_off(g_))%UQ_s2(g_)
        return UQ_raw_i(I, J, k, l, n) if  2*n+Uza(I, k)+Uzb(I, k)+Uza(J, l)+Uzb(J, l) < Utop(I, J) else 0
    def UQ_i(I: Nat, J: Nat, k: Nat, l: Nat, n: Nat) -> Real:
        g_ = (I*Uni()+J)
        r_ = ((k*UQ_s1(g_)+l)*UQ_s2(g_)+n)
        return UQ_tab_i(UQ_off(g_)+r_) if g_ < Uni()*Uni() and r_ < UQ_sz(g_) and J < Uni() and l < UQ_s1(g_) and n < UQ_s2(g_) and ( 2*n+Uza(I, k)+Uzb(I, k)+Uza(J, l)+Uzb(J, l) < Utop(I, J)) else UQ_raw_i(I, J, k, l, n)
    def Ueri_i(I: Nat, J: Nat, k: Nat, l: Nat, nx: Nat, mx: Nat, ny: Nat, my: Nat) -> Real:
        e = Upa(I)//3
        f = Upa(J)//3
        g = Upb(I)//3
        h = Upb(J)//3
        return sum(xx(e, f, g, h, nx, mx, i)*sum(xx(e, f, g, h, ny, my, j)*UQ_i(I, J, k, l, i+j) for j in range((ny+my)//2+1)) for i in range((nx+mx)//2+1))
    def Ue1_i(a: Nat, b: Nat, c: Nat, d: Nat) -> Real: return Ueri_i(Upi(a, c), Upi(b, d), Upk(a, c), Upk(b, d), Upx(a)+Upx(b), Upx(c)+Upx(d), Upy(a)+Upy(b), Upy(c)+Upy(d))
    def Ue2_i(a: Nat, b: Nat, c: Nat, d: Nat) -> Real: return Ue1_i(a, b, c, d) if Ups(c)*100+Ups(d) <= Ups(a)*100+Ups(b) else Ue1_i(c, d, a, b)
    def Ue3_i(a: Nat, b: Nat, c: Nat, d: Nat) -> Real: return Ue2_i(a, b, c, d) if Ups(d) <= Ups(c) else Ue2_i(a, b, d, c)
    def UT0_raw_i(a: Nat, b: Nat, c: Nat, d: Nat) -> Real: return Ue3_i(a, b, c, d) if Ups(b) <= Ups(a) else Ue3_i(b, a, c, d)
    @table(UT0_off(Unp()*Unp()*Unp()))
    def UT0_tab_i(p_: Nat) -> Real:
        g_ = UT0_find(Unp()*Unp()*Unp(), 0, p_)
        a = g_//Unp()//Unp()
        b = g_//Unp()%Unp()
        c = g_%Unp()
        d = UT0_lo(g_)+(p_-UT0_off(g_))
        return UT0_raw_i(a, b, c, d)
    def UT0_i(a: Nat, b: Nat, c: Nat, d: Nat) -> Real:
        g_ = ((a*Unp()+b)*Unp()+c)
        r_ = d-UT0_lo(g_)
        return UT0_tab_i(UT0_off(g_)+r_) if g_ < Unp()*Unp()*Unp() and r_ < UT0_sz(g_) and UT0_lo(g_) <= d and b < Unp() and c < Unp() else UT0_raw_i(a, b, c, d)
    def Us1_i(a: Nat, b: Nat, c: Nat, d: Nat) -> Real: return UT0_i(a, b, c, d) if c <= a else UT0_i(c, d, a, b)
    def Us2_i(a: Nat, b: Nat, c: Nat, d: Nat) -> Real: return Us1_i(a, b, c, d) if d <= c else Us1_i(a, b, d, c)
    def UT1_raw_i(a: Nat, b: Nat, c: Nat, s: Nat) -> Real: return sum(UC(s, k)*Us2_i(a, b, c, Ucl(s)+k) for k in range(Ucn(s)))
    @table(UT1_off(Unp()*Unp()*Unp()))
    def UT1_tab_i(p_: Nat) -> Real:
        g_ = UT1_find(Unp()*Unp()*Unp(), 0, p_)
        a = g_//Unp()//Unp()
        b = g_//Unp()%Unp()
        c = g_%Unp()
        s = UT1_lo(g_)+(p_-UT1_off(g_))
        return UT1_raw_i(a, b, c, s)
    def UT1_i(a: Nat, b: Nat, c: Nat, s: Nat) -> Real:
        g_ = ((a*Unp()+b)*Unp()+c)
        r_ = s-UT1_lo(g_)
        return UT1_tab_i(UT1_off(g_)+r_) if g_ < Unp()*Unp()*Unp() and r_ < UT1_sz(g_) and UT1_lo(g_) <= s and b < Unp() and c < Unp() else UT1_raw_i(a, b, c, s)
    def UT2_raw_i(a: Nat, b: Nat, s: Nat, r: Nat) -> Real: return sum(UC(r, k)*UT1_i(a, b, Ucl(r)+k, s) for k in range(Ucn(r)))
    @table(UT2_off(Unp()*Unp()*Un()))
    def UT2_tab_i(p_: Nat) -> Real:
        g_ = UT2_find(Unp()*Unp()*Un(), 0, p_)
        a = g_//Un()//Unp()
        b = g_//Un()%Unp()
        s = g_%Un()
        r = UT2_lo(g_)+(p_-UT2_off(g_))
        return UT2_raw_i(a, b, s, r)
    def UT2_i(a: Nat, b: Nat, s: Nat, r: Nat) -> Real:
        g_ = ((a*Unp()+b)*Un()+s)
        r_ = r-UT2_lo(g_)
        return UT2_tab_i(UT2_off(g_)+r_) if g_ < Unp()*Unp()*Un() and r_ < UT2_sz(g_) and UT2_lo(g_) <= r and b < Unp() and s < Un() else UT2_raw_i(a, b, s, r)
    def Us3_i(a: Nat, b: Nat, s: Nat, r: Nat) -> Real: return UT2_i(a, b, s, r) if b <= a else UT2_i(b, a, s, r)
    def UT3_raw_i(s: Nat, r: Nat, a: Nat, q: Nat) -> Real: return sum(UC(q, k)*Us3_i(a, Ucl(q)+k, s, r) for k in range(Ucn(q)))
    @table(UT3_off(Un()*Un()*Unp()))
    def UT3_tab_i(p_: Nat) -> Real:
        g_ = UT3_find(Un()*Un()*Unp(), 0, p_)
        s = g_//Unp()//Un()
        r = g_//Unp()%Un()
        a = g_%Unp()
        q = UT3_lo(g_)+(p_-UT3_off(g_))
        return UT3_raw_i(s, r, a, q)
    def UT3_i(s: Nat, r: Nat, a: Nat, q: Nat) -> Real:
        g_ = ((s*Un()+r)*Unp()+a)
        r_ = q-UT3_lo(g_)
        return UT3_tab_i(UT3_off(g_)+r_) if g_ < Un()*Un()*Unp() and r_ < UT3_sz(g_) and UT3_lo(g_) <= q and r < Un() and a < Unp() else UT3_raw_i(s, r, a, q)
    def UT4_raw_i(s: Nat, r: Nat, q: Nat, p: Nat) -> Real: return sum(UC(p, k)*UT3_i(s, r, Ucl(p)+k, q) for k in range(Ucn(p)))
    @table(UT4_off(Un()*Un()*Un()))
    def UT4_tab_i(p_: Nat) -> Real:
        g_ = UT4_find(Un()*Un()*Un(), 0, p_)
        s = g_//Un()//Un()
        r = g_//Un()%Un()
        q = g_%Un()
        p = UT4_lo(g_)+(p_-UT4_off(g_))
        return UT4_raw_i(s, r, q, p)
    def UT4_i(s: Nat, r: Nat, q: Nat, p: Nat) -> Real:
        g_ = ((s*Un()+r)*Un()+q)
        r_ = p-UT4_lo(g_)
        return UT4_tab_i(UT4_off(g_)+r_) if g_ < Un()*Un()*Un() and r_ < UT4_sz(g_) and UT4_lo(g_) <= p and r < Un() and q < Un() else UT4_raw_i(s, r, q, p)
    def Ug1_i(p: Nat, q: Nat, r: Nat, s: Nat) -> Real: return UT4_i(s, r, q, p) if q <= s else UT4_i(q, p, s, r)
    def Ug2_i(p: Nat, q: Nat, r: Nat, s: Nat) -> Real: return Ug1_i(p, q, r, s) if r <= s else Ug1_i(p, q, s, r)
    def Ug_i(p: Nat, q: Nat, r: Nat, s: Nat) -> Real: return Ug2_i(p, q, r, s) if p <= q else Ug2_i(q, p, r, s)
    @table(Unv(), Unv(), 13, 13)
    def u2_i(a: Nat, b: Nat, i: Nat, j: Nat) -> Real: return ue(a, b, i, j)-ue(b, a, i, j)-ue(a, b, j, i)+ue(b, a, j, i)
    @table(1)
    def UN_i(z: Nat) -> Real: return u0()*u0()+sum(u1(a, i)*u1(a, i) for a in range(Unv()) for i in range(13))+sum(u2_i(a, b, i, j)*u2_i(a, b, i, j) for a in range(Unv()) for b in range(a) for i in range(13) for j in range(i))
    @table(Unv(), Unv())
    def Uvv_i(a: Nat, b: Nat) -> Real: return sum(u1(a, i)*u1(b, i) for i in range(13))+sum(u2_i(a, c, i, j)*u2_i(b, c, i, j) for c in range(Unv()) for i in range(13) for j in range(i))
    @table(Unv(), 13)
    def Uvo_i(a: Nat, i: Nat) -> Real: return u1(a, i)*u0()-sum(u2_i(a, c, i, k)*u1(c, k) for c in range(Unv()) for k in range(13))
    @table(13, 13)
    def Uoo_i(i: Nat, j: Nat) -> Real: return sum(u1(a, i)*u1(a, j) for a in range(Unv()))+sum(u2_i(a, b, i, k)*u2_i(a, b, j, k) for a in range(Unv()) for b in range(a) for k in range(13))
    def Ud1_i(p: Nat, q: Nat) -> Real: return (udl(p, q)*UN_i(0)-Uoo_i(q, p) if q < 13 else Uvo_i(q-13, p)) if p < 13 else Uvo_i(p-13, q) if q < 13 else Uvv_i(p-13, q-13)
    def Udv_i(a: Nat, b: Nat, q: Nat, s: Nat) -> Real: return u2_i(a, b, s, q)*u0() if q < 13 else sum(u2_i(a, b, s, j)*u1(q-13, j) for j in range(13)) if s < 13 else sum(u2_i(a, b, i, j)*u2_i(q-13, s-13, i, j) for i in range(13) for j in range(i))
    def Udm_i(a: Nat, i: Nat, q: Nat, s: Nat) -> Real: return udl(i, s)*Uvo_i(a, q)-udl(q, i)*Uvo_i(a, s)-sum(u2_i(a, c, s, q)*u1(c, i) for c in range(Unv())) if q < 13 else udl(i, s)*Uvv_i(a, q-13)-u1(a, s)*u1(q-13, i)-sum(u2_i(a, c, s, k)*u2_i(q-13, c, i, k) for c in range(Unv()) for k in range(13))
    def Udo_i(i: Nat, j: Nat, k: Nat, l: Nat) -> Real: return udl(j, l)*(udl(i, k)*UN_i(0)-Uoo_i(k, i))-udl(i, l)*udl(k, j)*UN_i(0)+udl(i, l)*Uoo_i(k, j)+udl(k, j)*Uoo_i(l, i)-udl(i, k)*Uoo_i(l, j)+sum(u2_i(a, b, l, k)*u2_i(a, b, j, i) for a in range(Unv()) for b in range(a))
    def Ud2_i(p: Nat, r: Nat, q: Nat, s: Nat) -> Real: return Udv_i(p-13, r-13, q, s) if 13 <= r else Udv_i(q-13, s-13, p, r) if 13 <= s else Udm_i(p-13, r, q, s) if 13 <= p else Udm_i(q-13, s, p, r) if 13 <= q else Udo_i(p, r, q, s)
    def Usg_i(p: Nat, q: Nat, r: Nat, s: Nat) -> Real: return Ug_i(Uorb(p), Uorb(q), Uorb(r), Uorb(s)) if Usp(p) == Usp(q) and Usp(r) == Usp(s) else 0
    @table(13+Unv(), 13+Unv())
    def Uone_i(p: Nat, q: Nat) -> Real: return (sum(UU(Uorb(p), a)*UhC(Uorb(q), a) for a in range(Unp())) if Usp(p) == Usp(q) else 0)*Ud1_i(p, q)
    @table(13+Unv(), 13+Unv())
    def Utwo_i(p: Nat, r: Nat) -> Real: return sum((Usg_i(p, q, r, s)+Usg_i(r, s, p, q)-Usg_i(p, s, r, q)-Usg_i(r, q, p, s))*Ud2_i(p, r, q, s) if Ukey(p, r) == Ukey(q, s) else 0 for q in range(13+Unv()) for s in range(q)) if r < p else 0
    def Uen_i(z: Nat) -> Real: return (sum(Uone_i(p, q) for p in range(13+Unv()) for q in range(13+Unv()))+sum(Utwo_i(p, r) for p in range(13+Unv()) for r in range(p))/2)/UN_i(0)
    return Uen_i(0)
def enuc() -> Real: return 28/5.571+28/11.99+16/6.419
def upper() -> Real: return -83.0714
assert 0 < u0()
assert show(enuc()+Ufast()) < upper()

def ckc(k: Nat) -> Real: ...
def ckg(k: Nat) -> Real: ...
def kam(k: Nat) -> Real: ...
def kwd(k: Nat) -> Real: ...
def clq(A: Nat) -> Real: ...
def clw(A: Nat) -> Real: ...
def vshift(A: Nat) -> Real: ...
def lnum(s: Nat) -> Nat: ...
@table(3, 43)
def vc(A: Nat, k: Nat) -> Real: return (vshift(A) if k == 0 else 0)-zn(A)*ckc(k) if k < 39 else clq(A)*kam(k-39)/sqrt(2*kwd(k-39)+clw(A))**3
@table(3, 43)
def vg(A: Nat, k: Nat) -> Real: return ckg(k) if k < 39 else 1/(2*kwd(k-39)+clw(A))
@table(131)
def tri(k: Nat) -> Nat: return 0 if k == 0 else tri(k-1)+k
@table(tri(129))
def trk(t: Nat) -> Nat: return sum(1 if tri(k+1) <= t else 0 for k in range(129))
assert all(trk(tri(k)+l) == k for k in range(129) for l in range(k+1))
def ntm(w: Nat) -> Nat: return 1 if w == 0 else 129 if w == 1 else tri(129)
@table(3, tri(129))
def tmc(w: Nat, t: Nat) -> Real:
    k = trk(t)
    l = t-tri(k)
    return 1 if w == 0 else vc(t%129//43, t%43) if w == 1 else (1.0 if l == k else 2.0)*vc(k//43, k%43)*vc(l//43, l%43)
def vgm(r: Nat, k: Nat) -> Real: return vg(k//43, k%43)*cz(k//43)**r
@table(3, 3, tri(129))
def tmg(w: Nat, r: Nat, t: Nat) -> Real: return 0 if w == 0 else vgm(r, t%129) if w == 1 else vgm(r, trk(t))+vgm(r, t-tri(trk(t)))
def tgr(w: Nat, t: Nat) -> Nat: ...
def tgi(w: Nat, c: Nat) -> Nat: ...
assert all(0 <= tmg(w, 0, t) and (tgi(w, tgr(w, t)) == t or tmg(w, 0, tgi(w, tgr(w, t))) == tmg(w, 0, t)) for w in range(3) for t in range(ntm(w)))
@table(3, 3, tri(129))
def tmb(w: Nat, A: Nat, t: Nat) -> Real: return tmg(w, 1, t)-tmg(w, 0, t)*cz(A)
@table(3, 3, tri(129))
def tme(w: Nat, A: Nat, t: Nat) -> Real: return tmg(w, 0, t)*cz(A)**2-2*tmg(w, 1, t)*cz(A)+tmg(w, 2, t)
@table(60)
def ddf(n: Nat) -> Real: return 1 if n == 0 else 0 if n == 1 else (real(n)-1)/2*ddf(n-2)
def ltop(w: Nat, s: Nat, u: Nat) -> Nat: return lnum(s)+lnum(u)+3-2*w if u <= s and 0 < lnum(s) and 0 < lnum(u) else 0
def pref(w: Nat, s: Nat, u: Nat, t: Nat) -> Real:
    D = cz(u%3)-cz(s%3)
    a = sx(u)*D
    q = sx(s)+sx(u)+tmg(w, 0, t)
    b = a+tmb(w, s%3, t)
    return tmc(w, t)*exp(b*b/q-a*D-tme(w, s%3, t))/(q*sqrt(q))
def bln(w: Nat, A: Nat, u: Nat) -> Nat: ...
def qln(w: Nat, e: Nat, f: Nat) -> Nat: ...
def tgn(w: Nat) -> Nat: ...
@table(3, 240)
def saa(A: Nat, u: Nat) -> Real: return sx(u)*(cz(u%3)-cz(A))
@table(3, 240)
def sad(A: Nat, u: Nat) -> Real: return saa(A, u)*(cz(u%3)-cz(A))
@table(240, 240)
def spp(s: Nat, u: Nat) -> Real: return sx(s)+sx(u)
def bpw_raw(w: Nat, A: Nat, u: Nat, k: Nat, t: Nat) -> Real: return (saa(A, u)+tmb(w, A, t))**(k+1)
@table(2160)
def bpw_s1(g_: Nat) -> Nat:
    w = g_//240//3
    A = g_//240%3
    u = g_%240
    return  ntm(w)
@table(2160)
def bpw_sz(g_: Nat) -> Nat:
    w = g_//240//3
    A = g_//240%3
    u = g_%240
    return ( bln(w, A, u) )*bpw_s1(g_)
@table(2160+1)
def bpw_off(g_: Nat) -> Nat: return 0 if g_ == 0 else bpw_off(g_-1)+bpw_sz(g_-1)
def bpw_find(w_: Nat, l_: Nat, p_: Nat) -> Nat: return l_ if w_ <= 1 else bpw_find((w_+1)//2, l_+w_//2 if bpw_off(l_+w_//2) <= p_ else l_, p_)
@table(bpw_off(2160))
def bpw_tab(p_: Nat) -> Real:
    g_ = bpw_find(2160, 0, p_)
    w = g_//240//3
    A = g_//240%3
    u = g_%240
    k = (p_-bpw_off(g_))//bpw_s1(g_)
    t = (p_-bpw_off(g_))%bpw_s1(g_)
    return bpw_raw(w, A, u, k, t)
def bpw(w: Nat, A: Nat, u: Nat, k: Nat, t: Nat) -> Real:
    g_ = ((w*3+A)*240+u)
    r_ = (k*bpw_s1(g_)+t)
    return bpw_tab(bpw_off(g_)+r_) if g_ < 2160 and r_ < bpw_sz(g_) and A < 3 and u < 240 and t < bpw_s1(g_) else bpw_raw(w, A, u, k, t)
def qpw_raw(w: Nat, e: Nat, f: Nat, n: Nat, c: Nat) -> Real:
    q = spp(3*e, 3*f)+tmg(w, 0, tgi(w, c))
    return 1/(q**(n+1)*sqrt(q))
@table(19200)
def qpw_s1(g_: Nat) -> Nat:
    w = g_//80//80
    e = g_//80%80
    f = g_%80
    return  tgn(w)
@table(19200)
def qpw_sz(g_: Nat) -> Nat:
    w = g_//80//80
    e = g_//80%80
    f = g_%80
    return ( qln(w, e, f) )*qpw_s1(g_)
@table(19200+1)
def qpw_off(g_: Nat) -> Nat: return 0 if g_ == 0 else qpw_off(g_-1)+qpw_sz(g_-1)
def qpw_find(w_: Nat, l_: Nat, p_: Nat) -> Nat: return l_ if w_ <= 1 else qpw_find((w_+1)//2, l_+w_//2 if qpw_off(l_+w_//2) <= p_ else l_, p_)
@table(qpw_off(19200))
def qpw_tab(p_: Nat) -> Real:
    g_ = qpw_find(19200, 0, p_)
    w = g_//80//80
    e = g_//80%80
    f = g_%80
    n = (p_-qpw_off(g_))//qpw_s1(g_)
    c = (p_-qpw_off(g_))%qpw_s1(g_)
    return qpw_raw(w, e, f, n, c)
def qpw(w: Nat, e: Nat, f: Nat, n: Nat, c: Nat) -> Real:
    g_ = ((w*80+e)*80+f)
    r_ = (n*qpw_s1(g_)+c)
    return qpw_tab(qpw_off(g_)+r_) if g_ < 19200 and r_ < qpw_sz(g_) and e < 80 and f < 80 and c < qpw_s1(g_) else qpw_raw(w, e, f, n, c)
def prf_raw(w: Nat, s: Nat, u: Nat, t: Nat) -> Real: return tmc(w, t)*exp(bpw(w, s%3, u, 1, t)/(spp(s, u)+tmg(w, 0, t))-sad(s%3, u)-tme(w, s%3, t))
@table(172800)
def prf_sz(g_: Nat) -> Nat:
    w = g_//240//240
    s = g_//240%240
    u = g_%240
    return ( ntm(w) if 1 < ltop(w, s, u) else 0)
@table(172800+1)
def prf_off(g_: Nat) -> Nat: return 0 if g_ == 0 else prf_off(g_-1)+prf_sz(g_-1)
def prf_find(w_: Nat, l_: Nat, p_: Nat) -> Nat: return l_ if w_ <= 1 else prf_find((w_+1)//2, l_+w_//2 if prf_off(l_+w_//2) <= p_ else l_, p_)
@table(prf_off(172800))
def prf_tab(p_: Nat) -> Real:
    g_ = prf_find(172800, 0, p_)
    w = g_//240//240
    s = g_//240%240
    u = g_%240
    t = (p_-prf_off(g_))
    return prf_raw(w, s, u, t)
def prf(w: Nat, s: Nat, u: Nat, t: Nat) -> Real:
    g_ = ((w*240+s)*240+u)
    r_ = t
    return prf_tab(prf_off(g_)+r_) if g_ < 172800 and r_ < prf_sz(g_) and s < 240 and u < 240 else prf_raw(w, s, u, t)
def smom_raw(w: Nat, s: Nat, u: Nat, k: Nat, j: Nat) -> Real: return sqrt(pi)**3*(sum(prf(w, s, u, t)*qpw(w, s//3, u//3, j, tgr(w, t)) for t in range(ntm(w))) if k == 0 else sum(prf(w, s, u, t)*qpw(w, s//3, u//3, j+k, tgr(w, t))*bpw(w, s%3, u, k-1, t) for t in range(ntm(w))))
@table(172800)
def smom_s1(g_: Nat) -> Nat:
    w = g_//240//240
    s = g_//240%240
    u = g_%240
    return  (ltop(w, s, u)+1)//2
@table(172800)
def smom_sz(g_: Nat) -> Nat:
    w = g_//240//240
    s = g_//240%240
    u = g_%240
    return ( ltop(w, s, u) )*smom_s1(g_)
@table(172800+1)
def smom_off(g_: Nat) -> Nat: return 0 if g_ == 0 else smom_off(g_-1)+smom_sz(g_-1)
def smom_find(w_: Nat, l_: Nat, p_: Nat) -> Nat: return l_ if w_ <= 1 else smom_find((w_+1)//2, l_+w_//2 if smom_off(l_+w_//2) <= p_ else l_, p_)
@table(smom_off(172800))
def smom_tab(p_: Nat) -> Real:
    g_ = smom_find(172800, 0, p_)
    w = g_//240//240
    s = g_//240%240
    u = g_%240
    k = (p_-smom_off(g_))//smom_s1(g_)
    j = (p_-smom_off(g_))%smom_s1(g_)
    return smom_raw(w, s, u, k, j) if  2*j+k < ltop(w, s, u) else 0
def smom(w: Nat, s: Nat, u: Nat, k: Nat, j: Nat) -> Real:
    g_ = ((w*240+s)*240+u)
    r_ = (k*smom_s1(g_)+j)
    return smom_tab(smom_off(g_)+r_) if g_ < 172800 and r_ < smom_sz(g_) and s < 240 and u < 240 and j < smom_s1(g_) and ( 2*j+k < ltop(w, s, u)) else smom_raw(w, s, u, k, j)
def umom_raw(w: Nat, s: Nat, u: Nat, k: Nat, j: Nat) -> Real: return sum(choose(k, i)*ddf(i)*smom(w, s, u, k-i, j+i//2) for i in range(k+1))
@table(172800)
def umom_s1(g_: Nat) -> Nat:
    w = g_//240//240
    s = g_//240%240
    u = g_%240
    return  (ltop(w, s, u)+1)//2
@table(172800)
def umom_sz(g_: Nat) -> Nat:
    w = g_//240//240
    s = g_//240%240
    u = g_%240
    return ( ltop(w, s, u) )*umom_s1(g_)
@table(172800+1)
def umom_off(g_: Nat) -> Nat: return 0 if g_ == 0 else umom_off(g_-1)+umom_sz(g_-1)
def umom_find(w_: Nat, l_: Nat, p_: Nat) -> Nat: return l_ if w_ <= 1 else umom_find((w_+1)//2, l_+w_//2 if umom_off(l_+w_//2) <= p_ else l_, p_)
@table(umom_off(172800))
def umom_tab(p_: Nat) -> Real:
    g_ = umom_find(172800, 0, p_)
    w = g_//240//240
    s = g_//240%240
    u = g_%240
    k = (p_-umom_off(g_))//umom_s1(g_)
    j = (p_-umom_off(g_))%umom_s1(g_)
    return umom_raw(w, s, u, k, j) if  2*j+k < ltop(w, s, u) else 0
def umom(w: Nat, s: Nat, u: Nat, k: Nat, j: Nat) -> Real:
    g_ = ((w*240+s)*240+u)
    r_ = (k*umom_s1(g_)+j)
    return umom_tab(umom_off(g_)+r_) if g_ < 172800 and r_ < umom_sz(g_) and s < 240 and u < 240 and j < umom_s1(g_) and ( 2*j+k < ltop(w, s, u)) else umom_raw(w, s, u, k, j)
def zmom_raw(w: Nat, s: Nat, u: Nat, j: Nat, a: Nat, b: Nat) -> Real: return sum(choose(b, r)*(cz(s%3)-cz(u%3))**(b-r)*umom(w, s, u, a+r, j) for r in range(b+1))
@table(172800)
def zmom_s1(g_: Nat) -> Nat:
    w = g_//240//240
    s = g_//240%240
    u = g_%240
    return  lnum(s)+2 
@table(172800)
def zmom_s2(g_: Nat) -> Nat:
    w = g_//240//240
    s = g_//240%240
    u = g_%240
    return  lnum(u)+2
@table(172800)
def zmom_sz(g_: Nat) -> Nat:
    w = g_//240//240
    s = g_//240%240
    u = g_%240
    return ( (ltop(w, s, u)+1)//2 )*zmom_s1(g_)*zmom_s2(g_)
@table(172800+1)
def zmom_off(g_: Nat) -> Nat: return 0 if g_ == 0 else zmom_off(g_-1)+zmom_sz(g_-1)
def zmom_find(w_: Nat, l_: Nat, p_: Nat) -> Nat: return l_ if w_ <= 1 else zmom_find((w_+1)//2, l_+w_//2 if zmom_off(l_+w_//2) <= p_ else l_, p_)
@table(zmom_off(172800))
def zmom_tab(p_: Nat) -> Real:
    g_ = zmom_find(172800, 0, p_)
    w = g_//240//240
    s = g_//240%240
    u = g_%240
    j = (p_-zmom_off(g_))//zmom_s2(g_)//zmom_s1(g_)
    a = (p_-zmom_off(g_))//zmom_s2(g_)%zmom_s1(g_)
    b = (p_-zmom_off(g_))%zmom_s2(g_)
    return zmom_raw(w, s, u, j, a, b) if  2*j+a+b < ltop(w, s, u) else 0
def zmom(w: Nat, s: Nat, u: Nat, j: Nat, a: Nat, b: Nat) -> Real:
    g_ = ((w*240+s)*240+u)
    r_ = ((j*zmom_s1(g_)+a)*zmom_s2(g_)+b)
    return zmom_tab(zmom_off(g_)+r_) if g_ < 172800 and r_ < zmom_sz(g_) and s < 240 and u < 240 and a < zmom_s1(g_) and b < zmom_s2(g_) and ( 2*j+a+b < ltop(w, s, u)) else zmom_raw(w, s, u, j, a, b)
def zsym(w: Nat, s: Nat, u: Nat, j: Nat, a: Nat, b: Nat) -> Real: return zmom(w, s, u, j, a, b) if u <= s else zmom(w, u, s, j, b, a)
assert all(0 <= vg(A, k) for A in range(3) for k in range(43))
def Pn() -> Nat: ...
def wkc(k: Nat) -> Real: ...
def wkh(k: Nat) -> Real: ...
@table(25)
def wkg(k: Nat) -> Real: return abs(wkh(k))
def lpe(A: Nat, p: Nat) -> Nat: ...
def lpn(A: Nat, p: Nat) -> Nat: ...
def lpk(A: Nat, p: Nat) -> Real: ...
def lpc(A: Nat, p: Nat) -> Real: ...
def odel() -> Real: ...
def lps(A: Nat, p: Nat) -> Nat: return 3*lpe(A, p)+A
def kap(A: Nat, p: Nat) -> Real: return lpk(A, p)*sx(lps(A, p))
def osw(A: Nat, p: Nat) -> Real: return 2*sx(lps(A, p))-kap(A, p)
def osc_raw(A: Nat, p: Nat, i: Nat, x: Nat) -> Real: return qm_oscillator(osw(A, p), i, x)
@table(150)
def osc_s1(g_: Nat) -> Nat:
    A = g_//50
    p = g_%50
    return  lpn(A, p)
@table(150)
def osc_sz(g_: Nat) -> Nat:
    A = g_//50
    p = g_%50
    return ( lpn(A, p) )*osc_s1(g_)
@table(150+1)
def osc_off(g_: Nat) -> Nat: return 0 if g_ == 0 else osc_off(g_-1)+osc_sz(g_-1)
def osc_find(w_: Nat, l_: Nat, p_: Nat) -> Nat: return l_ if w_ <= 1 else osc_find((w_+1)//2, l_+w_//2 if osc_off(l_+w_//2) <= p_ else l_, p_)
@table(osc_off(150))
def osc_tab(p_: Nat) -> Real:
    g_ = osc_find(150, 0, p_)
    A = g_//50
    p = g_%50
    i = (p_-osc_off(g_))//osc_s1(g_)
    x = (p_-osc_off(g_))%osc_s1(g_)
    return osc_raw(A, p, i, x)
def osc(A: Nat, p: Nat, i: Nat, x: Nat) -> Real:
    g_ = (A*50+p)
    r_ = (i*osc_s1(g_)+x)
    return osc_tab(osc_off(g_)+r_) if g_ < 150 and r_ < osc_sz(g_) and p < 50 and x < osc_s1(g_) else osc_raw(A, p, i, x)
@table(3, 50, 12)
def lwt(A: Nat, p: Nat, l: Nat) -> Real: return lpc(A, p)*(osw(A, p)*(real(lpn(A, p))-l))

def gn(F: Nat) -> Nat: return 39 if F == 0 else 25 if F == 1 else 5 if F == 2 else 143
def lpA(A: Nat, p: Nat) -> Real: return osw(A, p)*(real(lpn(A, p))+1.5)-1.5*kap(A, p)
def lpB(A: Nat, p: Nat) -> Real: return (osw(A, p)**2-kap(A, p)**2)*16/kap(A, p)
@table(3, 143)
def agc(A: Nat, k: Nat) -> Real: return vc(A, k) if k < 43 else lpc(A, k-43)*(lpA(A, k-43)+lpB(A, k-43)) if k < 93 else -lpc(A, k-93)*lpB(A, k-93)
@table(3, 143)
def agg(A: Nat, k: Nat) -> Real: return vg(A, k) if k < 43 else kap(A, k-43) if k < 93 else kap(A, k-93)*31/32
def fgc(F: Nat, k: Nat) -> Real: return ckc(k) if F == 0 else wkc(k) if F == 1 else (-kam(k)/sqrt(2*kwd(k))**3 if k < 4 else 0.003) if F == 2 else agc(F-3, k)
def fgg(F: Nat, k: Nat) -> Real: return ckg(k) if F == 0 else wkg(k) if F == 1 else (1/(2*kwd(k)) if k < 4 else 0) if F == 2 else agg(F-3, k)
def cL0(F: Nat, a: Real) -> Real: return sum(fgc(F, k)*exp(-fgg(F, k)*a) for k in range(gn(F)))
def cLx(c: Real, x: Real) -> Real: return c*(1-x)+min(c, 0)*(x*x)
def cL1(F: Nat, a: Real, b: Real) -> Real: return sum(cLx(fgc(F, k), fgg(F, k)*(b-a))*exp(-fgg(F, k)*a) for k in range(gn(F)))
def cLT(F: Nat, a: Real) -> Real: return sum(fgc(F, k) if fgg(F, k) == 0 else min(fgc(F, k), 0)*exp(-fgg(F, k)*a) for k in range(gn(F)))
def gr0(j: Nat) -> Real: return 0.0000000000000009*exp(j/4000)
def gr1(j: Nat) -> Real: return 0.000000001*(exp(j/4000)-1)
def gr2(j: Nat) -> Real: return 0.000000000000001*(exp(j/1000)-1)
def kk(u: Real, r: Real) -> Real: return sum(kam(k)*(exp(-r/(2*kwd(k)+u))/sqrt(2*kwd(k)+u)**3) for k in range(4))
def e01() -> Real: return -sum(clq(A)*kk(clw(A)+clw(B), (cz(A)-cz(B))**2)*clq(B) for A in range(3) for B in range(3))/2-0.234-13*(sum(vshift(A) for A in range(3))+kk(0, 0)/2+odel())
assert all(0 <= fgg(F, k) for F in range(6) for k in range(gn(F)))
assert ckg(0) == 0 and 0 <= cLT(0, 0) and 1 <= sqrt(gr0(190800))*cLT(0, gr0(190800)) and 0 < cLT(1, gr1(166000)) and 1 <= cLT(1, gr1(166000))*cLT(2, gr1(166000))
assert all(1 <= sqrt(gr0(j))*(cL0(0, gr0(j))+0.00000003*((2-gr0(j)/gr0(j+1))/gr0(j+1))) and 1 <= sqrt(gr0(j+1))*(cL1(0, gr0(j), gr0(j+1))+0.00000003/gr0(j+1)) for j in range(190800))
assert all(0 < cL0(1, gr1(j)) and 0 < cL1(1, gr1(j), gr1(j+1)) and 1 <= cL0(1, gr1(j))*(cL0(2, gr1(j))+(3-gr1(j)/gr1(j+1))/(2*sqrt(gr1(j+1)))) and 1 <= cL1(1, gr1(j), gr1(j+1))*(cL1(2, gr1(j), gr1(j+1))+1/sqrt(gr1(j+1))) for j in range(166000))
assert all(0 <= cL0(A+3, gr2(j)) and 0 <= cL1(A+3, gr2(j), gr2(j+1)) for j in range(51000) for A in range(3))
assert all(0 <= cLT(A+3, gr2(51000)) and 0 <= clw(A) for A in range(3))
assert all(0 < lpk(A, p) and lpk(A, p) <= 1 and 0 <= lpc(A, p) for A in range(3) for p in range(50))
assert all(sum(lpc(A, p)*exp(-kap(A, p)*max(abs(j/8-5-cz(A))-0.07, 0)**2) for A in range(3) for p in range(50)) <= 0.9999964 for j in range(100))
assert all(0 < kwd(k) and 0 <= kam(k) for k in range(4))

def sU(m: Nat) -> Nat: ...
def sT(m: Nat) -> Nat: ...
def sL(m: Nat) -> Nat: ...
def oUo(m: Nat) -> Nat: ...
def gs(m: Nat, i: Nat) -> Nat: ...
def gd(m: Nat, i: Nat) -> Nat: ...
def gz(m: Nat, i: Nat) -> Nat: ...
def oUb(m: Nat, i: Nat) -> Nat: ...
def aR(d: Nat, c: Nat, j: Nat) -> Real: ...
def aT(d: Nat, j: Nat, c: Nat) -> Real: ...
def look(m: Nat, s: Nat, d: Nat, z: Nat) -> Nat: ...
def osa(m: Nat, a: Nat) -> Real: ...
def osb(m: Nat, a: Nat) -> Real: ...
def am(c: Nat) -> Nat: return (c+1)//2
def ndl(i: Nat, j: Nat) -> Real: return 1 if i == j else 0
def ang(d: Nat, c: Nat, e: Nat, b: Nat) -> Real: return sum(aR(d, c, j)*(ddf(d-j+(e-k))*ddf(j+k))*aR(e, b, k) for j in range(d+1) for k in range(e+1))
@table(11, 13, 13)
def af(m: Nat, d: Nat, e: Nat) -> Real: return ang(d, 2*m, e, 2*m)
assert all(sL(m) <= sT(m) and sT(m) <= sU(m) for m in range(11))
assert all(m+100*((gd(m, i)+m)%2) <= gd(m, i) and gd(m, i) < 11 for m in range(11) for i in range(sU(m)))
assert all(ang(d, c, e, b) == ndl(c, b)*af(am(c), d, e) for d in range(13) for c in range(21) for e in range(13) for b in range(21))
assert all(d < am(c)+100*((d+am(c))%2) or all(sum(aR(d, c, j) if j == i else 0 for j in range(d+1))+sum(aR(d, c, j) if j+2 == i else 0 for j in range(d+1)) == aR(d+2, c, i) for i in range(d+2+1)) and all(sum(aR(d, c, j)*(real(d-j)*(real(d-j)-1)) if j == i else 0 for j in range(d+1))+sum(aR(d, c, j)*(real(j)*(real(j)-1)) if j-2 == i else 0 for j in range(d+1)) == (real(d)**2-real(am(c))**2)*aR(d-2, c, i) for i in range(d-2+1)) for d in range(11) for c in range(21))
assert all(sum(aT(d, j, c)*aR(d, c, k) for c in range(21)) == ndl(j, k) for d in range(11) for j in range(d+1) for k in range(d+1))
assert all(x+y < 11 and all(aT(x+y, y, c) == 0 or look(am(c), lps(A, p), x+y, z) < sL(am(c)) and gs(am(c), look(am(c), lps(A, p), x+y, z)) == lps(A, p) and gd(am(c), look(am(c), lps(A, p), x+y, z)) == x+y and gz(am(c), look(am(c), lps(A, p), x+y, z)) == z for c in range(21)) for A in range(3) for p in range(50) for x in range(lpn(A, p)) for y in range(lpn(A, p)-x) for z in range(lpn(A, p)-x-y))
def cv(s: Nat, x: Nat, y: Nat, z: Nat, c: Nat, i: Nat) -> Real: return aT(x+y, y, c) if look(am(c), s, x+y, z) == i and gs(am(c), i) == s else 0
def lv_raw(A: Nat, p: Nat, c: Nat, a: Nat, i: Nat, j: Nat, k: Nat) -> Real: return sum(osc(A, p, i, x)*sum(osc(A, p, j, y)*sum(osc(A, p, k, z)*cv(lps(A, p), x, y, z, c, a) for z in range(k+1)) for y in range(j+1)) for x in range(i+1))
@table(2148300)
def lv_s1(g_: Nat) -> Nat:
    A = g_//682//21//50
    p = g_//682//21%50
    c = g_//682%21
    a = g_%682
    return  lpn(A, p) 
@table(2148300)
def lv_s2(g_: Nat) -> Nat:
    A = g_//682//21//50
    p = g_//682//21%50
    c = g_//682%21
    a = g_%682
    return  lpn(A, p)
@table(2148300)
def lv_sz(g_: Nat) -> Nat:
    A = g_//682//21//50
    p = g_//682//21%50
    c = g_//682%21
    a = g_%682
    return ( lpn(A, p) if a < sL(am(c)) and gs(am(c), a) == lps(A, p) else 0 )*lv_s1(g_)*lv_s2(g_)
@table(2148300+1)
def lv_off(g_: Nat) -> Nat: return 0 if g_ == 0 else lv_off(g_-1)+lv_sz(g_-1)
def lv_find(w_: Nat, l_: Nat, p_: Nat) -> Nat: return l_ if w_ <= 1 else lv_find((w_+1)//2, l_+w_//2 if lv_off(l_+w_//2) <= p_ else l_, p_)
@table(lv_off(2148300))
def lv_tab(p_: Nat) -> Real:
    g_ = lv_find(2148300, 0, p_)
    A = g_//682//21//50
    p = g_//682//21%50
    c = g_//682%21
    a = g_%682
    i = (p_-lv_off(g_))//lv_s2(g_)//lv_s1(g_)
    j = (p_-lv_off(g_))//lv_s2(g_)%lv_s1(g_)
    k = (p_-lv_off(g_))%lv_s2(g_)
    return lv_raw(A, p, c, a, i, j, k) if  i+j+k < lpn(A, p) else 0
def lv(A: Nat, p: Nat, c: Nat, a: Nat, i: Nat, j: Nat, k: Nat) -> Real:
    g_ = (((A*50+p)*21+c)*682+a)
    r_ = ((i*lv_s1(g_)+j)*lv_s2(g_)+k)
    return lv_tab(lv_off(g_)+r_) if g_ < 2148300 and r_ < lv_sz(g_) and p < 50 and c < 21 and a < 682 and j < lv_s1(g_) and k < lv_s2(g_) and ( i+j+k < lpn(A, p)) else lv_raw(A, p, c, a, i, j, k)
def Lt(c: Nat, a: Nat, b: Nat, e: Nat) -> Real: return sum(sum(lwt(A, p, i+j+k)*(lv(A, p, c, a, i, j, k)*lv(A, p, b, e, i, j, k)) for i in range(lpn(A, p)) for j in range(lpn(A, p)-i) for k in range(lpn(A, p)-i-j)) if gs(am(c), a) == lps(A, p) else 0 for A in range(3) for p in range(50)) if gs(am(c), a) == gs(am(b), e) else 0
def vd(m: Nat, i: Nat, k: Nat) -> Nat: return gd(m, i)+2 if k == 1 else gd(m, i)-2 if k == 3 else gd(m, i)
def vz(m: Nat, i: Nat, k: Nat) -> Nat: return gz(m, i)+2 if k == 2 else gz(m, i)-2 if k == 4 else gz(m, i)
def cI(w: Nat, m: Nat, i: Nat, k: Nat, j: Nat, l: Nat) -> Real: return af(m, vd(m, i, k), vd(m, j, l))*zsym(w, gs(m, i), gs(m, j), (vd(m, i, k)+vd(m, j, l))//2, vz(m, i, k), vz(m, j, l))
@table(11, 857, 5)
def lco(m: Nat, i: Nat, k: Nat) -> Real: return -0.4999982*(-2*sx(gs(m, i))*(2*real(gd(m, i)+gz(m, i))+3) if k == 0 else 4*sx(gs(m, i))**2 if k < 3 else real(gd(m, i))**2-real(m)**2 if k == 3 else real(gz(m, i))*(real(gz(m, i))-1))
def hI(w: Nat, m: Nat, i: Nat, j: Nat, l: Nat) -> Real: return sum(lco(m, i, k)*cI(w, m, i, k, j, l) for k in range(5))+cI(w+1, m, i, 0, j, l)
def oS(m: Nat, i: Nat, j: Nat) -> Real: return cI(0, m, i, 0, j, 0)
@table(11)
def oS_sz(g_: Nat) -> Nat:
    m = g_
    return ( sU(m))
@table(11+1)
def oS_off(g_: Nat) -> Nat: return 0 if g_ == 0 else oS_off(g_-1)+oS_sz(g_-1)
def oS_find(w_: Nat, l_: Nat, p_: Nat) -> Nat: return l_ if w_ <= 1 else oS_find((w_+1)//2, l_+w_//2 if oS_off(l_+w_//2) <= p_ else l_, p_)
@table(oS_off(11),  857)
def oS_tab(p_: Nat, j: Nat) -> Real:
    m = oS_find(11, 0, p_)
    i = p_-oS_off(m)
    return oS(m, i, j) if j < sU(m) else 0
def oH(m: Nat, i: Nat, j: Nat) -> Real: return hI(0, m, i, j, 0)
@table(11)
def oH_sz(g_: Nat) -> Nat:
    m = g_
    return ( sU(m))
@table(11+1)
def oH_off(g_: Nat) -> Nat: return 0 if g_ == 0 else oH_off(g_-1)+oH_sz(g_-1)
def oH_find(w_: Nat, l_: Nat, p_: Nat) -> Nat: return l_ if w_ <= 1 else oH_find((w_+1)//2, l_+w_//2 if oH_off(l_+w_//2) <= p_ else l_, p_)
@table(oH_off(11),  857)
def oH_tab(p_: Nat, j: Nat) -> Real:
    m = oH_find(11, 0, p_)
    i = p_-oH_off(m)
    return oH(m, i, j) if j < sU(m) else 0
@table(11, 682)
def dw(m: Nat, i: Nat) -> Real: return 0.000000001*sqrt((1+sx(gs(m, i)))/oS_tab(oS_off(m)+i, i)) if i < sT(m) else 0
def Lb(m: Nat, i: Nat, j: Nat) -> Real: return Lt(2*m, max(i, j), 2*m, min(i, j))+ndl(i, j)*(5000*dw(m, i)**2)
@table(11)
def Lb_sz(g_: Nat) -> Nat:
    m = g_
    return ( sL(m))
@table(11+1)
def Lb_off(g_: Nat) -> Nat: return 0 if g_ == 0 else Lb_off(g_-1)+Lb_sz(g_-1)
def Lb_find(w_: Nat, l_: Nat, p_: Nat) -> Nat: return l_ if w_ <= 1 else Lb_find((w_+1)//2, l_+w_//2 if Lb_off(l_+w_//2) <= p_ else l_, p_)
@table(Lb_off(11),  682)
def Lb_tab(p_: Nat, j: Nat) -> Real:
    m = Lb_find(11, 0, p_)
    i = p_-Lb_off(m)
    return Lb(m, i, j) if j < sL(m) else 0
def Lbv(m: Nat, i: Nat, j: Nat) -> Real: return Lb_tab(Lb_off(m)+i, j)
assert sum(sT(am(c)) for c in range(21)) <= 5000 and 0 < odel()
assert all(abs(Lt(c, i, b, j)-(Lbv(am(c), i, j)-ndl(i, j)*(5000*dw(am(c), i)**2) if c == b else 0)) <= dw(am(c), i)*dw(am(b), j) for c in range(21) for i in range(sL(am(c))) for b in range(21) for j in range(sL(am(b))))
def oLS(m: Nat, k: Nat, i: Nat) -> Real: return sum(Lb_tab(Lb_off(m)+i, j)*oS_tab(oS_off(m)+k, j) for j in range(sL(m)))
@table(11)
def oLS_sz(g_: Nat) -> Nat:
    m = g_
    return ( sU(m))
@table(11+1)
def oLS_off(g_: Nat) -> Nat: return 0 if g_ == 0 else oLS_off(g_-1)+oLS_sz(g_-1)
def oLS_find(w_: Nat, l_: Nat, p_: Nat) -> Nat: return l_ if w_ <= 1 else oLS_find((w_+1)//2, l_+w_//2 if oLS_off(l_+w_//2) <= p_ else l_, p_)
@table(oLS_off(11),  682)
def oLS_tab(p_: Nat, i: Nat) -> Real:
    m = oLS_find(11, 0, p_)
    k = p_-oLS_off(m)
    return oLS(m, k, i) if i < sL(m) else 0
def oR1(m: Nat, k: Nat, a: Nat) -> Real: return oH_tab(oH_off(m)+k, a)+sum(oLS_tab(oLS_off(m)+k, i)*oS_tab(oS_off(m)+a, i) for i in range(sL(m)))
@table(11)
def oR1_sz(g_: Nat) -> Nat:
    m = g_
    return ( sU(m))
@table(11+1)
def oR1_off(g_: Nat) -> Nat: return 0 if g_ == 0 else oR1_off(g_-1)+oR1_sz(g_-1)
def oR1_find(w_: Nat, l_: Nat, p_: Nat) -> Nat: return l_ if w_ <= 1 else oR1_find((w_+1)//2, l_+w_//2 if oR1_off(l_+w_//2) <= p_ else l_, p_)
@table(oR1_off(11),  857)
def oR1_tab(p_: Nat, a: Nat) -> Real:
    m = oR1_find(11, 0, p_)
    k = p_-oR1_off(m)
    return oR1(m, k, a) if a < sU(m) else 0
def oRf(m: Nat, k: Nat, l: Nat) -> Real: return sum(lco(m, l, t)*hI(0, m, k, l, t) for t in range(5))+hI(1, m, k, l, 0)+sum(oLS_tab(oLS_off(m)+l, i)*oH_tab(oH_off(m)+k, i) for i in range(sL(m)))+sum(oLS_tab(oLS_off(m)+k, i)*oR1_tab(oR1_off(m)+l, i) for i in range(sL(m)))
def oRR(m: Nat, k: Nat, l: Nat) -> Real: return oRf(m, k, l) if l <= k else 0
@table(11)
def oRR_sz(g_: Nat) -> Nat:
    m = g_
    return ( sU(m))
@table(11+1)
def oRR_off(g_: Nat) -> Nat: return 0 if g_ == 0 else oRR_off(g_-1)+oRR_sz(g_-1)
def oRR_find(w_: Nat, l_: Nat, p_: Nat) -> Nat: return l_ if w_ <= 1 else oRR_find((w_+1)//2, l_+w_//2 if oRR_off(l_+w_//2) <= p_ else l_, p_)
@table(oRR_off(11),  857)
def oRR_tab(p_: Nat, l: Nat) -> Real:
    m = oRR_find(11, 0, p_)
    k = p_-oRR_off(m)
    return oRR(m, k, l) if l < sU(m) else 0
def oN2(m: Nat, k: Nat, l: Nat) -> Real: return oR1_tab(oR1_off(m)+k, l)+1/odel()*(oRR_tab(oRR_off(m)+k, l) if l <= k else oRR_tab(oRR_off(m)+l, k))
@table(11)
def oN2_sz(g_: Nat) -> Nat:
    m = g_
    return ( sU(m))
@table(11+1)
def oN2_off(g_: Nat) -> Nat: return 0 if g_ == 0 else oN2_off(g_-1)+oN2_sz(g_-1)
def oN2_find(w_: Nat, l_: Nat, p_: Nat) -> Nat: return l_ if w_ <= 1 else oN2_find((w_+1)//2, l_+w_//2 if oN2_off(l_+w_//2) <= p_ else l_, p_)
@table(oN2_off(11),  857)
def oN2_tab(p_: Nat, l: Nat) -> Real:
    m = oN2_find(11, 0, p_)
    k = p_-oN2_off(m)
    return oN2(m, k, l) if l < sU(m) else 0
def zig(z: Nat) -> Real: return real(z//2) if z%2 == 0 else -real(z//2+1)
def oU(m: Nat, a: Nat, k: Nat) -> Real: return zig(sum(oUb(t, oUo(m)+a*sU(m)+k)*256**t for t in range(4)))*osa(m, a)*osb(m, k)
@table(11)
def oU_sz(g_: Nat) -> Nat:
    m = g_
    return ( sT(m))
@table(11+1)
def oU_off(g_: Nat) -> Nat: return 0 if g_ == 0 else oU_off(g_-1)+oU_sz(g_-1)
def oU_find(w_: Nat, l_: Nat, p_: Nat) -> Nat: return l_ if w_ <= 1 else oU_find((w_+1)//2, l_+w_//2 if oU_off(l_+w_//2) <= p_ else l_, p_)
@table(oU_off(11),  857)
def oU_tab(p_: Nat, k: Nat) -> Real:
    m = oU_find(11, 0, p_)
    a = p_-oU_off(m)
    return oU(m, a, k) if k < sU(m) else 0
def oW1(m: Nat, a: Nat, k: Nat) -> Real: return sum(oU_tab(oU_off(m)+a, l)*oN2_tab(oN2_off(m)+k, l) for l in range(sU(m)))+-2/odel()*oR1_tab(oR1_off(m)+k, a)
@table(11)
def oW1_sz(g_: Nat) -> Nat:
    m = g_
    return ( sT(m))
@table(11+1)
def oW1_off(g_: Nat) -> Nat: return 0 if g_ == 0 else oW1_off(g_-1)+oW1_sz(g_-1)
def oW1_find(w_: Nat, l_: Nat, p_: Nat) -> Nat: return l_ if w_ <= 1 else oW1_find((w_+1)//2, l_+w_//2 if oW1_off(l_+w_//2) <= p_ else l_, p_)
@table(oW1_off(11),  857)
def oW1_tab(p_: Nat, k: Nat) -> Real:
    m = oW1_find(11, 0, p_)
    a = p_-oW1_off(m)
    return oW1(m, a, k) if k < sU(m) else 0
def oN1(m: Nat, a: Nat, b: Nat) -> Real: return sum(oU_tab(oU_off(m)+a, k)*oW1_tab(oW1_off(m)+b, k) for k in range(sU(m)))
@table(11)
def oN1_sz(g_: Nat) -> Nat:
    m = g_
    return ( sT(m))
@table(11+1)
def oN1_off(g_: Nat) -> Nat: return 0 if g_ == 0 else oN1_off(g_-1)+oN1_sz(g_-1)
def oN1_find(w_: Nat, l_: Nat, p_: Nat) -> Nat: return l_ if w_ <= 1 else oN1_find((w_+1)//2, l_+w_//2 if oN1_off(l_+w_//2) <= p_ else l_, p_)
@table(oN1_off(11),  682)
def oN1_tab(p_: Nat, b: Nat) -> Real:
    m = oN1_find(11, 0, p_)
    a = p_-oN1_off(m)
    return oN1(m, a, b) if b < sT(m) else 0
def oe(m: Nat, a: Nat) -> Real: return 0.00000000000000005*oS_tab(oS_off(m)+a, a)
def NN(m: Nat, a: Nat, b: Nat) -> Real: return (oN1_tab(oN1_off(m)+a, b)+oN1_tab(oN1_off(m)+b, a))/2+oS_tab(oS_off(m)+a, b)/odel()+ndl(a, b)*(2*oe(m, a))
@table(11)
def NN_sz(g_: Nat) -> Nat:
    m = g_
    return ( sT(m))
@table(11+1)
def NN_off(g_: Nat) -> Nat: return 0 if g_ == 0 else NN_off(g_-1)+NN_sz(g_-1)
def NN_find(w_: Nat, l_: Nat, p_: Nat) -> Nat: return l_ if w_ <= 1 else NN_find((w_+1)//2, l_+w_//2 if NN_off(l_+w_//2) <= p_ else l_, p_)
@table(NN_off(11),  682)
def NN_tab(p_: Nat, b: Nat) -> Real:
    m = NN_find(11, 0, p_)
    a = p_-NN_off(m)
    return NN(m, a, b) if b < sT(m) else 0
def NNv(m: Nat, a: Nat, b: Nat) -> Real: return NN_tab(NN_off(m)+a, b)
assert all(0 < oe(m, a) for m in range(11) for a in range(sT(m)))
assert all(psd(sT(m), lambda a, b: NNv(m, a, b)-ndl(a, b)*oe(m, a)) for m in range(11))

def Pni() -> Nat: ...
def Ppa(I: Nat) -> Nat: ...
def Ppb(I: Nat) -> Nat: ...
def Ppl(I: Nat) -> Nat: ...
def Pnk(I: Nat) -> Nat: ...
def Pza(I: Nat, k: Nat) -> Nat: ...
def Pzb(I: Nat, k: Nat) -> Nat: ...
def Pneed(I: Nat, J: Nat) -> Nat: ...
def Ptop(I: Nat, J: Nat) -> Nat: return Ppl(I)+Ppl(J)+1 if Pneed(I, J) == 1 else 0
def Pea(I: Nat, J: Nat) -> Real: return sx(Ppa(I))+sx(Ppa(J))
def Peb(I: Nat, J: Nat) -> Real: return sx(Ppb(I))+sx(Ppb(J))
def Pdz(I: Nat, J: Nat) -> Real: return pcz(Ppa(I), Ppa(J))-pcz(Ppb(I), Ppb(J))
def Pnp() -> Nat: ...
def Pps(a: Nat) -> Nat: ...
def Ppx(a: Nat) -> Nat: ...
def Ppy(a: Nat) -> Nat: ...
def Ppz(a: Nat) -> Nat: ...
def Ppc(a: Nat) -> Nat: ...
def Ppi(a: Nat, c: Nat) -> Nat: ...
def Ppk(a: Nat, c: Nat) -> Nat: ...
def Plo(c: Nat) -> Nat: ...
def Pol(c: Nat) -> Nat: ...
def Poc(p: Nat) -> Nat: ...
def Pcl(p: Nat) -> Nat: ...
def Pcn(p: Nat) -> Nat: ...
assert all(Ppa(Ppi(a, c)) == Pps(a) and Ppb(Ppi(a, c)) == Pps(c) and Pza(Ppi(a, c), Ppk(a, c)) == Ppz(a) and Pzb(Ppi(a, c), Ppk(a, c)) == Ppz(c) for a in range(Pnp()) for c in range(Pnp()))
assert all(Pcl(p)+k < Pnp() and Ppx(Pcl(p)+k)%2 == Poc(p)%2 and Ppy(Pcl(p)+k)%2 == Poc(p)//2 for p in range(Pn()) for k in range(Pcn(p)))
def sP(m: Nat) -> Nat: ...
def sB(m: Nat) -> Nat: ...
def qc(m: Nat) -> Nat: ...
def qp(m: Nat) -> Nat: ...
def sBx() -> Nat: ...
def qm(c: Nat, k: Nat) -> Nat: ...
def Praw(m: Nat, i: Nat, a: Nat) -> Real: ...
def plook(c: Nat, a: Nat, j: Nat) -> Nat: ...
assert all(qc(p) < 21 and qp(p) < sP(am(qc(p))) and qm(qc(p), qp(p)) == p for p in range(Pn()))
assert all(qm(c, k) < Pn() and qc(qm(c, k)) == c and qp(qm(c, k)) == k for c in range(21) for k in range(sP(am(c))))
assert all(sB(m) <= sT(m) for m in range(11))
@table(4, 35, sBx())
def PSC(m: Nat, i: Nat, p: Nat) -> Real: return sum(oS_tab(oS_off(m)+p, q)*Praw(m, i, q) for q in range(sB(m)))
@table(4, 35, 35)
def PW(m: Nat, i: Nat, j: Nat) -> Real: return sum(Praw(m, j, p)*PSC(m, i, p) for p in range(sB(m)))-sum(PW(m, k, j)*PW(m, k, i)/PW(m, k, k) for k in range(i)) if j < sP(m) else 1
assert all(0 < PW(m, i, i) for m in range(11) for i in range(sP(m)))
@table(4, 35, sBx())
def PU(m: Nat, i: Nat, p: Nat) -> Real: return (Praw(m, i, p)-sum(PW(m, k, i)/sqrt(PW(m, k, k))*PU(m, k, p) for k in range(i)))/sqrt(PW(m, i, i))
def pm(p: Nat) -> Nat: return am(qc(p))
def pix(p: Nat, a: Nat, j: Nat) -> Nat: return Pcl(p)+plook(qc(p), a, j)
assert all(aR(gd(pm(p), a), qc(p), j) == 0 or plook(qc(p), a, j) < Pcn(p) and Pps(pix(p, a, j)) == gs(pm(p), a) and Ppx(pix(p, a, j)) == gd(pm(p), a)-j and Ppy(pix(p, a, j)) == j and Ppz(pix(p, a, j)) == gz(pm(p), a) for p in range(Pn()) for a in range(sB(pm(p))) for j in range(gd(pm(p), a)+1))
@table(Pn(), 93)
def PC(p: Nat, k: Nat) -> Real: return sum(PU(pm(p), qp(p), a)*sum(aR(gd(pm(p), a), qc(p), j) if plook(qc(p), a, j) == k else 0 for j in range(gd(pm(p), a)+1)) for a in range(sB(pm(p))))
def Pal_raw(I: Nat, J: Nat, k: Nat) -> Real: return Pea(I, J)*Peb(I, J)/(Pea(I, J)+Peb(I, J))
@table(Pni()*Pni())
def Pal_sz(g_: Nat) -> Nat:
    I = g_//Pni()
    J = g_%Pni()
    return ( Pneed(I, J))
@table(Pni()*Pni()+1)
def Pal_off(g_: Nat) -> Nat: return 0 if g_ == 0 else Pal_off(g_-1)+Pal_sz(g_-1)
def Pal_find(w_: Nat, l_: Nat, p_: Nat) -> Nat: return l_ if w_ <= 1 else Pal_find((w_+1)//2, l_+w_//2 if Pal_off(l_+w_//2) <= p_ else l_, p_)
@table(Pal_off(Pni()*Pni()))
def Pal_tab(p_: Nat) -> Real:
    g_ = Pal_find(Pni()*Pni(), 0, p_)
    I = g_//Pni()
    J = g_%Pni()
    k = (p_-Pal_off(g_))
    return Pal_raw(I, J, k)
def Pal(I: Nat, J: Nat, k: Nat) -> Real:
    g_ = (I*Pni()+J)
    r_ = k
    return Pal_tab(Pal_off(g_)+r_) if g_ < Pni()*Pni() and r_ < Pal_sz(g_) and J < Pni() else Pal_raw(I, J, k)
def PE_raw(I: Nat, J: Nat, k: Nat) -> Real:
    a = Pal(I, J, 0)
    return wkc(k)*(sqrt(pi/(Pea(I, J)+Peb(I, J)))*sqrt(pi/(a+wkg(k))))**3*exp(-(a*wkg(k)/(a+wkg(k)))*Pdz(I, J)**2)
@table(Pni()*Pni())
def PE_sz(g_: Nat) -> Nat:
    I = g_//Pni()
    J = g_%Pni()
    return ( 25*Pneed(I, J))
@table(Pni()*Pni()+1)
def PE_off(g_: Nat) -> Nat: return 0 if g_ == 0 else PE_off(g_-1)+PE_sz(g_-1)
def PE_find(w_: Nat, l_: Nat, p_: Nat) -> Nat: return l_ if w_ <= 1 else PE_find((w_+1)//2, l_+w_//2 if PE_off(l_+w_//2) <= p_ else l_, p_)
@table(PE_off(Pni()*Pni()))
def PE_tab(p_: Nat) -> Real:
    g_ = PE_find(Pni()*Pni(), 0, p_)
    I = g_//Pni()
    J = g_%Pni()
    k = (p_-PE_off(g_))
    return PE_raw(I, J, k)
def PE(I: Nat, J: Nat, k: Nat) -> Real:
    g_ = (I*Pni()+J)
    r_ = k
    return PE_tab(PE_off(g_)+r_) if g_ < Pni()*Pni() and r_ < PE_sz(g_) and J < Pni() else PE_raw(I, J, k)
def PF_raw(I: Nat, J: Nat, n: Nat) -> Real:
    a = Pal(I, J, 0)
    return sum(PE(I, J, k)*(-2*(a*wkg(k)/(a+wkg(k))))**n for k in range(25))
@table(Pni()*Pni())
def PF_sz(g_: Nat) -> Nat:
    I = g_//Pni()
    J = g_%Pni()
    return ( Ptop(I, J))
@table(Pni()*Pni()+1)
def PF_off(g_: Nat) -> Nat: return 0 if g_ == 0 else PF_off(g_-1)+PF_sz(g_-1)
def PF_find(w_: Nat, l_: Nat, p_: Nat) -> Nat: return l_ if w_ <= 1 else PF_find((w_+1)//2, l_+w_//2 if PF_off(l_+w_//2) <= p_ else l_, p_)
@table(PF_off(Pni()*Pni()))
def PF_tab(p_: Nat) -> Real:
    g_ = PF_find(Pni()*Pni(), 0, p_)
    I = g_//Pni()
    J = g_%Pni()
    n = (p_-PF_off(g_))
    return PF_raw(I, J, n)
def PF(I: Nat, J: Nat, n: Nat) -> Real:
    g_ = (I*Pni()+J)
    r_ = n
    return PF_tab(PF_off(g_)+r_) if g_ < Pni()*Pni() and r_ < PF_sz(g_) and J < Pni() else PF_raw(I, J, n)
def PR_raw(I: Nat, J: Nat, t: Nat, n: Nat) -> Real:
    Z = Pdz(I, J)
    return sum(0 if 2*m < t else gct(t, m)*Z**(2*m-t)*PF(I, J, n+m) for m in range(t+1))
@table(Pni()*Pni())
def PR_s1(g_: Nat) -> Nat:
    I = g_//Pni()
    J = g_%Pni()
    return  (Ptop(I, J)+1)//2
@table(Pni()*Pni())
def PR_sz(g_: Nat) -> Nat:
    I = g_//Pni()
    J = g_%Pni()
    return ( Ptop(I, J) )*PR_s1(g_)
@table(Pni()*Pni()+1)
def PR_off(g_: Nat) -> Nat: return 0 if g_ == 0 else PR_off(g_-1)+PR_sz(g_-1)
def PR_find(w_: Nat, l_: Nat, p_: Nat) -> Nat: return l_ if w_ <= 1 else PR_find((w_+1)//2, l_+w_//2 if PR_off(l_+w_//2) <= p_ else l_, p_)
@table(PR_off(Pni()*Pni()))
def PR_tab(p_: Nat) -> Real:
    g_ = PR_find(Pni()*Pni(), 0, p_)
    I = g_//Pni()
    J = g_%Pni()
    t = (p_-PR_off(g_))//PR_s1(g_)
    n = (p_-PR_off(g_))%PR_s1(g_)
    return PR_raw(I, J, t, n) if  2*n+t < Ptop(I, J) else 0
def PR(I: Nat, J: Nat, t: Nat, n: Nat) -> Real:
    g_ = (I*Pni()+J)
    r_ = (t*PR_s1(g_)+n)
    return PR_tab(PR_off(g_)+r_) if g_ < Pni()*Pni() and r_ < PR_sz(g_) and J < Pni() and n < PR_s1(g_) and ( 2*n+t < Ptop(I, J)) else PR_raw(I, J, t, n)
def PQ_raw(I: Nat, J: Nat, k: Nat, l: Nat, n: Nat) -> Real: return sum(ez(Ppa(I), Ppa(J), Pza(I, k), Pza(J, l), t)*sum(ez(Ppb(I), Ppb(J), Pzb(I, k), Pzb(J, l), s)*alt(s)*PR(I, J, t+s, n) for s in range(Pzb(I, k)+Pzb(J, l)+1)) for t in range(Pza(I, k)+Pza(J, l)+1))
@table(Pni()*Pni())
def PQ_s1(g_: Nat) -> Nat:
    I = g_//Pni()
    J = g_%Pni()
    return  Pnk(J) 
@table(Pni()*Pni())
def PQ_s2(g_: Nat) -> Nat:
    I = g_//Pni()
    J = g_%Pni()
    return  (Ptop(I, J)+1)//2
@table(Pni()*Pni())
def PQ_sz(g_: Nat) -> Nat:
    I = g_//Pni()
    J = g_%Pni()
    return ( Pnk(I) )*PQ_s1(g_)*PQ_s2(g_)
@table(Pni()*Pni()+1)
def PQ_off(g_: Nat) -> Nat: return 0 if g_ == 0 else PQ_off(g_-1)+PQ_sz(g_-1)
def PQ_find(w_: Nat, l_: Nat, p_: Nat) -> Nat: return l_ if w_ <= 1 else PQ_find((w_+1)//2, l_+w_//2 if PQ_off(l_+w_//2) <= p_ else l_, p_)
@table(PQ_off(Pni()*Pni()))
def PQ_tab(p_: Nat) -> Real:
    g_ = PQ_find(Pni()*Pni(), 0, p_)
    I = g_//Pni()
    J = g_%Pni()
    k = (p_-PQ_off(g_))//PQ_s2(g_)//PQ_s1(g_)
    l = (p_-PQ_off(g_))//PQ_s2(g_)%PQ_s1(g_)
    n = (p_-PQ_off(g_))%PQ_s2(g_)
    return PQ_raw(I, J, k, l, n) if  2*n+Pza(I, k)+Pzb(I, k)+Pza(J, l)+Pzb(J, l) < Ptop(I, J) else 0
def PQ(I: Nat, J: Nat, k: Nat, l: Nat, n: Nat) -> Real:
    g_ = (I*Pni()+J)
    r_ = ((k*PQ_s1(g_)+l)*PQ_s2(g_)+n)
    return PQ_tab(PQ_off(g_)+r_) if g_ < Pni()*Pni() and r_ < PQ_sz(g_) and J < Pni() and l < PQ_s1(g_) and n < PQ_s2(g_) and ( 2*n+Pza(I, k)+Pzb(I, k)+Pza(J, l)+Pzb(J, l) < Ptop(I, J)) else PQ_raw(I, J, k, l, n)
def Peri(I: Nat, J: Nat, k: Nat, l: Nat, nx: Nat, mx: Nat, ny: Nat, my: Nat) -> Real:
    e = Ppa(I)//3
    f = Ppa(J)//3
    g = Ppb(I)//3
    h = Ppb(J)//3
    return sum(xx(e, f, g, h, nx, mx, i)*sum(xx(e, f, g, h, ny, my, j)*PQ(I, J, k, l, i+j) for j in range((ny+my)//2+1)) for i in range((nx+mx)//2+1))
def Pe1(a: Nat, b: Nat, c: Nat, d: Nat) -> Real: return Peri(Ppi(a, c), Ppi(b, d), Ppk(a, c), Ppk(b, d), Ppx(a)+Ppx(b), Ppx(c)+Ppx(d), Ppy(a)+Ppy(b), Ppy(c)+Ppy(d))
def Pe2(a: Nat, b: Nat, c: Nat, d: Nat) -> Real: return Pe1(a, b, c, d) if Pps(c)*100+Pps(d) <= Pps(a)*100+Pps(b) else Pe1(c, d, a, b)
def Pe3(a: Nat, b: Nat, c: Nat, d: Nat) -> Real: return Pe2(a, b, c, d) if Pps(d) <= Pps(c) else Pe2(a, b, d, c)
def PT0_raw(a: Nat, b: Nat, c: Nat, d: Nat) -> Real: return Pe3(a, b, c, d) if Pps(b) <= Pps(a) else Pe3(b, a, c, d)
@table(Pnp()*Pnp()*Pnp())
def PT0_sz(g_: Nat) -> Nat:
    a = g_//Pnp()//Pnp()
    b = g_//Pnp()%Pnp()
    c = g_%Pnp()
    return ( min(Plo(x3(Ppc(a), Ppc(b), Ppc(c))+1), c+1)-Plo(x3(Ppc(a), Ppc(b), Ppc(c))) if b <= a and c <= a else 0)
@table(Pnp()*Pnp()*Pnp()+1)
def PT0_off(g_: Nat) -> Nat: return 0 if g_ == 0 else PT0_off(g_-1)+PT0_sz(g_-1)
def PT0_find(w_: Nat, l_: Nat, p_: Nat) -> Nat: return l_ if w_ <= 1 else PT0_find((w_+1)//2, l_+w_//2 if PT0_off(l_+w_//2) <= p_ else l_, p_)
@table(Pnp()*Pnp()*Pnp())
def PT0_lo(g_: Nat) -> Nat:
    a = g_//Pnp()//Pnp()
    b = g_//Pnp()%Pnp()
    c = g_%Pnp()
    return  Plo(x3(Ppc(a), Ppc(b), Ppc(c)))
@table(PT0_off(Pnp()*Pnp()*Pnp()))
def PT0_tab(p_: Nat) -> Real:
    g_ = PT0_find(Pnp()*Pnp()*Pnp(), 0, p_)
    a = g_//Pnp()//Pnp()
    b = g_//Pnp()%Pnp()
    c = g_%Pnp()
    d = PT0_lo(g_)+(p_-PT0_off(g_))
    return PT0_raw(a, b, c, d)
def PT0(a: Nat, b: Nat, c: Nat, d: Nat) -> Real:
    g_ = ((a*Pnp()+b)*Pnp()+c)
    r_ = d-PT0_lo(g_)
    return PT0_tab(PT0_off(g_)+r_) if g_ < Pnp()*Pnp()*Pnp() and r_ < PT0_sz(g_) and PT0_lo(g_) <= d and b < Pnp() and c < Pnp() else PT0_raw(a, b, c, d)
def Ps1(a: Nat, b: Nat, c: Nat, d: Nat) -> Real: return PT0(a, b, c, d) if c <= a else PT0(c, d, a, b)
def Ps2(a: Nat, b: Nat, c: Nat, d: Nat) -> Real: return Ps1(a, b, c, d) if d <= c else Ps1(a, b, d, c)
def PT1_raw(a: Nat, b: Nat, c: Nat, s: Nat) -> Real: return sum(PC(s, k)*Ps2(a, b, c, Pcl(s)+k) for k in range(Pcn(s)))
@table(Pnp()*Pnp()*Pnp())
def PT1_sz(g_: Nat) -> Nat:
    a = g_//Pnp()//Pnp()
    b = g_//Pnp()%Pnp()
    c = g_%Pnp()
    return ( Pol(x3(Ppc(a), Ppc(b), Ppc(c))+1)-Pol(x3(Ppc(a), Ppc(b), Ppc(c))) if b <= a and Ppc(c) <= x3(Ppc(a), Ppc(b), Ppc(c)) and Ppc(a) <= x3(Ppc(a), Ppc(b), Ppc(c)) else 0)
@table(Pnp()*Pnp()*Pnp()+1)
def PT1_off(g_: Nat) -> Nat: return 0 if g_ == 0 else PT1_off(g_-1)+PT1_sz(g_-1)
def PT1_find(w_: Nat, l_: Nat, p_: Nat) -> Nat: return l_ if w_ <= 1 else PT1_find((w_+1)//2, l_+w_//2 if PT1_off(l_+w_//2) <= p_ else l_, p_)
@table(Pnp()*Pnp()*Pnp())
def PT1_lo(g_: Nat) -> Nat:
    a = g_//Pnp()//Pnp()
    b = g_//Pnp()%Pnp()
    c = g_%Pnp()
    return  Pol(x3(Ppc(a), Ppc(b), Ppc(c)))
@table(PT1_off(Pnp()*Pnp()*Pnp()))
def PT1_tab(p_: Nat) -> Real:
    g_ = PT1_find(Pnp()*Pnp()*Pnp(), 0, p_)
    a = g_//Pnp()//Pnp()
    b = g_//Pnp()%Pnp()
    c = g_%Pnp()
    s = PT1_lo(g_)+(p_-PT1_off(g_))
    return PT1_raw(a, b, c, s)
def PT1(a: Nat, b: Nat, c: Nat, s: Nat) -> Real:
    g_ = ((a*Pnp()+b)*Pnp()+c)
    r_ = s-PT1_lo(g_)
    return PT1_tab(PT1_off(g_)+r_) if g_ < Pnp()*Pnp()*Pnp() and r_ < PT1_sz(g_) and PT1_lo(g_) <= s and b < Pnp() and c < Pnp() else PT1_raw(a, b, c, s)
def PT2_raw(a: Nat, b: Nat, s: Nat, r: Nat) -> Real: return sum(PC(r, k)*PT1(a, b, Pcl(r)+k, s) for k in range(Pcn(r)))
@table(Pnp()*Pnp()*Pn())
def PT2_sz(g_: Nat) -> Nat:
    a = g_//Pn()//Pnp()
    b = g_//Pn()%Pnp()
    s = g_%Pn()
    return ( min(Pol(x3(Ppc(a), Ppc(b), Poc(s))+1), s+1)-Pol(x3(Ppc(a), Ppc(b), Poc(s))) if b <= a and Ppc(a) <= Poc(s) else 0)
@table(Pnp()*Pnp()*Pn()+1)
def PT2_off(g_: Nat) -> Nat: return 0 if g_ == 0 else PT2_off(g_-1)+PT2_sz(g_-1)
def PT2_find(w_: Nat, l_: Nat, p_: Nat) -> Nat: return l_ if w_ <= 1 else PT2_find((w_+1)//2, l_+w_//2 if PT2_off(l_+w_//2) <= p_ else l_, p_)
@table(Pnp()*Pnp()*Pn())
def PT2_lo(g_: Nat) -> Nat:
    a = g_//Pn()//Pnp()
    b = g_//Pn()%Pnp()
    s = g_%Pn()
    return  Pol(x3(Ppc(a), Ppc(b), Poc(s)))
@table(PT2_off(Pnp()*Pnp()*Pn()))
def PT2_tab(p_: Nat) -> Real:
    g_ = PT2_find(Pnp()*Pnp()*Pn(), 0, p_)
    a = g_//Pn()//Pnp()
    b = g_//Pn()%Pnp()
    s = g_%Pn()
    r = PT2_lo(g_)+(p_-PT2_off(g_))
    return PT2_raw(a, b, s, r)
def PT2(a: Nat, b: Nat, s: Nat, r: Nat) -> Real:
    g_ = ((a*Pnp()+b)*Pn()+s)
    r_ = r-PT2_lo(g_)
    return PT2_tab(PT2_off(g_)+r_) if g_ < Pnp()*Pnp()*Pn() and r_ < PT2_sz(g_) and PT2_lo(g_) <= r and b < Pnp() and s < Pn() else PT2_raw(a, b, s, r)
def Ps3(a: Nat, b: Nat, s: Nat, r: Nat) -> Real: return PT2(a, b, s, r) if b <= a else PT2(b, a, s, r)
def PT3_raw(s: Nat, r: Nat, a: Nat, q: Nat) -> Real: return sum(PC(q, k)*Ps3(a, Pcl(q)+k, s, r) for k in range(Pcn(q)))
@table(Pn()*Pn()*Pnp())
def PT3_sz(g_: Nat) -> Nat:
    s = g_//Pnp()//Pn()
    r = g_//Pnp()%Pn()
    a = g_%Pnp()
    return ( min(Pol(x3(Poc(s), Poc(r), Ppc(a))+1), s+1)-Pol(x3(Poc(s), Poc(r), Ppc(a))) if r <= s and Ppc(a) <= x3(Poc(s), Poc(r), Ppc(a)) else 0)
@table(Pn()*Pn()*Pnp()+1)
def PT3_off(g_: Nat) -> Nat: return 0 if g_ == 0 else PT3_off(g_-1)+PT3_sz(g_-1)
def PT3_find(w_: Nat, l_: Nat, p_: Nat) -> Nat: return l_ if w_ <= 1 else PT3_find((w_+1)//2, l_+w_//2 if PT3_off(l_+w_//2) <= p_ else l_, p_)
@table(Pn()*Pn()*Pnp())
def PT3_lo(g_: Nat) -> Nat:
    s = g_//Pnp()//Pn()
    r = g_//Pnp()%Pn()
    a = g_%Pnp()
    return  Pol(x3(Poc(s), Poc(r), Ppc(a)))
@table(PT3_off(Pn()*Pn()*Pnp()))
def PT3_tab(p_: Nat) -> Real:
    g_ = PT3_find(Pn()*Pn()*Pnp(), 0, p_)
    s = g_//Pnp()//Pn()
    r = g_//Pnp()%Pn()
    a = g_%Pnp()
    q = PT3_lo(g_)+(p_-PT3_off(g_))
    return PT3_raw(s, r, a, q)
def PT3(s: Nat, r: Nat, a: Nat, q: Nat) -> Real:
    g_ = ((s*Pn()+r)*Pnp()+a)
    r_ = q-PT3_lo(g_)
    return PT3_tab(PT3_off(g_)+r_) if g_ < Pn()*Pn()*Pnp() and r_ < PT3_sz(g_) and PT3_lo(g_) <= q and r < Pn() and a < Pnp() else PT3_raw(s, r, a, q)
def PT4_raw(s: Nat, r: Nat, q: Nat, p: Nat) -> Real: return sum(PC(p, k)*PT3(s, r, Pcl(p)+k, q) for k in range(Pcn(p)))
@table(Pn()*Pn()*Pn())
def PT4_sz(g_: Nat) -> Nat:
    s = g_//Pn()//Pn()
    r = g_//Pn()%Pn()
    q = g_%Pn()
    return ( min(Pol(x3(Poc(s), Poc(r), Poc(q))+1), q+1)-Pol(x3(Poc(s), Poc(r), Poc(q))) if r <= s and q <= s else 0)
@table(Pn()*Pn()*Pn()+1)
def PT4_off(g_: Nat) -> Nat: return 0 if g_ == 0 else PT4_off(g_-1)+PT4_sz(g_-1)
def PT4_find(w_: Nat, l_: Nat, p_: Nat) -> Nat: return l_ if w_ <= 1 else PT4_find((w_+1)//2, l_+w_//2 if PT4_off(l_+w_//2) <= p_ else l_, p_)
@table(Pn()*Pn()*Pn())
def PT4_lo(g_: Nat) -> Nat:
    s = g_//Pn()//Pn()
    r = g_//Pn()%Pn()
    q = g_%Pn()
    return  Pol(x3(Poc(s), Poc(r), Poc(q)))
@table(PT4_off(Pn()*Pn()*Pn()))
def PT4_tab(p_: Nat) -> Real:
    g_ = PT4_find(Pn()*Pn()*Pn(), 0, p_)
    s = g_//Pn()//Pn()
    r = g_//Pn()%Pn()
    q = g_%Pn()
    p = PT4_lo(g_)+(p_-PT4_off(g_))
    return PT4_raw(s, r, q, p)
def PT4(s: Nat, r: Nat, q: Nat, p: Nat) -> Real:
    g_ = ((s*Pn()+r)*Pn()+q)
    r_ = p-PT4_lo(g_)
    return PT4_tab(PT4_off(g_)+r_) if g_ < Pn()*Pn()*Pn() and r_ < PT4_sz(g_) and PT4_lo(g_) <= p and r < Pn() and q < Pn() else PT4_raw(s, r, q, p)
def Pg1(p: Nat, q: Nat, r: Nat, s: Nat) -> Real: return PT4(s, r, q, p) if q <= s else PT4(q, p, s, r)
def Pg2(p: Nat, q: Nat, r: Nat, s: Nat) -> Real: return Pg1(p, q, r, s) if r <= s else Pg1(p, q, s, r)
def Pg(p: Nat, q: Nat, r: Nat, s: Nat) -> Real: return Pg2(p, q, r, s) if p <= q else Pg2(q, p, r, s)

def nt(x: Nat) -> Nat: ...
def sY(x: Nat) -> Nat: ...
def tGo(x: Nat) -> Nat: ...
def elc(x: Nat, t: Nat) -> Nat: ...
def eli(x: Nat, t: Nat) -> Nat: ...
def erc(x: Nat, t: Nat) -> Nat: ...
def erj(x: Nat, t: Nat) -> Nat: ...
def vi(x: Nat, t: Nat) -> Nat: ...
def tGi(x: Nat, t: Nat) -> Nat: ...
def tof(x: Nat, t: Nat) -> Nat: ...
def tml(x: Nat, t: Nat) -> Nat: ...
def tps(x: Nat, t: Nat) -> Nat: ...
def tco(x: Nat, t: Nat) -> Real: ...
def twy(x: Nat, t: Nat) -> Real: ...
def tGs(x: Nat, t: Nat) -> Real: ...
def tE(x: Nat, p: Nat, q: Nat) -> Real: ...
def tPi(x: Nat, p: Nat, q: Nat) -> Real: ...
def tAs(x: Nat, p: Nat, q: Nat) -> Real: ...
def teps(x: Nat) -> Real: ...
def tGd(k: Nat) -> Real: ...
@table(31, 1856)
def tu(x: Nat, t: Nat) -> Real: return tco(x, t)*twy(x, t)
def tky(x: Nat, t: Nat) -> Nat: return erc(x, t)*2000+erj(x, t)
def tcn(x: Nat, c: Nat) -> Nat: return tof(c+1, x)-tof(c, x)
def tmm(x: Nat, c: Nat, k: Nat) -> Nat: return tml(x, tof(c, x)+k)
assert all(elc(x, t) < 21 and eli(x, t) < sT(am(elc(x, t))) and erc(x, t) < 21 and erj(x, t) < sY(am(erc(x, t))) for x in range(31) for t in range(nt(x)+nt(x)))
assert all(elc(x, nt(x)+t) == erc(x, t) and eli(x, nt(x)+t) == erj(x, t) and erc(x, nt(x)+t) == elc(x, t) and sT(am(elc(x, t))) <= erj(x, nt(x)+t) and vi(am(elc(x, t)), erj(x, nt(x)+t)) == eli(x, t) and tu(x, nt(x)+t) == teps(x)*tu(x, t) for x in range(31) for t in range(nt(x)))
assert all(tky(x, t) < 42000 and tps(x, t) < tcn(x, tky(x, t)) and tmm(x, tky(x, t), tps(x, t)) == t for x in range(31) for t in range(nt(x)+nt(x)))
assert all(tmm(x, c, k) < nt(x)+nt(x) and tky(x, tmm(x, c, k)) == c and tps(x, tmm(x, c, k)) == k for x in range(31) for c in range(42000) for k in range(tcn(x, c)))
assert all(sT(m) <= sY(m) and sY(m) <= 2000 for m in range(11)) and sum(sY(am(c)) for c in range(21)) <= 9000
assert all(tE(x, q, p) == teps(x)*tE(x, p, q) for x in range(31) for p in range(Pn()) for q in range(Pn()))
assert psd(31, lambda a, b: ndl(a, b)-sum(tE(a, I//Pn(), I%Pn())*tE(b, I//Pn(), I%Pn()) for I in range(Pn()*Pn())))
def tGt(m: Nat, i: Nat, j: Nat) -> Real: return tGd(tGo(m)+i*(i-1)//2+j-1)
def tG(m: Nat, a: Nat, b: Nat) -> Real: return (tGt(m, max(tGi(m, a), tGi(m, b)), min(tGi(m, a), tGi(m, b))) if 0 < tGi(m, a) and 0 < tGi(m, b) else ndl(a, b)*2.0**100)*tGs(m, a)*tGs(m, b)
def SP1(m: Nat, p: Nat, a: Nat) -> Real: return sum(PU(m, p, i)*oS_tab(oS_off(m)+i, a) for i in range(sB(m)))
@table(11)
def SP1_sz(g_: Nat) -> Nat:
    m = g_
    return ( sP(m))
@table(11+1)
def SP1_off(g_: Nat) -> Nat: return 0 if g_ == 0 else SP1_off(g_-1)+SP1_sz(g_-1)
def SP1_find(w_: Nat, l_: Nat, p_: Nat) -> Nat: return l_ if w_ <= 1 else SP1_find((w_+1)//2, l_+w_//2 if SP1_off(l_+w_//2) <= p_ else l_, p_)
@table(SP1_off(11),  682)
def SP1_tab(p_: Nat, a: Nat) -> Real:
    m = SP1_find(11, 0, p_)
    p = p_-SP1_off(m)
    return SP1(m, p, a) if a < sT(m) else 0
def SP2(m: Nat, q: Nat, p: Nat) -> Real: return sum(PU(m, q, i)*SP1_tab(SP1_off(m)+p, i) for i in range(sB(m)))
@table(11)
def SP2_sz(g_: Nat) -> Nat:
    m = g_
    return ( sP(m))
@table(11+1)
def SP2_off(g_: Nat) -> Nat: return 0 if g_ == 0 else SP2_off(g_-1)+SP2_sz(g_-1)
def SP2_find(w_: Nat, l_: Nat, p_: Nat) -> Nat: return l_ if w_ <= 1 else SP2_find((w_+1)//2, l_+w_//2 if SP2_off(l_+w_//2) <= p_ else l_, p_)
@table(SP2_off(11),  35)
def SP2_tab(p_: Nat, p: Nat) -> Real:
    m = SP2_find(11, 0, p_)
    q = p_-SP2_off(m)
    return SP2(m, q, p) if p < sP(m) else 0
def ZP(m: Nat, j: Nat, q: Nat) -> Real: return SP1_tab(SP1_off(m)+q, j) if j < sT(m) else sum(tPi(m, vi(m, j), p)*SP2_tab(SP2_off(m)+p, q) for p in range(sP(m)))
@table(11)
def ZP_sz(g_: Nat) -> Nat:
    m = g_
    return ( sY(m))
@table(11+1)
def ZP_off(g_: Nat) -> Nat: return 0 if g_ == 0 else ZP_off(g_-1)+ZP_sz(g_-1)
def ZP_find(w_: Nat, l_: Nat, p_: Nat) -> Nat: return l_ if w_ <= 1 else ZP_find((w_+1)//2, l_+w_//2 if ZP_off(l_+w_//2) <= p_ else l_, p_)
@table(ZP_off(11),  35)
def ZP_tab(p_: Nat, q: Nat) -> Real:
    m = ZP_find(11, 0, p_)
    j = p_-ZP_off(m)
    return ZP(m, j, q) if q < sP(m) else 0
def ZX(m: Nat, j: Nat, a: Nat) -> Real: return oS_tab(oS_off(m)+j, a) if j < sT(m) else sum(tPi(m, vi(m, j), p)*SP1_tab(SP1_off(m)+p, a) for p in range(sP(m)))
def SZ(m: Nat, j: Nat, l: Nat) -> Real: return ZX(m, l, j) if j < sT(m) else sum(tPi(m, vi(m, j), p)*ZP_tab(ZP_off(m)+l, p) for p in range(sP(m)))
@table(11)
def SZ_sz(g_: Nat) -> Nat:
    m = g_
    return ( sY(m))
@table(11+1)
def SZ_off(g_: Nat) -> Nat: return 0 if g_ == 0 else SZ_off(g_-1)+SZ_sz(g_-1)
def SZ_find(w_: Nat, l_: Nat, p_: Nat) -> Nat: return l_ if w_ <= 1 else SZ_find((w_+1)//2, l_+w_//2 if SZ_off(l_+w_//2) <= p_ else l_, p_)
@table(SZ_off(11),  sY(0))
def SZ_tab(p_: Nat, l: Nat) -> Real:
    m = SZ_find(11, 0, p_)
    j = p_-SZ_off(m)
    return SZ(m, j, l) if l < sY(m) else 0
def SZv(m: Nat, j: Nat, l: Nat) -> Real: return SZ_tab(SZ_off(m)+j, l)
def GG(x: Nat, t: Nat, y: Nat, r: Nat) -> Real: return tu(x, t)*tG(am(elc(x, t)), eli(x, t), eli(y, r))*tu(y, r) if elc(x, t) == elc(y, r) else 0
@table(31, 31)
def Gram(x: Nat, y: Nat) -> Real: return sum(GG(x, t, y, r)*SZv(am(erc(x, t)), erj(x, t), erj(y, r)) if elc(x, t) == elc(y, r) and erc(x, t) == erc(y, r) else 0 for t in range(nt(x)+nt(x)) for r in range(nt(y)+nt(y)))
def KZ(c: Nat, i: Nat, b: Nat, j: Nat) -> Real: return sum(GG(x, tmm(x, c*2000+i, k), x, tmm(x, b*2000+j, l)) for x in range(31) for k in range(tcn(x, c*2000+i)) for l in range(tcn(x, b*2000+j)))
def KB(m: Nat, i: Nat, j: Nat) -> Real: return KZ(2*m, i, 2*m, j)
@table(11)
def KB_sz(g_: Nat) -> Nat:
    m = g_
    return ( sY(m))
@table(11+1)
def KB_off(g_: Nat) -> Nat: return 0 if g_ == 0 else KB_off(g_-1)+KB_sz(g_-1)
def KB_find(w_: Nat, l_: Nat, p_: Nat) -> Nat: return l_ if w_ <= 1 else KB_find((w_+1)//2, l_+w_//2 if KB_off(l_+w_//2) <= p_ else l_, p_)
@table(KB_off(11),  sY(0))
def KB_tab(p_: Nat, j: Nat) -> Real:
    m = KB_find(11, 0, p_)
    i = p_-KB_off(m)
    return KB(m, i, j) if j < sY(m) else 0
def KBv(m: Nat, i: Nat, j: Nat) -> Real: return KB_tab(KB_off(m)+i, j)
@table(11, sY(0))
def kw(m: Nat, i: Nat) -> Real: return 0.00000000001*sqrt(abs(KBv(m, i, i))) if i < sY(m) else 0
assert all(abs(KZ(c, i, b, j)-(KBv(am(c), i, j) if c == b else 0)) <= kw(am(c), i)*kw(am(b), j) for c in range(21) for i in range(sY(am(c))) for b in range(21) for j in range(sY(am(b))))
def JF(m: Nat, i: Nat, j: Nat) -> Real: return 132*(KBv(m, i, j)+ndl(i, j)*(9000*kw(m, i)**2))+(Lbv(m, i, j) if i < sL(m) and j < sL(m) else 0)
@table(11)
def JF_sz(g_: Nat) -> Nat:
    m = g_
    return ( sY(m))
@table(11+1)
def JF_off(g_: Nat) -> Nat: return 0 if g_ == 0 else JF_off(g_-1)+JF_sz(g_-1)
def JF_find(w_: Nat, l_: Nat, p_: Nat) -> Nat: return l_ if w_ <= 1 else JF_find((w_+1)//2, l_+w_//2 if JF_off(l_+w_//2) <= p_ else l_, p_)
@table(JF_off(11),  sY(0))
def JF_tab(p_: Nat, j: Nat) -> Real:
    m = JF_find(11, 0, p_)
    i = p_-JF_off(m)
    return JF(m, i, j) if j < sY(m) else 0
def CN(m: Nat, p: Nat, b: Nat) -> Real: return sum(PU(m, p, i)*NNv(m, i, b) for i in range(sB(m)))
@table(11)
def CN_sz(g_: Nat) -> Nat:
    m = g_
    return ( sP(m))
@table(11+1)
def CN_off(g_: Nat) -> Nat: return 0 if g_ == 0 else CN_off(g_-1)+CN_sz(g_-1)
def CN_find(w_: Nat, l_: Nat, p_: Nat) -> Nat: return l_ if w_ <= 1 else CN_find((w_+1)//2, l_+w_//2 if CN_off(l_+w_//2) <= p_ else l_, p_)
@table(CN_off(11),  682)
def CN_tab(p_: Nat, b: Nat) -> Real:
    m = CN_find(11, 0, p_)
    p = p_-CN_off(m)
    return CN(m, p, b) if b < sT(m) else 0
def PCN(m: Nat, a: Nat, b: Nat) -> Real: return sum(tPi(m, a, p)*CN_tab(CN_off(m)+p, b) for p in range(sP(m)))
def TE(m: Nat, b: Nat, j: Nat) -> Real: return NNv(m, j, b) if j < sT(m) else PCN(m, vi(m, j), b)
@table(11)
def TE_sz(g_: Nat) -> Nat:
    m = g_
    return ( sT(m))
@table(11+1)
def TE_off(g_: Nat) -> Nat: return 0 if g_ == 0 else TE_off(g_-1)+TE_sz(g_-1)
def TE_find(w_: Nat, l_: Nat, p_: Nat) -> Nat: return l_ if w_ <= 1 else TE_find((w_+1)//2, l_+w_//2 if TE_off(l_+w_//2) <= p_ else l_, p_)
@table(TE_off(11),  sY(0))
def TE_tab(p_: Nat, j: Nat) -> Real:
    m = TE_find(11, 0, p_)
    b = p_-TE_off(m)
    return TE(m, b, j) if j < sY(m) else 0
def JT(m: Nat, b: Nat, i: Nat) -> Real: return sum(TE_tab(TE_off(m)+b, j)*JF_tab(JF_off(m)+i, j) for j in range(sY(m)))
@table(11)
def JT_sz(g_: Nat) -> Nat:
    m = g_
    return ( sT(m))
@table(11+1)
def JT_off(g_: Nat) -> Nat: return 0 if g_ == 0 else JT_off(g_-1)+JT_sz(g_-1)
def JT_find(w_: Nat, l_: Nat, p_: Nat) -> Nat: return l_ if w_ <= 1 else JT_find((w_+1)//2, l_+w_//2 if JT_off(l_+w_//2) <= p_ else l_, p_)
@table(JT_off(11),  sY(0))
def JT_tab(p_: Nat, i: Nat) -> Real:
    m = JT_find(11, 0, p_)
    b = p_-JT_off(m)
    return JT(m, b, i) if i < sY(m) else 0
def AC(m: Nat, b: Nat, p: Nat) -> Real: return sum(CN_tab(CN_off(m)+q, b)*tAs(m, p, q) for q in range(sP(m)))
@table(11)
def AC_sz(g_: Nat) -> Nat:
    m = g_
    return ( sT(m))
@table(11+1)
def AC_off(g_: Nat) -> Nat: return 0 if g_ == 0 else AC_off(g_-1)+AC_sz(g_-1)
def AC_find(w_: Nat, l_: Nat, p_: Nat) -> Nat: return l_ if w_ <= 1 else AC_find((w_+1)//2, l_+w_//2 if AC_off(l_+w_//2) <= p_ else l_, p_)
@table(AC_off(11),  35)
def AC_tab(p_: Nat, p: Nat) -> Real:
    m = AC_find(11, 0, p_)
    b = p_-AC_off(m)
    return AC(m, b, p) if p < sP(m) else 0
def tA(m: Nat, a: Nat, b: Nat) -> Real: return NNv(m, a, b)-sum(TE_tab(TE_off(m)+a, i)*JT_tab(JT_off(m)+b, i) for i in range(sY(m)))-sum(CN_tab(CN_off(m)+p, a)*AC_tab(AC_off(m)+b, p) for p in range(sP(m)))
def tB(m: Nat, a: Nat, b: Nat) -> Real: return 2*(NNv(m, a, b)-PCN(m, a, b))
def tAt(m: Nat, a: Nat, b: Nat) -> Real: return tA(m, a, b)
@table(11)
def tAt_sz(g_: Nat) -> Nat:
    m = g_
    return ( sT(m))
@table(11+1)
def tAt_off(g_: Nat) -> Nat: return 0 if g_ == 0 else tAt_off(g_-1)+tAt_sz(g_-1)
def tAt_find(w_: Nat, l_: Nat, p_: Nat) -> Nat: return l_ if w_ <= 1 else tAt_find((w_+1)//2, l_+w_//2 if tAt_off(l_+w_//2) <= p_ else l_, p_)
@table(tAt_off(11),  682)
def tAt_tab(p_: Nat, b: Nat) -> Real:
    m = tAt_find(11, 0, p_)
    a = p_-tAt_off(m)
    return tAt(m, a, b) if b < sT(m) else 0
assert all(psd(sT(m)+sT(m), lambda i, j: (tAt_tab(tAt_off(m)+i, j) if j < sT(m) else 0) if i < sT(m) else tB(m, i-sT(m), j) if j < sT(m) else tG(m, i-sT(m), j-sT(m))) for m in range(11))
def PA(p: Nat, q: Nat) -> Real: return tAs(pm(p), qp(p), qp(q)) if qc(p) == qc(q) else 0
@table(21, 682, Pn())
def PFf(c: Nat, a: Nat, p: Nat) -> Real: return sum(tPi(am(c), a, j) if qm(c, j) == p else 0 for j in range(sP(am(c))))
@table(31, Pn(), Pn())
def PPs(x: Nat, p: Nat, q: Nat) -> Real: return sum(tu(x, t)*(PFf(elc(x, t), eli(x, t), p)*PFf(erc(x, t), erj(x, t), q)) for t in range(nt(x)))

def tne(x: Nat) -> Nat: ...
def tna(x: Nat) -> Nat: ...
def tlk(x: Nat) -> Nat: ...
def tI(x: Nat, e: Nat) -> Nat: ...
def tJ(x: Nat, e: Nat) -> Nat: ...
def tck(x: Nat, e: Nat) -> Nat: ...
def tcl(x: Nat, e: Nat) -> Nat: ...
def tx1(x: Nat, e: Nat) -> Nat: ...
def ty1(x: Nat, e: Nat) -> Nat: ...
def tx2(x: Nat, e: Nat) -> Nat: ...
def ty2(x: Nat, e: Nat) -> Nat: ...
def tbs(x: Nat, e: Nat) -> Nat: ...
def td1(x: Nat, t: Nat) -> Nat: return gd(am(elc(x, t)), eli(x, t))
def td2(x: Nat, t: Nat) -> Nat: return gd(am(erc(x, t)), erj(x, t))
def tlook(x: Nat, t: Nat, I: Nat) -> Nat: return tlk(tbs(x, t)+I)
def taa(x: Nat, t: Nat, I: Nat) -> Real: return aR(td1(x, t), elc(x, t), I//(td2(x, t)+1))*aR(td2(x, t), erc(x, t), I%(td2(x, t)+1))
assert all(taa(x, t, I) == 0 or tlook(x, t, I) < tna(x) and Ppa(tI(x, tlook(x, t, I))) == gs(am(elc(x, t)), eli(x, t)) and Ppb(tI(x, tlook(x, t, I))) == gs(am(erc(x, t)), erj(x, t)) and Pza(tI(x, tlook(x, t, I)), tck(x, tlook(x, t, I))) == gz(am(elc(x, t)), eli(x, t)) and Pzb(tI(x, tlook(x, t, I)), tck(x, tlook(x, t, I))) == gz(am(erc(x, t)), erj(x, t)) and tx1(x, tlook(x, t, I)) == td1(x, t)-I//(td2(x, t)+1) and ty1(x, tlook(x, t, I)) == I//(td2(x, t)+1) and tx2(x, tlook(x, t, I)) == td2(x, t)-I%(td2(x, t)+1) and ty2(x, tlook(x, t, I)) == I%(td2(x, t)+1) for x in range(31) for t in range(nt(x)) for I in range((td1(x, t)+1)*(td2(x, t)+1)))
def tW_raw(x: Nat, e: Nat) -> Real: return sum(tu(x, t)*sum(taa(x, t, I) if tlook(x, t, I) == e else 0 for I in range((td1(x, t)+1)*(td2(x, t)+1))) for t in range(nt(x)))
@table(31)
def tW_sz(g_: Nat) -> Nat:
    x = g_
    return ( tna(x))
@table(31+1)
def tW_off(g_: Nat) -> Nat: return 0 if g_ == 0 else tW_off(g_-1)+tW_sz(g_-1)
def tW_find(w_: Nat, l_: Nat, p_: Nat) -> Nat: return l_ if w_ <= 1 else tW_find((w_+1)//2, l_+w_//2 if tW_off(l_+w_//2) <= p_ else l_, p_)
@table(tW_off(31))
def tW_tab(p_: Nat) -> Real:
    g_ = tW_find(31, 0, p_)
    x = g_
    e = (p_-tW_off(g_))
    return tW_raw(x, e)
def tW(x: Nat, e: Nat) -> Real:
    g_ = x
    r_ = e
    return tW_tab(tW_off(g_)+r_) if g_ < 31 and r_ < tW_sz(g_) else tW_raw(x, e)
assert all(tne(x) <= tna(x) and (teps(x) == 1 or teps(x) == -1) and all(e < tne(x) or tW(x, e) == 0 for e in range(tna(x))) for x in range(31))
assert all(Ppa(tJ(x, e)) == Ppb(tI(x, e)) and Ppb(tJ(x, e)) == Ppa(tI(x, e)) and Pza(tJ(x, e), tcl(x, e)) == Pzb(tI(x, e), tck(x, e)) and Pzb(tJ(x, e), tcl(x, e)) == Pza(tI(x, e), tck(x, e)) for x in range(31) for e in range(tne(x)))
def tin(x: Nat, J: Nat, l: Nat, a: Nat, b: Nat, c: Nat, d: Nat) -> Real: return sum(0 if (tx1(x, e)+a+(tx2(x, e)+c))%2 == 1 or (ty1(x, e)+b+(ty2(x, e)+d))%2 == 1 else tW(x, e)*Peri(tI(x, e), J, tck(x, e), l, tx1(x, e)+a, tx2(x, e)+c, ty1(x, e)+b, ty2(x, e)+d) for e in range(tne(x)))
@table(Pnp(), Pnp(), 31)
def MP0(a: Nat, c: Nat, x: Nat) -> Real: return tin(x, Ppi(a, c), Ppk(a, c), Ppx(a), Ppy(a), Ppx(c), Ppy(c))
@table(31, Pnp(), Pn())
def MP1(x: Nat, a: Nat, q: Nat) -> Real: return sum(PC(q, k)*MP0(a, Pcl(q)+k, x) for k in range(Pcn(q)))
@table(31, Pn(), Pn())
def MP2(x: Nat, p: Nat, q: Nat) -> Real: return sum(PC(p, k)*MP1(x, Pcl(p)+k, q) for k in range(Pcn(p)))
def Wss(x: Nat, y: Nat) -> Real: return sum(tW(y, e)*tin(x, tI(y, e), tck(y, e), tx1(y, e), ty1(y, e), tx2(y, e), ty2(y, e)) for e in range(tne(y)))
def Wsw(x: Nat, y: Nat) -> Real: return sum(tW(y, e)*tin(x, tJ(y, e), tcl(y, e), tx2(y, e), ty2(y, e), tx1(y, e), ty1(y, e)) for e in range(tne(y)))
@table(31, 31)
def Mtl(x: Nat, y: Nat) -> Real: return 2*(Wss(x, y)+teps(x)*Wsw(x, y)) if y <= x and teps(x) == teps(y) else 0
def Mtt(x: Nat, y: Nat) -> Real: return Mtl(x, y) if y <= x else Mtl(y, x)
def MPf(x: Nat, p: Nat, q: Nat) -> Real: return MP2(x, p, q)+teps(x)*MP2(x, q, p)

def sNr() -> Nat: ...
def sRx() -> Nat: ...
def sRo(a: Nat) -> Nat: ...
def sRd(a: Nat) -> Nat: ...
def sRr(a: Nat) -> Nat: ...
def sRc(a: Nat) -> Nat: ...
def sRl(a: Nat) -> Nat: ...
def sMu(a: Nat) -> Nat: ...
def sLb(t: Nat, k: Nat) -> Nat: ...
def sW(k: Nat, p: Nat, q: Nat, i: Nat) -> Nat: ...
def sMl(k: Nat, p: Nat, q: Nat, i: Nat) -> Real: ...
def sz3() -> Real: ...
@table(sNr(), sRx())
def sLN(a: Nat, k: Nat) -> Nat:
    o = sRo(a)+k*sRd(a) if k < sRr(a) else 0
    z = sLb(0, o)+256*sLb(1, o)+65536*sLb(2, o)+16777216*sLb(3, o)
    m = sMu(sRc(a)+k) if k < sRr(a) else 0
    return 33554432+m*(z//2) if z%2 == 0 else 33554432-m*(z//2+1)
@table(sNr())
def sLS(a: Nat) -> Real: return real(sum(sLN(a, k) for k in range(sRx())))
def sZB_raw(a: Nat, b: Nat) -> Real: return real(sum(sLN(a, k)*sLN(b, k) for k in range(sRx())))-33554432*(sLS(a)+sLS(b))+real(sRx())*1125899906842624
@table(sNr())
def sZB_sz(g_: Nat) -> Nat:
    a = g_
    return ( a+1-sRl(a))
@table(sNr()+1)
def sZB_off(g_: Nat) -> Nat: return 0 if g_ == 0 else sZB_off(g_-1)+sZB_sz(g_-1)
def sZB_find(w_: Nat, l_: Nat, p_: Nat) -> Nat: return l_ if w_ <= 1 else sZB_find((w_+1)//2, l_+w_//2 if sZB_off(l_+w_//2) <= p_ else l_, p_)
@table(sNr())
def sZB_lo(g_: Nat) -> Nat:
    a = g_
    return  sRl(a)
@table(sZB_off(sNr()))
def sZB_tab(p_: Nat) -> Real:
    g_ = sZB_find(sNr(), 0, p_)
    a = g_
    b = sZB_lo(g_)+(p_-sZB_off(g_))
    return sZB_raw(a, b)
def sZB(a: Nat, b: Nat) -> Real:
    g_ = a
    r_ = b-sZB_lo(g_)
    return sZB_tab(sZB_off(g_)+r_) if g_ < sNr() and r_ < sZB_sz(g_) and sZB_lo(g_) <= b else sZB_raw(a, b)
def sxr(p: Nat, q: Nat) -> Nat: return x3(Poc(p), Poc(q), 0)
def sZK(a: Nat, b: Nat) -> Real: return sZB(a, b) if b <= a else sZB(b, a)
@table(6, Pn()+1, Pn(), 4)
def scp(k: Nat, p: Nat, q: Nat, i: Nat) -> Nat: return sW(k, p, q, i)%128*4+sxr(p, q)
def sns(k: Nat) -> Nat: return 4 if k == 0 else 2
def sZ(k: Nat, p: Nat, q: Nat, r: Nat, s: Nat) -> Real: return sum(sMl(k, p, q, i)*sMl(k, r, s, j)*sZK(sW(k, p, q, i)//128, sW(k, r, s, j)//128) if scp(k, p, q, i) == scp(k, r, s, j) else 0 for i in range(sns(k)) for j in range(sns(k)))
@table(Pn(), Pn())
def sZC(p: Nat, r: Nat) -> Real: return sZ(4, p, 0, r, 0)-sZ(3, p, 0, r, 0)+abs(sz3())*ndl(p, r)
def sWz(p: Nat, q: Nat, r: Nat, s: Nat) -> Real: return sZ(0, p, q, r, s)+sZ(1, r, p, q, s)-sZ(2, r, p, q, s)-2*sZ(2, s, p, q, r)+(sZC(p, r) if q == s else 0)
def s13(k: Nat, a: Nat, b: Nat) -> Real: return sum(sZ(k, t, a, t, b) for t in range(Pn()))
def s24(k: Nat, a: Nat, b: Nat) -> Real: return sum(sZ(k, a, t, b, t) for t in range(Pn()))
def s14(k: Nat, a: Nat, b: Nat) -> Real: return sum(sZ(k, t, a, b, t) for t in range(Pn()))
def s23(k: Nat, a: Nat, b: Nat) -> Real: return sum(sZ(k, a, t, t, b) for t in range(Pn()))
@table(6)
def sTr(k: Nat) -> Real: return sum(sZ(k, a, 0, a, 0) for a in range(Pn()))
@table(Pn(), Pn())
def sAz(a: Nat, b: Nat) -> Real: return s14(0, a, b)+s23(0, a, b)-2*s13(0, a, b)-2*s24(0, a, b)+s13(1, a, b)+3*s13(2, a, b)+sZ(1, a, b, Pn(), 0)+sZ(1, Pn(), 0, a, b)+12*sZ(3, a, 0, b, 0)-12*sZ(4, a, 0, b, 0)-sZ(5, a, 0, b, 0)-(2*sTr(4)+24*abs(sz3()))*ndl(a, b)
def sc0() -> Real: return 4*sum(s13(0, a, a) for a in range(Pn()))-2*sum(s14(0, a, a) for a in range(Pn()))+sZ(1, Pn(), 0, Pn(), 0)+26*sTr(4)+2*sTr(5)+156*abs(sz3())

def bsz(c: Nat) -> Nat: ...
def bps(c: Nat) -> Nat: ...
def btk(c: Nat) -> Nat: ...
def bEu(c: Nat) -> Nat: ...
def bme(c: Nat, i: Nat) -> Nat: ...
def bsc(p: Nat, q: Nat) -> Real: ...
def bY(x: Nat, i: Nat) -> Real: ...
def bun() -> Real: ...
def brn(w: Nat, l: Nat, x: Real) -> Nat: return l if w <= 1 else brn((w+1)//2, l+w//2 if real(l+w//2) <= x else l, x)
def bky(p: Nat, q: Nat) -> Nat: return sxr(p, q)+(0 if q <= p else 4)
def bcl(I: Nat) -> Nat: return bky(I//Pn(), I%Pn())
assert all(bcl(I) < 8 and bps(I) < bsz(bcl(I)) and bme(bcl(I), bps(I)) == I for I in range(Pn()*Pn()))
assert all(bme(c, k) < Pn()*Pn() and bcl(bme(c, k)) == c and bps(bme(c, k)) == k for c in range(8) for k in range(bsz(c)))
assert all(0 < bsc(p, q) for p in range(Pn()) for q in range(Pn()))
def bsg(p: Nat, q: Nat) -> Real: return 1 if q <= p else -1
def bsn(p: Nat, q: Nat) -> Real: return 1 if q < p else -1 if p < q else 0
@table(8, bsz(0))
def bp(c: Nat, i: Nat) -> Nat: return bme(c, i)//Pn()
@table(8, bsz(0))
def bq(c: Nat, i: Nat) -> Nat: return bme(c, i)%Pn()
@table(Pn(), Pn())
def bsi(p: Nat, q: Nat) -> Real: return 1/(2*bsc(p, q))
def bM4(p: Nat, q: Nat, r: Nat, s: Nat) -> Real: return 2*bsc(p, q)*bsc(r, s)*(Pg(p, r, q, s)+bsg(r, s)*Pg(p, s, q, r))
def bM(c: Nat, i: Nat, j: Nat) -> Real: return bM4(bp(c, i), bq(c, i), bp(c, j), bq(c, j))
@table(8, bsz(0), bsz(0))
def bM0(c: Nat, i: Nat, j: Nat) -> Nat: return brn(536870912, 0, bM(c, i, j)+268435456.4999)+(24 if i == j else 0) if j <= i and i < bsz(c) else 0
@table(8, bsz(0), bsz(0))
def bMn(c: Nat, i: Nat, j: Nat) -> Nat: return bM0(c, max(i, j), min(i, j))
def bMh(c: Nat, i: Nat, j: Nat) -> Real: return real(bMn(c, i, j))-268435456
assert all(psd(bsz(c), lambda i, j: bMh(c, i, j)-ndl(i, j)) for c in range(8))
assert all(psd(bsz(c), lambda i, j: bMh(c, i, j)-bM(c, i, j)) for c in range(8))
@table(31, Pn(), Pn())
def bMP(x: Nat, p: Nat, q: Nat) -> Real: return bsc(p, q)*(1+bsg(p, q)*teps(x))*MPf(x, p, q)
@table(31, Pn(), Pn())
def bE(x: Nat, p: Nat, q: Nat) -> Real: return bsi(p, q)*(tE(x, p, q)+bsn(p, q)*tE(x, q, p))
assert all(btk(x) == bky(p, q) or bMP(x, p, q) == 0 and bE(x, p, q) == 0 for x in range(31) for p in range(Pn()) for q in range(Pn()))
def bK(c: Nat, i: Nat, x: Nat) -> Real: return bMP(x, bp(c, i), bq(c, i))
def bD(c: Nat, i: Nat, x: Nat) -> Real: return bY(x, i) if btk(x) == c else 0
@table(8, bsz(0), 31)
def bMD(c: Nat, i: Nat, x: Nat) -> Real: return sum(bD(c, j, x)*bMh(c, i, j) for j in range(bsz(c))) if btk(x) == c else 0
@table(8, bsz(0), 31)
def bEM(c: Nat, j: Nat, x: Nat) -> Real: return sum(bE(x, bp(c, i), bq(c, i))*bMh(c, i, j) for i in range(bsz(c))) if btk(x) == c else 0
def bC(c: Nat, x: Nat, y: Nat) -> Real: return 2*sum(bD(c, i, x)*bK(c, i, y) for i in range(bsz(c)))-sum(bD(c, i, x)*bMD(c, i, y) for i in range(bsz(c)))
@table(31, 31)
def bG(x: Nat, y: Nat) -> Real: return 2*Gram(x, y)+Mtt(x, y)-sum(bC(c, x, y) for c in range(8))
@table(31, Pn(), Pn())
def bX(x: Nat, p: Nat, q: Nat) -> Real: return sum(bG(y, x)*tE(y, p, q) for y in range(31))-4*PPs(x, p, q)
assert all((btk(x)%4 == sxr(p, q) or bX(x, p, q) == 0 and tE(x, p, q) == 0) and (bEu(p)*bEu(q) == 1 or tE(x, p, q) == 0) for x in range(31) for p in range(Pn()) for q in range(Pn()))
def bR4(p: Nat, q: Nat, r: Nat, s: Nat) -> Real: return 2*sWz(p, q, r, s)+(sum(bX(x, p, q)*tE(x, r, s) for x in range(31)) if bEu(r)*bEu(s) == 1 else 0)
def bR3(p: Nat, q: Nat, r: Nat, s: Nat) -> Real: return bsi(r, s)*(bR4(p, q, r, s)+bsn(r, s)*bR4(p, q, s, r))
def bR2(p: Nat, q: Nat, r: Nat, s: Nat) -> Real: return bsi(p, q)*(bR3(p, q, r, s)+bsn(p, q)*bR3(q, p, r, s))
def bR(m: Nat, i: Nat, j: Nat) -> Real: return bR2(bp(m, i), bq(m, i), bp(m, j), bq(m, j))
@table(8)
def bR_sz(g_: Nat) -> Nat:
    m = g_
    return ( bsz(m))
@table(8+1)
def bR_off(g_: Nat) -> Nat: return 0 if g_ == 0 else bR_off(g_-1)+bR_sz(g_-1)
def bR_find(w_: Nat, l_: Nat, p_: Nat) -> Nat: return l_ if w_ <= 1 else bR_find((w_+1)//2, l_+w_//2 if bR_off(l_+w_//2) <= p_ else l_, p_)
@table(bR_off(8),  bsz(0))
def bR_tab(p_: Nat, j: Nat) -> Real:
    m = bR_find(8, 0, p_)
    i = p_-bR_off(m)
    return bR(m, i, j) if j < bsz(m) else 0
@table(8, bsz(0), bsz(0))
def bRn(c: Nat, i: Nat, j: Nat) -> Nat: return brn(281474976710656, 0, bR_tab(bR_off(c)+i, j)/bun()+140737488355328.4999)+(24 if i == j else 0) if i < bsz(c) and j < bsz(c) else 0
def bRh(c: Nat, i: Nat, j: Nat) -> Real: return bun()*(real(bRn(c, i, j))-140737488355328)
assert all(psd(bsz(c), lambda i, j: bRh(c, i, j)-bR_tab(bR_off(c)+i, j)) for c in range(8))
@table(8, bsz(0), bsz(0))
def bPb(c: Nat, b: Nat, k: Nat) -> Nat: return sum(bMn(c, b, l)*(bRn(c, k, l)%16777216) for l in range(bsz(c))) if b < bsz(c) and k < bsz(c) else 0
@table(8, bsz(0), bsz(0))
def bPa(c: Nat, b: Nat, k: Nat) -> Nat: return sum(bMn(c, b, l)*(bRn(c, k, l)//16777216) for l in range(bsz(c)))+bPb(c, b, k)//16777216 if b < bsz(c) and k < bsz(c) else 0
def bP(c: Nat, b: Nat, k: Nat) -> Real: return real(bPb(c, b, k)%16777216)+16777216*real(bPa(c, b, k))
@table(8, bsz(0))
def bPs(c: Nat, b: Nat) -> Real: return sum(bP(c, b, k) for k in range(bsz(c)))
@table(8, bsz(0))
def bRs(c: Nat, k: Nat) -> Real: return real(sum(bRn(c, k, l) for l in range(bsz(c))))
@table(8, bsz(0))
def bMs(c: Nat, b: Nat) -> Real: return sum(bMh(c, b, l) for l in range(bsz(c)))
@table(8, bsz(0))
def bMR(c: Nat, a: Nat) -> Real: return sum(bMh(c, a, k)*bRs(c, k) for k in range(bsz(c)))
def bQ(c: Nat, a: Nat, b: Nat) -> Real: return real(sum(bMn(c, a, k)*(bPb(c, b, k)%16777216) for k in range(bsz(c))))+16777216*(real(sum(bMn(c, a, k)*(bPa(c, b, k)%16777216) for k in range(bsz(c))))+16777216*(real(sum(bMn(c, a, k)*(bPa(c, b, k)//16777216%16777216) for k in range(bsz(c))))+16777216*real(sum(bMn(c, a, k)*(bPa(c, b, k)//16777216//16777216) for k in range(bsz(c))))))
def bT(c: Nat, a: Nat, b: Nat) -> Real: return bun()*(bQ(c, a, b)-268435456*(bPs(c, b)+bMR(c, a))-140737488355328*(bMs(c, a)*bMs(c, b)))
def bV(c: Nat, a: Nat, b: Nat) -> Real: return sum(bK(c, a, x)*bEM(c, b, x) if btk(x) == c else 0 for x in range(31))
def bF(m: Nat, a: Nat, b: Nat) -> Real: return bMh(m, a, b)-2*bV(m, a, b)-bT(m, a, b)
@table(8)
def bF_sz(g_: Nat) -> Nat:
    m = g_
    return ( bsz(m))
@table(8+1)
def bF_off(g_: Nat) -> Nat: return 0 if g_ == 0 else bF_off(g_-1)+bF_sz(g_-1)
def bF_find(w_: Nat, l_: Nat, p_: Nat) -> Nat: return l_ if w_ <= 1 else bF_find((w_+1)//2, l_+w_//2 if bF_off(l_+w_//2) <= p_ else l_, p_)
@table(bF_off(8),  bsz(0))
def bF_tab(p_: Nat, b: Nat) -> Real:
    m = bF_find(8, 0, p_)
    a = p_-bF_off(m)
    return bF(m, a, b) if b < bsz(m) else 0
assert all(psd(bsz(c), lambda i, j: bF_tab(bF_off(c)+i, j)) for c in range(8))
assert psd(Pn(), lambda p, q: PA(p, q)-sAz(p, q))

assert -83.39777 < show(enuc()+e01()-sc0())
```

The certificate's arrays, by value or by size: ckc: 39; ckg: 39; kam = [2225.4252709192288, 81.85668578397993, 16.657010816749857, 4.329371797218652]; kwd = [514.1732117556103, 62.643087218461496, 27.259574681814676, 18.761496586328185]; clq = [6.833693950605209, 3.1869557703789875, 2.9761606669467477]; clw = [1.057309977281362, 1.52261425517643, 0.9476469501282604]; vshift = [0.10422293100197141, 0.07066622355359956, 0.08511807909714095]; wkc: 25; wkh: 25; odel = 0.19695805302026312; lpe: 3 × 50; lpn: 3 × 50; Pn = 95; lpk: 3 × 50; lpc: 3 × 50; lnum: 240; sU = [857, 579, 433, 308, 225, 155, 104, 61, 33, 13, 6]; sT = [682, 513, 380, 275, 198, 138, 93, 56, 31, 13, 6]; sL = [394, 288, 216, 157, 118, 82, 59, 36, 23, 10, 5]; oUo = [0, 584474, 881501, 1046041, 1130741, 1175291, 1196681, 1206353, 1209769, 1210792, 1210961]; gs: 11 × 857; gd: 11 × 857; gz: 11 × 857; oUb: 4 × 1210997; osa: 11 × 682; osb: 11 × 857; aR: 13 × 21 × 13; aT: 11 × 11 × 21; look: 11 × 240 × 11 × 11; qc: 95; qp: 95; qm: 21 × 35; sB = [78, 38, 15, 4, 0, 0, 0, 0, 0, 0, 0]; sP = [35, 19, 8, 3, 0, 0, 0, 0, 0, 0, 0]; sBx = 78; Praw: 4 × 35 × 78; plook: 7 × 78 × 4; nt: 31; tof: 42001 × 31; elc: 31 × 1856; eli: 31 × 1856; erc: 31 × 1856; erj: 31 × 1856; tml: 31 × 1856; tps: 31 × 1856; tco: 31 × 1856; twy: 31 × 1856; sY = [1100, 814, 586, 414, 289, 198, 129, 76, 39, 16, 7]; tGo = [0, 87571, 133022, 154343, 164073, 168259, 170089, 170755, 170965, 171001, 171007]; tGi: 11 × 682; vi: 11 × 1100; tGd: 171008; tGs: 11 × 682; tE: 31 × 95 × 95; teps: 31; tPi: 4 × 682 × 35; tAs: 4 × 35 × 35; Unp = 174; Ups: 174; Upx: 174; Upy: 174; Upz: 174; Upc: 174; Upi: 174 × 174; Upk: 174 × 174; Ulo = [0, 94, 128, 162, 174]; Uol = [0, 48, 73, 98, 106]; Uoc: 107; Ucl: 106; Ucn: 106; Uni = 2916; Upa: 2916; Upb: 2916; Upl: 2916; Unk: 2916; Uza: 2916 × 16; Uzb: 2916 × 16; Uneed: 2916 × 2916; Un = 106; Unv = 199; ….

The calls to `show` printed:

```text
[-83.07226612007562627436250 +/- 3.51e-24]
[-83.39618314745871446627020 +/- 3.90e-24]
```

## Proof

Comments that start with `-->` or `/->` are Lean's own output: what is new in the first goal and its hypotheses before the next tactic, apart from very long entries. In them, … is a subterm that hasn't changed since that goal or hypothesis was last shown.

```lean
-- Left out here: 1205 repetitive declarations (Config, unit, unitOf, …, gaussian_poincare).
section
noncomputable section
namespace Be
open QM Finset MeasureTheory
open Numerics (psd)
section
variable {E : Type} [NormedAddCommGroup E] [NormedSpace ℝ E]
variable (E) in
def TS : Submodule ℝ (E → ℝ) where
  carrier := {f | Trial f}
  zero_mem' := by show Trial fun _ => 0; /-> ⊢ Trial fun x => 0 -/ fun_prop
  add_mem' {f g} (hf : Trial f) (hg : Trial g) := by show Trial fun x => f x + g x; fun_prop
  smul_mem' c f (hf : Trial f) := by show Trial fun x => c * f x; fun_prop
variable (E) in
def TV : Type := TS E
instance : AddCommGroup (TV E) := (TS E).addCommGroup
instance : Module ℝ (TV E) := (TS E).module
def TV.f (u : TV E) : E → ℝ := u.1
def TV.mk (f : E → ℝ) (h : Trial f) : TV E := ⟨f, h⟩
@[fun_prop] theorem TV.trial (u : TV E) : Trial fun x => u.f x := u.2
@[ext] theorem TV.ext {u v : TV E} (h : ∀ x, u.f x = v.f x) : u = v := Subtype.ext (funext h)
@[simp] theorem mk_f (f : E → ℝ) (h) : (TV.mk f h).f = f := rfl
@[simp] theorem add_f (u v : TV E) (x) : (u + v).f x = u.f x + v.f x := rfl
@[simp] theorem sub_f (u v : TV E) (x) : (u - v).f x = u.f x - v.f x := rfl
@[simp] theorem zero_f (x) : (0 : TV E).f x = 0 := rfl
@[simp] theorem smul_f (c : ℝ) (u : TV E) (x) : (c • u).f x = c * u.f x := rfl
@[simp] theorem sum_f {ι : Type} (s : Finset ι) (u : ι → TV E) (x) : (∑ i ∈ s, u i).f x = ∑ i ∈ s, (u i).f x := by
  induction s using Finset.cons_induction <;> simp_all
variable [MeasureSpace E] [BorelSpace E] [FiniteDimensional ℝ E] [(volume : Measure E).IsAddHaarMeasure]
theorem TV.rapid (u : TV E) : Rapid u.f := u.trial.rapid
theorem wint {w : E → ℝ} (hw : Weight w) (u v : TV E) : Integrable fun x => w x * (u.f x * v.f x) := by
  have h {f g : E → ℝ} (hf : Trial f) (hg : Trial g) : Integrable fun x => w x * (f x * g x) := by fun_prop
  exact h u.trial v.trial
def wf (w : E → ℝ) (hw : Weight w) : TV E →ₗ[ℝ] TV E →ₗ[ℝ] ℝ :=
  LinearMap.mk₂ ℝ (fun u v => ∫ x, w x * (u.f x * v.f x))
    (fun a b c => by rw [← integral_add (wint hw _ _) (wint hw _ _)]; congr 1; ext; simp only [add_f]; /-> x✝ : E  ⊢ w x✝ * ((a.f x✝ + b.f x✝) * c.f x✝) = w x✝ * (a.f x✝ * c.f x✝) + w x✝ * (b.f x✝ * c.f x✝) -/ ring)
    (fun a b c => by rw [smul_eq_mul, ← integral_const_mul]; congr 1; ext; simp only [smul_f]; /-> x✝ : E  ⊢ w x✝ * (a * b.f x✝ * c.f x✝) = a * (w x✝ * (b.f x✝ * c.f x✝)) -/ ring)
    (fun a b c => by rw [← integral_add (wint hw _ _) (wint hw _ _)]; congr 1; ext; simp only [add_f]; /-> x✝ : E  ⊢ w x✝ * (a.f x✝ * (b.f x✝ + c.f x✝)) = w x✝ * (a.f x✝ * b.f x✝) + w x✝ * (a.f x✝ * c.f x✝) -/ ring)
    (fun a b c => by rw [smul_eq_mul, ← integral_const_mul]; congr 1; ext; simp only [smul_f]; /-> x✝ : E  ⊢ w x✝ * (b.f x✝ * (a * c.f x✝)) = a * (w x✝ * (b.f x✝ * c.f x✝)) -/ ring)
theorem wf_apply (w : E → ℝ) (hw) (u v : TV E) : wf w hw u v = ∫ x, w x * (u.f x * v.f x) := rfl
theorem wf_comm (w : E → ℝ) (hw) (u v : TV E) : wf w hw u v = wf w hw v u := by simp only [wf_apply, mul_comm (u.f _)]
theorem wf_nonneg {w : E → ℝ} (hw) (h : ∀ᵐ x, 0 ≤ w x) (u : TV E) : 0 ≤ wf w hw u u :=
  integral_nonneg_of_ae (h.mono fun _ h => mul_nonneg h (mul_self_nonneg _))
def ip : TV E →ₗ[ℝ] TV E →ₗ[ℝ] ℝ := wf (fun _ => 1) (by fun_prop)
theorem ip_apply (u v : TV E) : ip u v = ∫ x, u.f x * v.f x := by simp [ip, wf_apply]
theorem ip_comm (u v : TV E) : ip u v = ip v u := wf_comm ..
theorem ip_nonneg (u : TV E) : 0 ≤ ip u u := wf_nonneg _ (by simp) u
end
abbrev V := TV Space
abbrev V2 := TensorProduct ℝ V V

def tp (f g : V) : TV (Config 2) := .mk (fun y => f.f (y 0) * g.f (y 1)) (by
  --> ⊢ Trial fun y => TV.f f (y 0) * TV.f g (y 1)
  simpa using Trial.prod (u := ![f.f, g.f]) (Fin.forall_fin_two.2 ⟨f.trial, g.trial⟩))
def ev : V2 →ₗ[ℝ] TV (Config 2) := TensorProduct.lift <| LinearMap.mk₂ ℝ tp
  (fun a b c => by ext; simp [tp, add_mul]) (fun a b c => by ext; /-> x✝ : Config 2  ⊢ (tp (a • b) c).f x✝ = (a • tp b c).f x✝ -/ simp [tp, mul_assoc])
  (fun a b c => by ext; simp [tp, mul_add]) (fun a b c => by ext; /-> x✝ : Config 2  ⊢ (tp b (a • c)).f x✝ = (a • tp b c).f x✝ -/ simp [tp, mul_left_comm])
theorem ev_tmul (f g : V) : (ev (f ⊗ₜ g)).f = fun y => f.f (y 0) * g.f (y 1) := rfl
def sw : V2 →ₗ[ℝ] V2 := (TensorProduct.comm ℝ V V).toLinearMap
@[simp] theorem sw_tmul (f g : V) : sw (f ⊗ₜ g) = g ⊗ₜ f := rfl
@[simp] theorem sw_sw (t : V2) : sw (sw t) = t := by induction t using TensorProduct.induction_on <;> simp_all

def dl (i j : ℕ) : ℝ := if i = j then 1 else 0
theorem dl_comm (i j) : dl i j = dl j i := by simp [dl, eq_comm]
section
variable {M : Type*} [AddCommGroup M] [Module ℝ M] {ι κ : Type*} {n m : ℕ}
theorem sc {β : Type*} [AddCommMonoid β] {f g : ℕ → β} (h : ∀ i < n, f i = g i) : ∑ i ∈ range n, f i = ∑ i ∈ range n, g i :=
  sum_congr rfl fun i hi => h i (mem_range.1 hi)
theorem sz {β : Type*} [AddCommMonoid β] {f : ℕ → β} (h : ∀ i < n, f i = 0) : ∑ i ∈ range n, f i = 0 :=
  sum_eq_zero fun i hi => h i (mem_range.1 hi)
theorem sum_dl {i} (h : i < n) (f : ℕ → ℝ) : ∑ j ∈ range n, dl i j * f j = f i := by simp [dl, h]
theorem sum_flat {β : Type*} [AddCommMonoid β] (n m) (F : ℕ → β) :
    ∑ I ∈ range (n * m), F I = ∑ p ∈ range n, ∑ q ∈ range m, F (p * m + q) := by
  induction n with
  | zero => simp
  | succ n ih => rw [Nat.succ_mul, sum_range_add, ih, sum_range_succ]
theorem fdiv (p : ℕ) {q} (h : q < n) : (p * n + q) / n = p := by
  rw [mul_comm, Nat.mul_add_div (by omega), Nat.div_eq_of_lt h]; rfl
theorem fmod (p : ℕ) {q} (h : q < n) : (p * n + q) % n = q := Nat.mul_add_mod_of_lt h
theorem sum_unflat {β : Type*} [AddCommMonoid β] (n m) (F : ℕ → ℕ → β) :
    ∑ I ∈ range (n * m), F (I / m) (I % m) = ∑ p ∈ range n, ∑ q ∈ range m, F p q := by
  rw [sum_flat]; exact sc fun p _ => sc fun q h => by rw [fdiv p h, fmod p h]
theorem sum_tri (n) (F : ℕ → ℕ → ℝ) :
    ∑ i ∈ range n, ∑ j ∈ range n, F i j = ∑ i ∈ range n, (F i i + ∑ j ∈ range i, (F i j + F j i)) := by
  induction n with
  | zero => simp
  | succ n ih => simp only [sum_range_succ, sum_add_distrib] at *; linarith
/-- A linear combination. -/
def lc (n : ℕ) (c : ℕ → ℝ) (u : ℕ → M) : M := ∑ i ∈ range n, c i • u i
theorem lc_map {M' : Type*} [AddCommGroup M'] [Module ℝ M'] (L : M →ₗ[ℝ] M') (n c u) :
    L (lc n c u) = lc n c fun i => L (u i) := by simp [lc]
theorem lc_lc (n m) (c : ℕ → ℝ) (T : ℕ → ℕ → ℝ) (u : ℕ → M) :
    lc n c (fun i => lc m (T i) u) = lc m (fun j => ∑ i ∈ range n, c i * T i j) u := by
  simp only [lc, smul_sum, sum_smul, mul_smul]; exact sum_comm
theorem lc_congr {c d : ℕ → ℝ} {u : ℕ → M} (h : ∀ i < n, c i = d i) : lc n c u = lc n d u := sc fun i hi => by rw [h i hi]
theorem lc_congr' {c : ℕ → ℝ} {u v : ℕ → M} (h : ∀ i < n, u i = v i) : lc n c u = lc n c v := sc fun i hi => by rw [h i hi]
variable (B : M →ₗ[ℝ] M →ₗ[ℝ] ℝ)
theorem lc_left (n c u v) : B (lc n c u) v = ∑ i ∈ range n, c i * B (u i) v := by simp [lc]
theorem lc_right (n c u v) : B v (lc n c u) = ∑ i ∈ range n, c i * B v (u i) := by simp [lc]
def qf (n m : ℕ) (A : ℕ → ℕ → ℝ) (x y : ℕ → ℝ) : ℝ := ∑ i ∈ range n, ∑ j ∈ range m, x i * A i j * y j
theorem qf_congr {A A' : ℕ → ℕ → ℝ} (h : ∀ i < n, ∀ j < m, A i j = A' i j) (x y) : qf n m A x y = qf n m A' x y :=
  sc fun i hi => sc fun j hj => by rw [h i hi j hj]
theorem qf_eq (n m A x y) : qf n m A x y = ∑ i ∈ range n, x i * ∑ j ∈ range m, y j * A i j := by
  simp only [qf, mul_sum]; exact sc fun _ _ => sc fun _ _ => by ring
theorem qf_tr (n m A x y) : qf n m A x y = qf m n (fun i j => A j i) y x := by
  rw [qf, sum_comm]; exact sc fun _ _ => sc fun _ _ => by ring
theorem lc_bil (n m c d u v) : B (lc n c u) (lc m d v) = qf n m (fun i j => B (u i) (v j)) c d := by
  rw [lc_left]; /-> ⊢ ∑ i ∈ range n, c i * (B (u i)) (lc m d v) = qf n m (fun i j => (B (u i)) (v j)) c d -/ simp only [lc_right, qf_eq]
/-- The pairing of a matrix with a bilinear form on a family. -/
def pg (n : ℕ) (A : ℕ → ℕ → ℝ) (u : ℕ → M) : ℝ := ∑ i ∈ range n, ∑ j ∈ range n, A i j * B (u i) (u j)
theorem pg_congr {A A' : ℕ → ℕ → ℝ} (h : ∀ i < n, ∀ j < n, A i j = A' i j) (u) : pg B n A u = pg B n A' u :=
  sc fun i hi => sc fun j hj => by rw [h i hi j hj]
theorem pg_congr' {u v : ℕ → M} (h : ∀ i < n, u i = v i) (A) : pg B n A u = pg B n A v :=
  sc fun i hi => sc fun j hj => by rw [h i hi, h j hj]
theorem pg_add (n) (A A' : ℕ → ℕ → ℝ) (u) : pg B n (fun i j => A i j + A' i j) u = pg B n A u + pg B n A' u := by
  simp only [pg, add_mul, sum_add_distrib]
theorem pg_sub (n) (A A' : ℕ → ℕ → ℝ) (u) : pg B n (fun i j => A i j - A' i j) u = pg B n A u - pg B n A' u := by
  simp only [pg, sub_mul, sum_sub_distrib]
theorem pg_mul (n) (c : ℝ) (A : ℕ → ℕ → ℝ) (u) : pg B n (fun i j => c * A i j) u = c * pg B n A u := by
  simp only [pg, mul_assoc, mul_sum]
theorem pg_sum (n) (s : Finset ι) (A : ι → ℕ → ℕ → ℝ) (u) : pg B n (fun i j => ∑ k ∈ s, A k i j) u = ∑ k ∈ s, pg B n (A k) u := by
  simp only [pg, sum_mul]; /-> ⊢ ∑ x ∈ range n, ∑ x_1 ∈ range n, ∑ i ∈ s, A i x x_1 * (B (u x)) (u x_1) = ∑ k ∈ s, ∑ i ∈ range n, ∑ j ∈ range n, A k i j * (B (u i)) (u j) -/ exact sum_comm_cycle
theorem pg_outer (n) (c d : ℕ → ℝ) (u) : pg B n (fun i j => c i * d j) u = B (lc n c u) (lc n d u) := by
  rw [lc_bil]; /-> ⊢ pg B n (fun i j => c i * d j) u = qf n n (fun i j => (B (u i)) (u j)) c d -/ exact sc fun _ _ => sc fun _ _ => by ring
theorem pg_lc (n m) (A T : ℕ → ℕ → ℝ) (u : ℕ → M) :
    pg B n A (fun i => lc m (T i) u) = pg B m (fun a b => qf n n A (T · a) (T · b)) u := by
  simp only [qf, pg_sum]
  --> ⊢ (pg B n A fun i => lc m (T i) u) = ∑ x ∈ range n, ∑ k ∈ range n, pg B m (fun i j => T x i * A x k * T k j) u
  refine sc fun i _ => sc fun j _ => ?_
  --> i : ℕ;  x✝¹ : i < n;  j : ℕ;  x✝ : j < n
  --> ⊢ A i j * (B ((fun i => lc m (T i) u) i)) ((fun i => lc m (T i) u) j) = pg B m (fun i_1 j_1 => T i i_1 * A i j * T j j_1) u
  rw [← pg_outer, ← pg_mul]; /-> ⊢ pg B m (fun i_1 j_1 => A i j * (T i i_1 * T j j_1)) u = pg B m (fun i_1 j_1 => T i i_1 * A i j * T j j_1) u -/ exact pg_congr B (fun _ _ _ _ => by ring) u
theorem pg_nonneg {A} (hA : psd n A) (hs : ∀ u v, B u v = B v u) (u : ℕ → M) (h : ∀ c, 0 ≤ B (lc n c u) (lc n c u)) :
    0 ≤ pg B n A u :=
  psd_trace hA (fun c => (h c).trans_eq (lc_bil ..)) fun _ _ _ _ => hs ..
end

structure Blocks (n nc : ℕ) (cls pos : ℕ → ℕ) (mem : ℕ → ℕ → ℕ) (size : ℕ → ℕ) : Prop where
  a : ∀ i < n, cls i < nc ∧ pos i < size (cls i) ∧ mem (cls i) (pos i) = i
  b : ∀ c < nc, ∀ k < size c, mem c k < n ∧ cls (mem c k) = c ∧ pos (mem c k) = k
def ex (cls pos : ℕ → ℕ) (A : ℕ → ℕ → ℝ) (i j : ℕ) : ℝ := if cls i = cls j then A i (pos j) else 0
def jn (n : ℕ) (A B G : ℕ → ℕ → ℝ) (i j : ℕ) : ℝ :=
  if i < n then (if j < n then A i j else 0) else if j < n then B (i - n) j else G (i - n) (j - n)
theorem sum_jn (n A B G) (F : ℕ → ℕ → ℝ) : ∑ i ∈ range (n + n), ∑ j ∈ range (n + n), jn n A B G i j * F i j =
    ∑ i ∈ range n, ∑ j ∈ range n, (A i j * F i j + B i j * F (n + i) j + G i j * F (n + i) (n + j)) := by
  simp only [sum_range_add, ← sum_add_distrib]
  --> ⊢ ∑ x ∈ range n, ∑ x_1 ∈ range n, (jn n A B G x x_1 * F x x_1 + jn n A B G x (n + x_1) * F x (n + x_1) + (jn n A B G (n + x) x_1 * F (n + x) x_1 + jn n A B G (n + x) (n + x_1) * F (n + x) (n + x_1))) = …
  exact sc fun i hi => sc fun j hj => by simp [jn, hi, hj, add_assoc]
theorem psd_jn {n A B G} : psd (n + n) (jn n A B G) ↔ ∀ x y, 0 ≤ qf n n A x x + qf n n B y x + qf n n G y y := by
  have k (z : ℕ → ℝ) : ∑ i ∈ range (n + n), ∑ j ∈ range (n + n), z i * jn n A B G i j * z j =
      qf n n A z z + qf n n B (z <| n + ·) z + qf n n G (z <| n + ·) (z <| n + ·) := by
    refine .trans (sc fun _ _ => sc fun _ _ => by ring) ((sum_jn n A B G fun i j => z i * z j).trans ?_)
    --> ⊢ ∑ i ∈ range n, ∑ j ∈ range n, (A i j * (z i * z j) + B i j * (z (n + i) * z j) + G i j * (z (n + i) * z (n + j))) = …
    simp only [qf, ← sum_add_distrib]; /-> ⊢ … = ∑ x ∈ range n, ∑ x_1 ∈ range n, (z x * A x x_1 * z x_1 + z (n + x) * B x x_1 * z x_1 + z (n + x) * G x x_1 * z (n + x_1)) -/ exact sc fun _ _ => sc fun _ _ => by ring
  refine ⟨fun h x y => (h fun i => if i < n then x i else y (i - n)).trans_eq ?_, fun h z => (h _ _).trans_eq (k z).symm⟩
  --> h : psd (n + n) (jn n A B G);  x y : ℕ → ℝ
  --> ⊢ (∑ i ∈ range (n + n), ∑ j ∈ range (n + n), (if i < n then x i else y (i - n)) * jn n A B G i j * if j < n then x j else y (j - n)) = …
  rw [k]; simp only [qf, ← sum_add_distrib]; exact sc fun i hi => sc fun j hj => by simp [hi, hj]
namespace Blocks
variable {n nc : ℕ} {cls pos size : ℕ → ℕ} {mem : ℕ → ℕ → ℕ} (K : Blocks n nc cls pos mem size)
include K
theorem filt {c} (hc : c < nc) (F : ℕ → ℝ) : ∑ i ∈ range n with cls i = c, F i = ∑ k ∈ range (size c), F (mem c k) := by
  have := K.a; have := K.b c hc
  --> this✝ : ∀ i < n, cls i < nc ∧ pos i < size (cls i) ∧ mem (cls i) (pos i) = i
  --> this : ∀ k < size c, mem c k < n ∧ cls (mem c k) = c ∧ pos (mem c k) = k
  refine sum_nbij' pos (mem c) ?_ ?_ ?_ ?_ ?_ <;> simp only [mem_filter, mem_range] <;> grind
theorem sum {c} (hc : c < nc) {F : ℕ → ℝ} (h : ∀ i < n, c ≠ cls i → F i = 0) :
    ∑ i ∈ range n, F i = ∑ k ∈ range (size c), F (mem c k) := by
  rw [← K.filt hc, sum_filter_of_ne]; /-> ⊢ ∀ x ∈ range n, F x ≠ 0 → cls x = c -/ grind
theorem split {A : ℕ → ℕ → ℝ} (h : ∀ i < n, ∀ j < n, cls i ≠ cls j → A i j = 0) (x y) :
    qf n n A x y = ∑ c ∈ range nc, qf (size c) (size c) (fun i j => A (mem c i) (mem c j)) (x <| mem c ·) (y <| mem c ·) := by
  rw [qf, ← sum_fiberwise_of_maps_to (t := range nc) (g := cls) fun i hi => mem_range.2 (K.a i (mem_range.1 hi)).1]
  --> ⊢ ∑ j ∈ range nc, ∑ i ∈ range n with cls i = j, ∑ j ∈ range n, x i * A i j * y j = …
  refine sc fun c hc => (K.filt hc _).trans (sc fun k hk => K.sum hc fun j hj e => ?_)
  --> c : ℕ;  hc : c < nc;  k : ℕ;  hk : k < size c;  j : ℕ;  hj : j < n;  e : c ≠ cls j
  --> ⊢ x (mem c k) * A (mem c k) j * y j = 0
  have := K.b c hc k hk
  --> this : mem c k < n ∧ cls (mem c k) = c ∧ pos (mem c k) = k
  simp [h _ this.1 j hj (by rwa [this.2.1])]
theorem toPsd {A : ℕ → ℕ → ℝ} (h : ∀ i < n, ∀ j < n, cls i ≠ cls j → A i j = 0)
    (p : ∀ c < nc, psd (size c) fun i j => A (mem c i) (mem c j)) : psd n A := fun x =>
  le_of_le_of_eq (sum_nonneg fun c hc => p c (mem_range.1 hc) _) (K.split h x x).symm
theorem toJn {A B G : ℕ → ℕ → ℝ} (hA : ∀ i < n, ∀ j < n, cls i ≠ cls j → A i j = 0)
    (hB : ∀ i < n, ∀ j < n, cls i ≠ cls j → B i j = 0) (hG : ∀ i < n, ∀ j < n, cls i ≠ cls j → G i j = 0)
    (p : ∀ c < nc, psd (size c + size c) (jn (size c) (fun i j => A (mem c i) (mem c j)) (fun i j => B (mem c i) (mem c j))
      fun i j => G (mem c i) (mem c j))) : psd (n + n) (jn n A B G) := by
  refine psd_jn.2 fun x y => ?_
  --> x y : ℕ → ℝ  ⊢ 0 ≤ qf n n A x x + qf n n B y x + qf n n G y y
  rw [K.split hA, K.split hB, K.split hG, ← sum_add_distrib, ← sum_add_distrib]
  --> ⊢ 0 ≤ ∑ x_1 ∈ range nc, (((qf (size x_1) (size x_1) (fun i j => A (mem x_1 i) (mem x_1 j)) (fun x_2 => x (mem x_1 x_2)) fun x_2 => x (mem x_1 x_2)) + qf (size x_1) (size x_1) (fun i j => B (mem x_1 i) (mem x_1 j)) (fun x => y (mem x_1 x)) fun x_2 => x (mem x_1 x_2)) + qf (size x_1) (size x_1) (fun i j => G (mem x_1 i) (mem x_1 j)) (fun x => y (mem x_1 x)) fun x => y (mem x_1 x))
  exact sum_nonneg fun c hc => psd_jn.1 (p c (mem_range.1 hc)) _ _
theorem tab (A : ℕ → ℕ → ℝ) (i) {j} (hj : j < n) :
    ex cls pos (fun i k => if k < size (cls i) then A i (mem (cls i) k) else 0) i j = if cls i = cls j then A i j else 0 := by
  have := K.a j hj
  --> this : cls j < nc ∧ pos j < size (cls j) ∧ mem (cls j) (pos j) = j
  by_cases h : cls i = cls j <;> simp [ex, h, this]
theorem mul (A B : ℕ → ℕ → ℝ) {i} (hi : cls i < nc) (j) : ∑ k ∈ range n, ex cls pos A i k * ex cls pos B j k =
    if cls i = cls j then ∑ k ∈ range (size (cls i)), A i k * B j k else 0 := by
  split_ifs with h
  --> h : cls i = cls j
  --> ⊢ ∑ k ∈ range n, ex cls pos A i k * ex cls pos B j k = ∑ k ∈ range (size (cls i)), A i k * B j k
  · rw [K.sum hi fun k _ e => by simp [ex, e]]
    --> ⊢ ∑ k ∈ range (size (cls i)), ex cls pos A i (mem (cls i) k) * ex cls pos B j (mem (cls i) k) = …
    exact sc fun k hk => by simp [ex, ← h, K.b _ hi k hk]
  --> h : ¬cls i = cls j  ⊢ ∑ k ∈ range n, ex cls pos A i k * ex cls pos B j k = 0
  · exact sz fun k _ => by unfold ex; /-> k : ℕ;  x✝ : k < n  ⊢ ((if cls i = cls k then A i (pos k) else 0) * if cls j = cls k then B j (pos k) else 0) = 0 -/ split_ifs <;> simp_all
end Blocks
end Be
end
end

-- Module Gen
section
noncomputable section
namespace Be
open QM Finset MeasureTheory Numerics
open scoped RealInnerProductSpace
theorem find_eq (sz off : ℕ → ℕ) (find : ℕ → ℕ → ℕ → ℕ) (ho : ∀ g, off (g + 1) = off g + sz g)
    (hf : ∀ w l p, find w l p = if w ≤ 1 then l else find ((w + 1) / 2) (if off (l + w / 2) ≤ p then l + w / 2 else l) p)
    {n g r} (hg : g < n) (hr : r < sz g) : find n 0 (off g + r) = g := by
  have mo : Monotone off := monotone_nat_of_le_succ fun g => by rw [ho]; /-> hg : g✝ < n;  hr : r < sz g✝  ⊢ off g ≤ off g + sz g -/ omega
  suffices ∀ w l, l ≤ g → g < l + w → find w l (off g + r) = g from this n 0 (by omega) (by omega)
  intro w
  --> w : ℕ  ⊢ ∀ l ≤ g, g < l + w → find w l (off g + r) = g
  induction w using Nat.strong_induction_on with | _ w ih =>
  --> ih : ∀ m < w, ∀ l ≤ g, g < l + m → find m l (off g + r) = g
  intro l h1 h2
  --> l : ℕ;  h1 : l ≤ g;  h2 : g < l + w
  have a := @mo (l + w / 2) g
  --> a : l + w / 2 ≤ g → off (l + w / 2) ≤ off g
  have b := @mo (g + 1) (l + w / 2)
  --> b : g + 1 ≤ l + w / 2 → off (g + 1) ≤ off (l + w / 2)
  rw [ho] at b
  --> b : g + 1 ≤ l + w / 2 → off g + sz g ≤ off (l + w / 2)
  rw [hf]; split_ifs
  --> h✝ : w ≤ 1  ⊢ l = g
  · omega
  --> h✝¹ : ¬w ≤ 1;  h✝ : off (l + w / 2) ≤ off g + r  ⊢ find ((w + 1) / 2) (l + w / 2) (off g + r) = g
  all_goals exact ih _ (by omega) _ (by omega) (by omega)
def ctr (A : ℕ) : Space := !₂[0, 0, cz A]
theorem sx_pos (s) : 0 < sx s := by unfold sx; /-> ⊢ 0 < 114e-4 * 1.6 ^ (s / 3) -/ positivity
theorem nsq (x : Space) (A) : ‖x - ctr A‖ ^ 2 = x 0 ^ 2 + x 1 ^ 2 + (x 2 - cz A) ^ 2 := by
  simp [EuclideanSpace.real_norm_sq_eq, Fin.sum_univ_three, ctr]
def pr (s x y z : ℕ) : V := .mk (gto (sx s) (ctr (s % 3)) ![x, y, z]) (by have := sx_pos s; /-> this : 0 < sx s  ⊢ Trial (gto (sx s) (ctr (s % 3)) ![x, y, z]) -/ fun_prop (disch := assumption))
theorem pr_f (s x y z) (p : Space) : (pr s x y z).f p =
    p 0 ^ x * p 1 ^ y * (p 2 - cz (s % 3)) ^ z * Real.exp (-sx s * ‖p - ctr (s % 3)‖ ^ 2) := by
  simp [pr, gto, Fin.prod_univ_three, ctr]
theorem expands_two {B} (h : Slater.Expands Trial B) (a b c d : ℝ) (u v w z : V) : B (a • u + b • v).f (c • w + d • z).f =
    a * B u.f w.f * c + a * B u.f z.f * d + (b * B v.f w.f * c + b * B v.f z.f * d) := by
  have := h univ ![a, b] ![c, d] (fun i => (![u, v] i).f) (fun i => (![w, z] i).f) (fun _ _ => TV.trial _) fun _ _ => TV.trial _
  --> this : (B (fun x => ∑ i, ![a, b] i * TV.f (![u, v] i) x) fun x => ∑ i, ![c, d] i * TV.f (![w, z] i) x) = ∑ i, ∑ j, ![a, b] i * B (TV.f (![u, v] i)) (TV.f (![w, z] j)) * ![c, d] j
  simp only [Fin.sum_univ_two] at this; exact this
def ofExp (B) (h : Slater.Expands (X := Space) Trial B) : V →ₗ[ℝ] V →ₗ[ℝ] ℝ := LinearMap.mk₂ ℝ (fun u v => B u.f v.f)
  (fun a b c => by simpa using expands_two h 1 1 1 0 a b c c) (fun a b c => by simpa using expands_two h a 0 1 0 b b c c)
  (fun a b c => by simpa using expands_two h 1 0 1 1 a a b c) (fun a b c => by simpa [mul_comm] using expands_two h 1 0 a 0 b b c c)
def kin : V →ₗ[ℝ] V →ₗ[ℝ] ℝ := ofExp _ (elements_molecule 1 1 []).one
theorem kin_apply (f g) : kin f g = form₁ (fun _ => 0) f.f g.f := by simp [kin, ofExp]
theorem kin_eq (f g) : kin f g = ∑ k, (∫ x, pd (unit k) f.f x * pd (unit k) g.f x) / 2 := by
  rw [kin_apply, form₁_eq (by fun_prop) f.trial g.trial]; /-> ⊢ ∑ k, (∫ (x : Space), pd (unit k) (fun x => TV.f f x) x * pd (unit k) (fun x => TV.f g x) x) / 2 + ∫ (x : Space), 0 * (TV.f f x * TV.f g x) = … -/ simp
theorem kin_comm (f g) : kin f g = kin g f := by simp only [kin_eq, mul_comm]
theorem form_kin {w} (hw : Weight w) (f g : V) : form₁ w f.f g.f = kin f g + wf w hw f g := by
  rw [kin_eq]; /-> ⊢ form₁ w (TV.f f) (TV.f g) = ∑ k, (∫ (x : Space), pd (unit k) (TV.f f) x * pd (unit k) (TV.f g) x) / 2 + ((wf w hw) f) g -/ exact form₁_eq hw f.trial g.trial
def Mul (w : Space → ℝ) (hw : Tempered w) : V →ₗ[ℝ] V where
  toFun f := .mk (fun x => w x * f.f x) (f.trial.tempered_mul hw)
  map_add' f g := by ext x; /-> x : Space  ⊢ (TV.mk (fun x => w x * TV.f (f + g) x) ⋯).f x = TV.f (TV.mk (fun x => w x * TV.f f x) ⋯ + TV.mk (fun x => w x * TV.f g x) ⋯) x -/ simp [mul_add]
  map_smul' c f := by ext x; simp; /-> x : Space  ⊢ w x * (c * TV.f f x) = c * (w x * TV.f f x) -/ ring
theorem Mul_f (w hw f) : (Mul w hw f).f = fun x => w x * f.f x := rfl
def Lpr (s x y z : ℕ) : V := (-2 * sx s * (2 * (x + y + z : ℕ) + 3)) • pr s x y z +
    (4 * sx s ^ 2) • (pr s (x + 2) y z + pr s x (y + 2) z) + (4 * sx s ^ 2) • pr s x y (z + 2) +
    ((x * (x - 1) : ℝ) • pr s (x - 2) y z + (y * (y - 1) : ℝ) • pr s x (y - 2) z) + (z * (z - 1) : ℝ) • pr s x y (z - 2)
theorem kin_pr (s x y z u) : kin (pr s x y z) u = -1 / 2 * ip (Lpr s x y z) u := by
  have this (p : Space) : (Lpr s x y z).f p = lap (pr s x y z).f p := by
    conv_rhs => rw [pr, mk_f, lap_gto]
    --> ⊢ TV.f (Lpr s x y z) p = (fun x_1 => ∑ k, (↑(![x, y, z] k) * (↑(![x, y, z] k) - 1) * gto (sx s) (ctr (s % 3)) (Function.update ![x, y, z] k (![x, y, z] k - 2)) x_1 - 2 * sx s * (2 * ↑(![x, y, z] k) + 1) * gto (sx s) (ctr (s % 3)) ![x, y, z] x_1 + 4 * sx s ^ 2 * gto (sx s) (ctr (s % 3)) (Function.update ![x, y, z] k (![x, y, z] k + 2)) x_1)) p
    simp only [Lpr, pr, add_f, smul_f, mk_f]
    simp [gto, Fin.sum_univ_three, Fin.prod_univ_three]; ring
  have t (k) : Trial (pd (unit k) (pr s x y z).f) := trial_pd_gto (sx_pos s) k
  simp only [kin_eq, ip_apply, this, lap, sum_mul]
  --> ⊢ ∑ k, (∫ (x_1 : Space), pd (unit k) (TV.f (pr s x y z)) x_1 * pd (unit k) (TV.f u) x_1) / 2 = -1 / 2 * ∫ (x_1 : Space), ∑ i, pd (unit i) (pd (unit i) (TV.f (pr s x y z))) x_1 * TV.f u x_1
  rw [integral_finsetSum _ fun k _ => ((Rapid.pd (t k) _).mul_slow u.rapid.slow).integrable, mul_sum]
  --> ⊢ … = ∑ i, -1 / 2 * ∫ (a : Space), pd (unit i) (pd (unit i) (TV.f (pr s x y z))) a * TV.f u a
  exact sum_congr rfl fun k _ => by rw [by_parts (t k).tempered u.trial]; /-> k : Fin 3;  x✝ : k ∈ univ  ⊢ (-∫ (x_1 : Space), pd (unit k) (pd (unit k) (TV.f (pr s x y z))) x_1 * TV.f u x_1) / 2 = -1 / 2 * ∫ (a : Space), pd (unit k) (pd (unit k) (TV.f (pr s x y z))) a * TV.f u a -/ ring
theorem lc_f (n c) (u : ℕ → V) (x) : (lc n c u).f x = ∑ i ∈ range n, c i * (u i).f x := by simp [lc]
theorem gram {n M} (b : ℕ → V) (S C W U : ℕ → ℕ → ℝ) (hS : ∀ p < M, ∀ q < M, ip (b p) (b q) = S p q)
    (hW : ∀ j < n, ∀ i ≤ j, W i j = ∑ p ∈ range M, C j p * ∑ q ∈ range M, S p q * C i q - ∑ k ∈ range i, W k j * W k i / W k k)
    (hU : ∀ i p, U i p = (C i p - ∑ k ∈ range i, W k i / √(W k k) * U k p) / √(W i i)) (pos : ∀ i < n, 0 < W i i) :
    ∀ i < n, ∀ j < n, ip (lc M (U i) b) (lc M (U j) b) = dl i j := by
  simp only [ip_apply, lc_f] at hS ⊢
  --> hS : ∀ p < M, ∀ q < M, ∫ (x : Space), TV.f (b p) x * TV.f (b q) x = S p q
  --> ⊢ ∀ i < n, ∀ j < n, ∫ (x : Space), (∑ i_1 ∈ range M, U i i_1 * TV.f (b i_1) x) * ∑ i ∈ range M, U j i * TV.f (b i) x = dl i j
  exact (orbitals_of_gramSchmidt (b := fun p => (b p).f) (fun _ _ => TV.trial _) S C W hS hW hU pos).overlap
def ov {M : Type*} [AddCommGroup M] [Module ℝ M] (l : M →ₗ[ℝ] ℝ) : M →ₗ[ℝ] M →ₗ[ℝ] ℝ := (LinearMap.mul ℝ ℝ).compl₁₂ l l
section
variable {M : Type*} [AddCommGroup M] [Module ℝ M]
theorem ov_apply (l : M →ₗ[ℝ] ℝ) (u v) : ov l u v = l u * l v := rfl
theorem pg_ov (l : M →ₗ[ℝ] ℝ) (n A u) : pg (ov l) n A u = qf n n A (l <| u ·) (l <| u ·) :=
  sc fun _ _ => sc fun _ _ => by rw [ov_apply]; /-> ⊢ A x✝³ x✝¹ * (l (u x✝³) * l (u x✝¹)) = (fun x => l (u x)) x✝³ * A x✝³ x✝¹ * (fun x => l (u x)) x✝¹ -/ ring
theorem lc_dl {n i} (h : i < n) (u : ℕ → M) : lc n (dl i) u = u i := by simp [lc, dl, h]
theorem lc_push (n m) (c : ℕ → ℝ) (I : ℕ → ℕ) (u v : ℕ → M) (h : ∀ j < n, c j = 0 ∨ I j < m ∧ u j = v (I j)) :
    lc n c u = lc m (fun i => ∑ j ∈ range n, if I j = i then c j else 0) v := by
  simp only [lc, sum_smul]; rw [sum_comm]
  --> ⊢ ∑ i ∈ range n, c i • u i = ∑ y ∈ range n, ∑ x ∈ range m, (if I y = x then c y else 0) • v x
  exact sc fun j hj => by rcases h j hj with h | h <;> simp [h]
theorem lc_add (n) (c d : ℕ → ℝ) (u : ℕ → M) : lc n c u + lc n d u = lc n (fun i => c i + d i) u := by
  simp [lc, add_smul, sum_add_distrib]
theorem lc_pad {n m} (h : n ≤ m) (c) (u : ℕ → M) : lc n c u = lc m (fun i => if i < n then c i else 0) u := by
  obtain ⟨k, rfl⟩ := Nat.exists_eq_add_of_le h
  --> k : ℕ;  h : n ≤ n + k  ⊢ lc n c u = lc (n + k) (fun i => if i < n then c i else 0) u
  rw [lc, lc, sum_range_add, sz (n := k) (by simp), add_zero]; /-> ⊢ ∑ i ∈ range n, c i • u i = ∑ x ∈ range n, (if x < n then c x else 0) • u x -/ exact sc fun i hi => by rw [if_pos hi]
end
end Be
end
end

-- Module Eri
section
noncomputable section
namespace Be
open QM Finset MeasureTheory Numerics
open scoped RealInnerProductSpace
theorem xx_eq (e f g h n m i : ℕ) : xx e f g h n m i = xx_raw e f g h n m i := by
  refine ite_eq_right_iff.2 fun ⟨ha, hb, h0, h1, h2, h3, h4, hg⟩ => ?_
  --> x✝ : ((e * 33 + f) * 33 + g) * 33 + h < 1185921 ∧ (n * xx_s1 (((e * 33 + f) * 33 + g) * 33 + h) + m) * xx_s2 (((e * 33 + f) * 33 + g) * 33 + h) + i < xx_sz (((e * 33 + f) * 33 + g) * 33 + h) ∧ f < 33 ∧ g < 33 ∧ h < 33 ∧ m < xx_s1 (((e * 33 + f) * 33 + g) * 33 + h) ∧ i < xx_s2 (((e * 33 + f) * 33 + g) * 33 + h) ∧ (n + m) % 2 = 0 ∧ 2 * i ≤ n + m
  --> ha : ((e * 33 + f) * 33 + g) * 33 + h < 1185921
  --> hb : (n * xx_s1 (((e * 33 + f) * 33 + g) * 33 + h) + m) * xx_s2 (((e * 33 + f) * 33 + g) * 33 + h) + i < xx_sz (((e * 33 + f) * 33 + g) * 33 + h)
  --> h0 : f < 33;  h1 : g < 33;  h2 : h < 33;  h3 : m < xx_s1 (((e * 33 + f) * 33 + g) * 33 + h)
  --> h4 : i < xx_s2 (((e * 33 + f) * 33 + g) * 33 + h);  hg : (n + m) % 2 = 0 ∧ 2 * i ≤ n + m
  --> ⊢ xx_tab (xx_off (((e * 33 + f) * 33 + g) * 33 + h) + ((n * xx_s1 (((e * 33 + f) * 33 + g) * 33 + h) + m) * xx_s2 (((e * 33 + f) * 33 + g) * 33 + h) + i)) = xx_raw e f g h n m i
  simp only [xx_tab, find_eq xx_sz xx_off xx_find (fun _ => by rw [xx_off]; rfl) (fun _ _ _ => by rw [xx_find]) ha hb, Nat.add_sub_cancel_left, fdiv _ h0, fmod _ h0, fdiv _ h1, fmod _ h1, fdiv _ h2, fmod _ h2, fdiv _ h3, fmod _ h3, fdiv _ h4, fmod _ h4]
  --> ⊢ (if (n + m) % 2 = 0 ∧ 2 * i ≤ n + m then xx_raw e f g h n m i else 0) = xx_raw e f g h n m i
  exact if_pos hg
def hs (F : ℝ → ℕ → ℝ) (l : Fin 3 → ℕ) (X : Space) : ℝ := ∑ i ∈ range (l 0 + 1), qm_gauss_coefficient (l 0) i (X 0) *
  ∑ j ∈ range (l 1 + 1), qm_gauss_coefficient (l 1) j (X 1) * ∑ k ∈ range (l 2 + 1), qm_gauss_coefficient (l 2) k (X 2) *
    F (X 0 ^ 2 + X 1 ^ 2 + X 2 ^ 2) (i + j + k)
theorem hs_mul (c : ℝ) (F l X) : c * hs F l X = hs (fun r n => c * F r n) l X := by
  simp only [hs, mul_sum _ _ c, mul_left_comm c]
structure Ker where
  K : ℝ → ℝ
  w : Weight fun y : Config 2 => K ‖y 0 - y 1‖
def Ker.Rad (k : Ker) (F : ℝ → ℝ → ℝ → ℕ → ℝ) : Prop := ∀ a A l b B m c C n d D o, 0 < a + b → 0 < c + d →
  ∫ x, ∫ y, gto a A l x * gto b B m x * (gto c C n y * gto d D o y) * k.K ‖x - y‖ = hermiteSum a A l b B m fun t =>
    hermiteSum c C n d D o fun s => (-1) ^ (s 0 + s 1 + s 2) * hs (F (a + b) (c + d)) (t + s) (productCentre a A b B - productCentre c C d D)
def W2 (k : Ker) : V2 →ₗ[ℝ] V2 →ₗ[ℝ] ℝ := (wf _ k.w).compl₁₂ ev ev
theorem W2_comm (k u v) : W2 k u v = W2 k v u := wf_comm _ k.w _ _
def G4 (k : Ker) (a b c d : V) : ℝ := W2 k (a ⊗ₜ c) (b ⊗ₜ d)
theorem fub {F : Space → Space → ℝ} (h : Integrable fun y : Config 2 => F (y 0) (y 1)) :
    ∫ y : Config 2, F (y 0) (y 1) = ∫ x, ∫ y, F x y ∧ ∫ y : Config 2, F (y 0) (y 1) = ∫ y, ∫ x, F x y := by
  have m := volume_preserving_finTwoArrow Space
  --> m : MeasurePreserving (⇑MeasurableEquiv.finTwoArrow) volume volume
  have i : Integrable (fun p : Space × Space => F p.1 p.2) := (m.integrable_comp_emb (MeasurableEquiv.measurableEmbedding _)).1 h
  have e := m.integral_comp' fun p => F p.1 p.2
  --> e : ∫ (x : Fin 2 → Space), F (MeasurableEquiv.finTwoArrow x).1 (MeasurableEquiv.finTwoArrow x).2 = ∫ (y : Space × Space), F y.1 y.2
  exact ⟨e.trans (integral_prod _ i), e.trans (integral_prod_symm _ i)⟩
theorem G4_eq (k a b c d) : G4 k a b c d = ∫ x, ∫ y, a.f x * b.f x * (c.f y * d.f y) * k.K ‖x - y‖ := by
  refine (fub (F := fun x y => k.K ‖x - y‖ * (a.f x * c.f y * (b.f x * d.f y))) (wint k.w (tp a c) (tp b d))).1.trans ?_
  --> ⊢ ∫ (x : Space) (y : Space), k.K ‖x - y‖ * (TV.f a x * TV.f c y * (TV.f b x * TV.f d y)) = …
  congr 1; ext; congr 1; ext; /-> x✝¹ x✝ : Space  ⊢ k.K ‖x✝¹ - x✝‖ * (TV.f a x✝¹ * TV.f c x✝ * (TV.f b x✝¹ * TV.f d x✝)) = TV.f a x✝¹ * TV.f b x✝¹ * (TV.f c x✝ * TV.f d x✝) * k.K ‖x✝¹ - x✝‖ -/ ring
theorem G4_ex (k a b c d) : G4 k a b c d = G4 k c d a b := by
  refine (fub (F := fun x y => k.K ‖x - y‖ * (a.f x * c.f y * (b.f x * d.f y))) (wint k.w (tp a c) (tp b d))).2.trans ?_
  --> ⊢ ∫ (y : Space) (x : Space), k.K ‖x - y‖ * (TV.f a x * TV.f c y * (TV.f b x * TV.f d y)) = G4 k c d a b
  rw [G4_eq]; congr 1; ext; congr 1; ext; rw [norm_sub_rev]; /-> x✝¹ x✝ : Space  ⊢ k.K ‖x✝¹ - x✝‖ * (TV.f a x✝ * TV.f c x✝¹ * (TV.f b x✝ * TV.f d x✝¹)) = TV.f c x✝¹ * TV.f d x✝¹ * (TV.f a x✝ * TV.f b x✝) * k.K ‖x✝¹ - x✝‖ -/ ring
theorem G4_12 (k a b c d) : G4 k a b c d = G4 k b a c d := by simp only [G4_eq, mul_comm (a.f _)]
theorem G4_34 (k a b c d) : G4 k a b c d = G4 k a b d c := by simp only [G4_eq, mul_comm (c.f _)]
theorem G4_4 (k a b c n w u) : G4 k a b c (lc n w u) = ∑ i ∈ range n, w i * G4 k a b c (u i) :=
  lc_map (W2 k (a ⊗ₜ c) ∘ₗ TensorProduct.mk ℝ V V b) n w u
theorem G4_3 (k a b c n w u) : G4 k a b (lc n w u) c = ∑ i ∈ range n, w i * G4 k a b (u i) c := by simp only [G4_34 k a b _ c, G4_4]
theorem G4_2 (k a b c n w u) : G4 k c (lc n w u) a b = ∑ i ∈ range n, w i * G4 k c (u i) a b := by simp only [G4_ex k _ _ a b, G4_4]
theorem G4_1 (k a b c n w u) : G4 k (lc n w u) c a b = ∑ i ∈ range n, w i * G4 k (u i) c a b := by simp only [G4_ex k _ _ a b, G4_3]
theorem W2_sw (k u v) : W2 k (sw u) (sw v) = W2 k u v := by
  suffices (W2 k).compl₁₂ sw sw = W2 k from congr($this u v)
  exact TensorProduct.ext' fun a c => TensorProduct.ext' fun b d => G4_ex k c d a b
theorem zcz_pos {c} (h : 0 < zcz c) : 0 < c ∧ zcs (c - 1) = zcs c ∧ zcz (c - 1) = zcz c - 1 := by
  have := zcz.eq_1 c
  --> this : zcz c = if c = 0 then 0 else if zcs (c - 1) = zcs c then zcz (c - 1) + 1 else 0
  split_ifs at this <;> omega
theorem ez_eq (s u i j t) : qm_product (sx s) (cz (s % 3)) i (sx u) (cz (u % 3)) j t = ez s u i j t := by
  have this (c d t) : ezt c d t = qm_product (sx (zcs c)) (cz (zcs c % 3)) (zcz c) (sx (zcs d)) (cz (zcs d % 3)) (zcz d) t := by
    induction c using Nat.strong_induction_on generalizing d t with | _ c ih =>
    --> ih : ∀ m < c, ∀ (d t : ℕ), ezt m d t = qm_product (sx (zcs m)) (cz (zcs m % 3)) (zcz m) (sx (zcs d)) (cz (zcs d % 3)) (zcz d) t
    induction d using Nat.strong_induction_on generalizing t with | _ d id =>
    --> id : ∀ m < d, ∀ (t : ℕ), ezt c m t = qm_product (sx (zcs c)) (cz (zcs c % 3)) (zcz c) (sx (zcs m)) (cz (zcs m % 3)) (zcz m) t
    have e (c) : 0 < c ∧ 0 < zcz c ↔ 0 < zcz c := ⟨(·.2), fun h => ⟨(zcz_pos h).1, h⟩⟩
    rw [ezt]; simp only [qm_product, e]; rw [qm_expansion]
    by_cases h0 : zcz c + zcz d < t
    --> h0 : zcz c + zcz d < t  ⊢ (long)
    · simp [h0]
    --> h0 : ¬zcz c + zcz d < t  ⊢ (long)
    by_cases h1 : 0 < zcz c
    --> h1 : 0 < zcz c  ⊢ (long)
    · have := zcz_pos h1
      --> this : 0 < c ∧ zcs (c - 1) = zcs c ∧ zcz (c - 1) = zcz c - 1  ⊢ (long)
      simp only [h0, gt_iff_lt, h1, if_true, if_false, ih (c - 1) (by omega), this, qm_product]; split_ifs <;> push_cast <;> ring
    --> h1 : ¬0 < zcz c  ⊢ (long)
    by_cases h2 : 0 < zcz d
    --> h2 : 0 < zcz d  ⊢ (long)
    · have := zcz_pos h2
      --> this : 0 < d ∧ zcs (d - 1) = zcs d ∧ zcz (d - 1) = zcz d - 1  ⊢ (long)
      simp only [h0, gt_iff_lt, h1, h2, if_true, if_false, id (d - 1) (by omega), this, qm_product]; split_ifs <;> push_cast <;> ring
    --> h2 : ¬0 < zcz d  ⊢ (long)
    simp [h0, h1, h2]
  refine (ite_eq_right_iff.2 fun h => ?_).symm
  --> h : zcs (zco s + i) = s ∧ zcz (zco s + i) = i ∧ zcs (zco u + j) = u ∧ zcz (zco u + j) = j
  --> ⊢ ezt (zco s + i) (zco u + j) t = qm_product (sx s) (cz (s % 3)) i (sx u) (cz (u % 3)) j t
  simp only [this, h]
theorem e0t_eq (s u i j t) : qm_product (sx s) 0 i (sx u) 0 j t = e0t (s / 3) (u / 3) (i + j) t := by
  have e (s) : sx (3 * (s / 3)) = sx s := by simp [sx]
  suffices ∀ h, h = 1 / (2 * (sx s + sx u)) → ∀ n i j t, i + j = n → qm_expansion i j t h 0 0 = e0t (s / 3) (u / 3) n t by
    --> this : ∀ (h : ℝ), h = 1 / (2 * (sx s + sx u)) → ∀ (n i j t : ℕ), i + j = n → qm_expansion i j t h 0 0 = e0t (s / 3) (u / 3) n t
    simpa [qm_product] using this _ rfl _ i j t rfl
  intro h hh n
  --> h : ℝ;  hh : h = 1 / (2 * (sx s + sx u));  n : ℕ
  --> ⊢ ∀ (i j t : ℕ), i + j = n → qm_expansion i j t h 0 0 = e0t (s / 3) (u / 3) n t
  induction n with intro i j t H
  --> H : i + j = 0  ⊢ qm_expansion i j t h 0 0 = e0t (s / 3) (u / 3) 0 t
  | zero => rw [qm_expansion, e0t]; simp [show i = 0 by omega, show j = 0 by omega]
  | succ n ih =>
    --> ih : ∀ (i j t : ℕ), i + j = n → qm_expansion i j t h 0 0 = e0t (s / 3) (u / 3) n t;  H : i + j = n + 1
    --> ⊢ qm_expansion i j t h 0 0 = e0t (s / 3) (u / 3) (n + 1) t
    rw [qm_expansion, e0t, H]
    by_cases hi : i > 0
    --> hi : i > 0  ⊢ (long)
    · simp only [if_pos hi, fun t => ih (i - 1) j t (by omega)]; /-> ⊢ (if n + 1 < t then 0 else (if t = 0 then 0 else h * e0t (s / 3) (u / 3) n (t - 1)) + 0 * e0t (s / 3) (u / 3) n t + ↑(t + 1) * e0t (s / 3) (u / 3) n (t + 1)) = if n + 1 < t then 0 else if 0 < n + 1 then (if t = 0 then 0 else 1 / (2 * (sx (3 * (s / 3)) + sx (3 * (u / 3)))) * e0t (s / 3) (u / 3) (n + 1 - 1) (t - 1)) + ↑(t + 1) * e0t (s / 3) (u / 3) (n + 1 - 1) (t + 1) else 1 -/ simp [hh, e]
    --> hi : ¬i > 0  ⊢ (long)
    · simp only [if_neg hi, if_pos (show j > 0 by omega), fun t => ih i (j - 1) t (by omega)]; simp [hh, e]
theorem gct_zero {t n} (h : t < n ∨ 2 * n < t) : gct t n = 0 := by rw [gct]; /-> ⊢ (if t < n ∨ 2 * n < t then 0 else if n = 0 then 1 else gct (t - 1) (n - 1) + ↑(t - 1) * gct (t - 2) (n - 1)) = 0 -/ simp [h]
theorem gct_eq (t n x) : qm_gauss_coefficient t n x = gct t n * x ^ (2 * n - t) := by
  induction n generalizing t with
  --> ⊢ qm_gauss_coefficient t 0 x = gct t 0 * x ^ (2 * 0 - t)
  | zero => rw [qm_gauss_coefficient, gct]; /-> ⊢ (if t < 0 ∨ 2 * 0 < t then 0 else if 0 = 0 then 1 else x * qm_gauss_coefficient (t - 1) (0 - 1) x + ↑(t - 1) * qm_gauss_coefficient (t - 2) (0 - 1) x) = (if t < 0 ∨ 2 * 0 < t then 0 else if 0 = 0 then 1 else gct (t - 1) (0 - 1) + ↑(t - 1) * gct (t - 2) (0 - 1)) * x ^ (2 * 0 - t) -/ simp
  | succ n ih =>
    --> ih : ∀ (t : ℕ), qm_gauss_coefficient t n x = gct t n * x ^ (2 * n - t)
    --> ⊢ qm_gauss_coefficient t (n + 1) x = gct t (n + 1) * x ^ (2 * (n + 1) - t)
    rw [qm_gauss_coefficient, gct]; simp only [Nat.add_sub_cancel, ih, Nat.succ_ne_zero, if_false]
    --> ⊢ (if t < n + 1 ∨ 2 * (n + 1) < t then 0 else x * (gct (t - 1) n * x ^ (2 * n - (t - 1))) + ↑(t - 1) * (gct (t - 2) n * x ^ (2 * n - (t - 2)))) = (if t < n + 1 ∨ 2 * (n + 1) < t then 0 else gct (t - 1) n + ↑(t - 1) * gct (t - 2) n) * x ^ (2 * (n + 1) - t)
    split_ifs with h
    --> h : t < n + 1 ∨ 2 * (n + 1) < t  ⊢ 0 = 0 * x ^ (2 * (n + 1) - t)
    · simp
    --> h : ¬(t < n + 1 ∨ 2 * (n + 1) < t)
    --> ⊢ … = (gct (t - 1) n + ↑(t - 1) * gct (t - 2) n) * x ^ (2 * (n + 1) - t)
    rcases (by omega : t = 1 ∧ n = 0 ∨ t = 2 * n + 2 ∨ 2 ≤ t ∧ t < 2 * n + 2) with ⟨rfl, rfl⟩ | h | h
    --> ih : ∀ (t : ℕ), qm_gauss_coefficient t 0 x = gct t 0 * x ^ (2 * 0 - t)
    --> h : ¬(1 < 0 + 1 ∨ 2 * (0 + 1) < 1)
    --> ⊢ x * (gct (1 - 1) 0 * x ^ (2 * 0 - (1 - 1))) + ↑(1 - 1) * (gct (1 - 2) 0 * x ^ (2 * 0 - (1 - 2))) = (gct (1 - 1) 0 + ↑(1 - 1) * gct (1 - 2) 0) * x ^ (2 * (0 + 1) - 1)
    · simp [mul_comm]
    --> h : t = 2 * n + 2
    · rw [gct_zero (t := t - 1) (by omega), show 2 * n - (t - 2) = 2 * (n + 1) - t by omega]; /-> ⊢ x * (0 * x ^ (2 * n - (t - 1))) + ↑(t - 1) * (gct (t - 2) n * x ^ (2 * (n + 1) - t)) = (0 + ↑(t - 1) * gct (t - 2) n) * x ^ (2 * (n + 1) - t) -/ ring
    --> h : 2 ≤ t ∧ t < 2 * n + 2
    · rw [show 2 * n - (t - 2) = 2 * n - (t - 1) + 1 by omega, show 2 * (n + 1) - t = 2 * n - (t - 1) + 1 by omega]; /-> ⊢ … + ↑(t - 1) * (gct (t - 2) n * x ^ (2 * n - (t - 1) + 1)) = … * x ^ (2 * n - (t - 1) + 1) -/ ring
def LL (n m : ℕ) (E E' : ℕ → ℝ) (X : ℝ) (G : ℕ → ℝ) : ℝ := ∑ t ∈ range (n + 1), E t * ∑ s ∈ range (m + 1), E' s * alt s *
  ∑ i ∈ range (t + s + 1), qm_gauss_coefficient (t + s) i X * G i
theorem LL3 (n1 n2 n3 m1 m2 m3) (A B C D E F G : ℕ → ℝ) (X Y Z) : ∑ t ∈ range (n1 + 1), A t * ∑ u ∈ range (n2 + 1), B u * ∑ v ∈ range (n3 + 1), C v *
    ∑ a ∈ range (m1 + 1), D a * ∑ b ∈ range (m2 + 1), E b * ∑ c ∈ range (m3 + 1), F c * ((-1) ^ (a + b + c) *
    ∑ i ∈ range (t + a + 1), qm_gauss_coefficient (t + a) i X * ∑ j ∈ range (u + b + 1), qm_gauss_coefficient (u + b) j Y *
    ∑ k ∈ range (v + c + 1), qm_gauss_coefficient (v + c) k Z * G (i + j + k)) =
    LL n1 m1 A D X fun i => LL n2 m2 B E Y fun j => LL n3 m3 C F Z fun k => G (i + j + k) := by
  simp only [LL, mul_sum]
  refine sc fun t _ => ?_; simp only [sum_comm (t := range (m1 + 1))]
  --> t : ℕ;  x✝ : t < n1 + 1  ⊢ (long)
  refine sc fun a _ => ?_; simp only [sum_comm (t := range (t + a + 1))]
  --> a : ℕ;  x✝ : a < m1 + 1  ⊢ (long)
  refine sc fun i _ => sc fun u _ => ?_; simp only [sum_comm (t := range (m2 + 1))]
  --> i : ℕ;  x✝¹ : i < t + a + 1;  u : ℕ;  x✝ : u < n2 + 1  ⊢ (long)
  refine sc fun b _ => ?_; simp only [sum_comm (t := range (u + b + 1))]
  --> b : ℕ;  x✝ : b < m2 + 1  ⊢ (long)
  refine sc fun j _ => sc fun v _ => sc fun c _ => sc fun k _ => ?_
  --> j : ℕ;  x✝³ : j < u + b + 1;  v : ℕ;  x✝² : v < n3 + 1;  c : ℕ;  x✝¹ : c < m3 + 1;  k : ℕ
  --> x✝ : k < v + c + 1
  --> ⊢ A t * (B u * (C v * (D a * (E b * (F c * ((-1) ^ (a + b + c) * (qm_gauss_coefficient (t + a) i X * (qm_gauss_coefficient (u + b) j Y * (qm_gauss_coefficient (v + c) k Z * G (i + j + k)))))))))) = A t * (D a * alt a * (qm_gauss_coefficient (t + a) i X * (B u * (E b * alt b * (qm_gauss_coefficient (u + b) j Y * (C v * (F c * alt c * (qm_gauss_coefficient (v + c) k Z * G (i + j + k)))))))))
  simp only [alt, show (1.0 : ℝ) = 1 by norm_num]; /-> ⊢ … = A t * (D a * (-1) ^ a * (qm_gauss_coefficient (t + a) i X * (B u * (E b * (-1) ^ b * (qm_gauss_coefficient (u + b) j Y * (C v * (F c * (-1) ^ c * …))))))) -/ ring
theorem LL0 (e f g h n m G) : LL n m (e0t e f n) (e0t g h m) 0 G = ∑ i ∈ range ((n + m) / 2 + 1), xx e f g h n m i * G i := by
  have z (t i) (h : t ≠ 2 * i) : qm_gauss_coefficient t i 0 = 0 := by
    rw [gct_eq]; by_cases c : 2 * i < t
    --> c : 2 * i < t  ⊢ gct t i * 0 ^ (2 * i - t) = 0
    · rw [gct_zero (.inr c), zero_mul]
    --> c : ¬2 * i < t  ⊢ gct t i * 0 ^ (2 * i - t) = 0
    · rw [zero_pow (by omega), mul_zero]
  have k (t N) (h : t / 2 ≤ N) : ∑ i ∈ range (N + 1), qm_gauss_coefficient t i 0 * G i = qm_gauss_coefficient t (t / 2) 0 * G (t / 2) :=
    sum_eq_single_of_mem _ (mem_range.2 (by omega)) fun i _ h => by rw [z _ _ (by omega), zero_mul]
  simp only [xx_eq, xx_raw, sum_mul]; rw [sum_comm]
  --> ⊢ LL n m (e0t e f n) (e0t g h m) 0 G = ∑ y ∈ range (n + 1), ∑ x ∈ range ((n + m) / 2 + 1), (if y ≤ 2 * x ∧ 2 * x - y ≤ m then e0t e f n y * (e0t g h m (2 * x - y) * alt (2 * x - y)) else 0) * gct (2 * x) x * G x
  refine sc fun t ht => ?_
  --> t : ℕ;  ht : t < n + 1
  --> ⊢ e0t e f n t * ∑ s ∈ range (m + 1), e0t g h m s * alt s * ∑ i ∈ range (t + s + 1), qm_gauss_coefficient (t + s) i 0 * G i = ∑ x ∈ range ((n + m) / 2 + 1), (if t ≤ 2 * x ∧ 2 * x - t ≤ m then e0t e f n t * (e0t g h m (2 * x - t) * alt (2 * x - t)) else 0) * gct (2 * x) x * G x
  rw [sc (n := m + 1) fun s hs => by rw [k _ _ (by omega), ← k _ ((n + m) / 2) (by omega)]]
  --> ⊢ e0t e f n t * ∑ i ∈ range (m + 1), e0t g h m i * alt i * ∑ i_1 ∈ range ((n + m) / 2 + 1), qm_gauss_coefficient (t + i) i_1 0 * G i_1 = …
  simp only [mul_sum]; rw [sum_comm]
  --> ⊢ ∑ y ∈ range ((n + m) / 2 + 1), ∑ x ∈ range (m + 1), e0t e f n t * (e0t g h m x * alt x * (qm_gauss_coefficient (t + x) y 0 * G y)) = …
  refine sc fun i _ => ?_
  --> i : ℕ;  x✝ : i < (n + m) / 2 + 1
  --> ⊢ ∑ x ∈ range (m + 1), e0t e f n t * (e0t g h m x * alt x * (qm_gauss_coefficient (t + x) i 0 * G i)) = (if t ≤ 2 * i ∧ 2 * i - t ≤ m then e0t e f n t * (e0t g h m (2 * i - t) * alt (2 * i - t)) else 0) * gct (2 * i) i * G i
  split_ifs with c
  --> c : t ≤ 2 * i ∧ 2 * i - t ≤ m  ⊢ … = … * gct (2 * i) i * G i
  · rw [sum_eq_single_of_mem (2 * i - t) (mem_range.2 (by omega)) fun s _ h => by rw [z _ _ (by omega)]; /-> s : ℕ;  x✝ : s ∈ range (m + 1);  h : s ≠ 2 * i - t  ⊢ e0t e f n t * (e0t g h✝ m s * alt s * (0 * G i)) = 0 -/ simp,
      Nat.add_sub_cancel' c.1, gct_eq, Nat.sub_self]; /-> ⊢ e0t e f n t * (e0t g h m (2 * i - t) * alt (2 * i - t) * (gct (2 * i) i * 0 ^ 0 * G i)) = … -/ ring
  --> c : ¬(t ≤ 2 * i ∧ 2 * i - t ≤ m)  ⊢ … = 0 * gct (2 * i) i * G i
  · rw [sz fun s _ => by rw [z _ _ (by omega)]; simp]; /-> ⊢ 0 = 0 * gct (2 * i) i * G i -/ simp
theorem G4_pr {k : Ker} {F} (R : k.Rad F) (s x1 y1 z1 u x2 y2 z2 v x3 y3 z3 w x4 y4 z4) :
    G4 k (pr s x1 y1 z1) (pr u x2 y2 z2) (pr v x3 y3 z3) (pr w x4 y4 z4) =
    ∑ i ∈ range ((x1 + x2 + (x3 + x4)) / 2 + 1), xx (s / 3) (u / 3) (v / 3) (w / 3) (x1 + x2) (x3 + x4) i *
    ∑ j ∈ range ((y1 + y2 + (y3 + y4)) / 2 + 1), xx (s / 3) (u / 3) (v / 3) (w / 3) (y1 + y2) (y3 + y4) j *
    LL (z1 + z2) (z3 + z4) (ez s u z1 z2) (ez v w z3 z4) (pcz s u - pcz v w) fun n => F (sx s + sx u) (sx v + sx w) ((pcz s u - pcz v w) ^ 2) (i + j + n) := by
  simp only [G4_eq, pr, mk_f, ← LL0]
  rw [R _ _ _ _ _ _ _ _ _ _ _ _ (add_pos (sx_pos s) (sx_pos u)) (add_pos (sx_pos v) (sx_pos w)), ← LL3]
  simp [hermiteSum, hs, productCentre, ctr, e0t_eq, ez_eq, pcz]
theorem G4_odd {k : Ker} {F} (R : k.Rad F) {s x1 y1 z1 u x2 y2 z2 v x3 y3 z3 w x4 y4 z4}
    (h : (x1 + x2 + (x3 + x4)) % 2 = 1 ∨ (y1 + y2 + (y3 + y4)) % 2 = 1) :
    G4 k (pr s x1 y1 z1) (pr u x2 y2 z2) (pr v x3 y3 z3) (pr w x4 y4 z4) = 0 := by
  have a (e f n t) (h : (n + t) % 2 = 1) : e0t e f n t = 0 := by
    induction n generalizing t with
    --> h : (0 + t) % 2 = 1  ⊢ e0t e f 0 t = 0
    | zero => rw [e0t]; simp; /-> ⊢ ¬t = 0 -/ omega
    | succ n ih =>
      --> ih : ∀ (t : ℕ), (n + t) % 2 = 1 → e0t e f n t = 0;  h : (n + 1 + t) % 2 = 1  ⊢ e0t e f (n + 1) t = 0
      rw [e0t]; simp only [Nat.add_sub_cancel, ih (t + 1) (by omega)]
      --> ⊢ (if n + 1 < t then 0 else if 0 < n + 1 then (if t = 0 then 0 else 1 / (2 * (sx (3 * e) + sx (3 * f))) * e0t e f n (t - 1)) + ↑(t + 1) * 0 else 1) = 0
      by_cases c : t = 0
      --> c : t = 0
      · simp [c]
      --> c : ¬t = 0
      · simp [ih (t - 1) (by omega)]
  have b {n m} (H : (n + m) % 2 = 1) (e f g h i) : xx e f g h n m i = 0 := by
    rw [xx_eq, xx_raw, sz, zero_mul]; intro t _
    --> t : ℕ;  a✝ : t < n + 1
    --> ⊢ (if t ≤ 2 * i ∧ 2 * i - t ≤ m then e0t e f n t * (e0t g h m (2 * i - t) * alt (2 * i - t)) else 0) = 0
    split_ifs
    --> h✝ : t ≤ 2 * i ∧ 2 * i - t ≤ m  ⊢ e0t e f n t * (e0t g h m (2 * i - t) * alt (2 * i - t)) = 0
    · rcases (by omega : (n + t) % 2 = 1 ∨ (m + (2 * i - t)) % 2 = 1) with h | h <;> simp [a _ _ _ _ h]
    --> h✝ : ¬(t ≤ 2 * i ∧ 2 * i - t ≤ m)  ⊢ 0 = 0
    · simp
  rw [G4_pr R]; /-> ⊢ (∑ i ∈ range ((x1 + x2 + (x3 + x4)) / 2 + 1), xx (s / 3) (u / 3) (v / 3) (w / 3) (x1 + x2) (x3 + x4) i * ∑ j ∈ range ((y1 + y2 + (y3 + y4)) / 2 + 1), xx (s / 3) (u / 3) (v / 3) (w / 3) (y1 + y2) (y3 + y4) j * LL (z1 + z2) (z3 + z4) (ez s u z1 z2) (ez v w z3 z4) (pcz s u - pcz v w) fun n => F (sx s + sx u) (sx v + sx w) ((pcz s u - pcz v w) ^ 2) (i + j + n)) = 0 -/ rcases h with h | h <;> simp [b h]
end Be
end
end

-- Module Ci
section
noncomputable section
namespace Be
open QM Finset MeasureTheory Numerics
open scoped RealInnerProductSpace
open CI
def St (n : ℕ) (C : ℕ → Module.End ℝ Vec) (X : List ℕ → Vec) : Vec :=
  X [] + ∑ a ∈ range n, C a (X [a] + (1 / 2 : ℝ) • ∑ b ∈ range n, C b (X [a, b]))
def SS (n : ℕ) (F : List ℕ → ℝ) : ℝ := F [] + ∑ a ∈ range n, F [a] + ∑ a ∈ range n, ∑ b ∈ range a, F [a, b]
structure CAR (M n : ℕ) (A C : ℕ → Module.End ℝ Vec) : Prop where
  ac : ∀ a b v, A a (C b v) = (if a = b then v else 0) - C b (A a v)
  adj : ∀ a < n, ∀ u v, dot M (C a u) v = dot M u (A a v)
structure Good (n : ℕ) (A : ℕ → Module.End ℝ Vec) (X : List ℕ → Vec) : Prop where
  vac : ∀ a < n, ∀ l, A a (X l) = 0
  anti : ∀ a b, X [a, b] = -X [b, a]
  top : ∀ a b c l, X (a :: b :: c :: l) = 0
section
variable {M n : ℕ} {A C : ℕ → Module.End ℝ Vec} {X Y : List ℕ → Vec}
theorem Good.cons (g : Good n A X) (c) : Good n A fun l => X (c :: l) := ⟨fun a h _ => g.vac a h _, by simp [g.top], by simp [g.top]⟩
theorem St_ann (R : CAR M n A C) (g : Good n A X) {c} (h : c < n) : A c (St n C X) = St n C fun l => X (c :: l) := by
  simp [St, R.ac, g.vac c h, g.top, sum_add_distrib, h, ← smul_sum, apply_ite (C _), g.anti _ c]
  --> ⊢ 2⁻¹ • ∑ x ∈ range n, (C x) (X [c, x]) + 2⁻¹ • ∑ x ∈ range n, (C x) (X [c, x]) = ∑ x ∈ range n, (C x) (X [c, x])
  module
theorem St_dot (R : CAR M n A C) (f : Good n A X) (g : Good n A Y) : dot M (St n C X) (St n C Y) = SS n fun l => dot M (X l) (Y l) := by
  have k (l Y) : dot M (X l) (St n C Y) = dot M (X l) (Y []) := by
    rw [St, map_add, map_sum, sz fun a h => by rw [dot_comm, R.adj a h, f.vac a h, map_zero], add_zero]
  have e (u : ℕ → Vec) {Y} (g : Good n A Y) : dot M (∑ a ∈ range n, C a (u a)) (St n C Y) = ∑ a ∈ range n, dot M (u a) (St n C fun l => Y (a :: l)) := by
    rw [map_sum, LinearMap.sum_apply]; /-> ⊢ ∑ d ∈ range n, ((dot M) ((C d) (u d))) (St n C Y) = … -/ exact sc fun a h => by rw [R.adj a h, St_ann R g h]
  rw [St]; simp only [LinearMap.map_add₂, LinearMap.map_smul₂, e _ g, e _ (g.cons _), k, SS, sum_add_distrib, ← smul_sum, add_assoc]
  --> ⊢ ((dot M) (X [])) (Y []) + (∑ x ∈ range n, ((dot M) (X [x])) (Y [x]) + (1 / 2) • ∑ x ∈ range n, ∑ x_1 ∈ range n, ((dot M) (X [x, x_1])) (Y [x, x_1])) = ((dot M) (X [])) (Y []) + (∑ x ∈ range n, ((dot M) (X [x])) (Y [x]) + ∑ x ∈ range n, ∑ x_1 ∈ range x, ((dot M) (X [x, x_1])) (Y [x, x_1]))
  rw [sum_tri, smul_sum]; congr 2; refine sc fun a _ => ?_
  --> a : ℕ;  x✝ : a < n
  --> ⊢ (1 / 2) • (((dot M) (X [a, a])) (Y [a, a]) + ∑ j ∈ range a, (((dot M) (X [a, j])) (Y [a, j]) + ((dot M) (X [j, a])) (Y [j, a]))) = ∑ x ∈ range a, ((dot M) (X [a, x])) (Y [a, x])
  have : dot M (X [a, a]) (Y [a, a]) = -dot M (X [a, a]) (Y [a, a]) := by rw [← map_neg, ← g.anti]
  rw [sc fun b _ => by rw [f.anti b a, g.anti b a]]; simp [sum_add_distrib]; /-> ⊢ 2⁻¹ * (((dot M) (X [a, a])) (Y [a, a]) + (… + ∑ x ∈ range a, ((dot M) (X [a, x])) (Y [a, x]))) = ∑ x ∈ range a, ((dot M) (X [a, x])) (Y [a, x]) -/ linarith
theorem St_anti (L : Module.End ℝ Vec) (h : ∀ a v, L (C a v) = -C a (L v)) : L (St n C X) = St n C fun l => (-1 : ℝ) ^ l.length • L (X l) := by
  simp [St, h]
theorem St_smul (c : ℝ) : c • St n C X = St n C fun l => c • X l := by simp [St, smul_sum, smul_comm c]
end
structure Cf where
  c : List ℕ → List ℕ → ℝ
  pa : ∀ a b h, c [a, b] h = -c [b, a] h
  ha : ∀ l i j, c l [i, j] = -c l [j, i]
  pt : ∀ a b d l h, c (a :: b :: d :: l) h = 0
  ht : ∀ l i j k h, c l (i :: j :: k :: h) = 0
def Cf.p (x : Cf) (a : ℕ) : Cf := ⟨fun l h => x.c (a :: l) h, by simp [x.pt], fun _ => x.ha _, by simp [x.pt], fun _ => x.ht _⟩
def Cf.h (x : Cf) (i : ℕ) : Cf := ⟨fun l h => (-1) ^ l.length * x.c l (i :: h), fun a b h => by simpa using x.pa a b _, by simp [x.ht], by simp [x.pt], by simp [x.ht]⟩
def Hst (c : List ℕ → ℝ) : Vec := St 13 ann fun h => c h • basis (range 13)
def Cf.v (x : Cf) (n : ℕ) : Vec := St n (fun a => cre (13 + a)) fun l => Hst (x.c l)
theorem Hst_mul (a : ℝ) (c) : a • Hst c = Hst fun h => a * c h := by simp only [Hst, St_smul, mul_smul]
theorem carP (n) : CAR (13 + n) n (fun a => ann (13 + a)) fun a => cre (13 + a) := ⟨by simp [ann_cre], fun a h => dot_cre (by omega)⟩
theorem carH (n) : CAR (13 + n) 13 cre ann := ⟨fun a b v => by simp [ann_cre, eq_comm (a := a)], fun a h u v => by rw [dot_comm, ← dot_cre (by omega), dot_comm]⟩
theorem Cf.gh (x : Cf) (l) : Good 13 cre fun h => x.c l h • basis (range 13) :=
  ⟨fun a h _ => by simp [cre_basis, h], fun a b => by rw [x.ha, neg_smul], by simp [x.ht]⟩
theorem Cf.gp (x : Cf) (n) : Good n (fun a => ann (13 + a)) fun l => Hst (x.c l) :=
  ⟨fun a _ l => by rw [Hst, St_anti _ (ann_ann _)]; /-> ⊢ (St 13 ann fun l_1 => (-1) ^ l_1.length • (ann (13 + a)) (x.c l l_1 • basis (range 13))) = 0 -/ simp [St, ann_basis (13 + a)],
   fun a b => by rw [← neg_one_smul ℝ, Hst_mul]; congr 1; ext h; simpa using x.pa a b h, by simp [Hst, St, x.pt]⟩
theorem Cf.v_p (x : Cf) {n a} (h : a < n) : ann (13 + a) (x.v n) = (x.p a).v n := St_ann (carP n) (x.gp n) h
theorem Cf.v_h (x : Cf) {n i} (h : i < 13) : cre i (x.v n) = (x.h i).v n := by
  rw [Cf.v, St_anti _ fun _ => cre_cre _ _]; congr 1; funext l
  --> l : List ℕ  ⊢ (-1) ^ l.length • (cre i) (Hst (x.c l)) = Hst ((x.h i).c l)
  rw [Hst, St_ann (carH n) (x.gh l) h]; /-> ⊢ ((-1) ^ l.length • St 13 ann fun l_1 => x.c l (i :: l_1) • basis (range 13)) = Hst ((x.h i).c l) -/ exact Hst_mul _ _
theorem Cf.v_dot (x y : Cf) (n) : dot (13 + n) (x.v n) (y.v n) = SS n fun l => SS 13 fun h => x.c l h * y.c l h := by
  have : dot (13 + n) (basis (range 13)) (basis (range 13)) = 1 := by rw [dot_basis (by simp)]; /-> ⊢ basis (range 13) (range 13) = 1 -/ simp [basis]
  simp only [Cf.v, St_dot (carP n) (x.gp n) (y.gp n)]
  --> ⊢ (SS n fun l => ((dot (13 + n)) (Hst (x.c l))) (Hst (y.c l))) = SS n fun l => SS 13 fun h => x.c l h * y.c l h
  simp [Hst, St_dot (carH n) (x.gh _) (y.gh _), this, mul_comm]
theorem fold2 (n) (g : ℕ → ℕ → ℝ) (h : ∀ i, g i i = 0) : ∑ i ∈ range n, ∑ j ∈ range n, g i j = ∑ i ∈ range n, ∑ j ∈ range i, (g i j + g j i) := by
  rw [sum_tri]; simp only [h, zero_add]
theorem fold4 (n) (G D : ℕ → ℕ → ℕ → ℕ → ℝ) (a : ∀ p r q s, D p r q s = -D r p q s) (b : ∀ p r q s, D p r q s = -D p r s q) :
    ∑ p ∈ range n, ∑ q ∈ range n, ∑ r ∈ range n, ∑ s ∈ range n, G p q r s * D p r q s =
    ∑ p ∈ range n, ∑ r ∈ range p, ∑ q ∈ range n, ∑ s ∈ range q, (G p q r s + G r s p q - G p s r q - G r q p s) * D p r q s := by
  rw [sc fun p _ => sum_comm, fold2 _ _ fun p => sz fun q _ => sz fun s _ => mul_eq_zero_of_right _ (by linarith [a p p q s])]
  --> ⊢ ∑ i ∈ range n, ∑ j ∈ range i, (∑ x ∈ range n, ∑ s ∈ range n, G i x j s * D i j x s + ∑ x ∈ range n, ∑ s ∈ range n, G j x i s * D j i x s) = …
  refine sc fun p _ => sc fun r _ => ?_
  --> p : ℕ;  x✝¹ : p < n;  r : ℕ;  x✝ : r < p
  --> ⊢ ∑ x ∈ range n, ∑ s ∈ range n, G p x r s * D p r x s + ∑ x ∈ range n, ∑ s ∈ range n, G r x p s * D r p x s = …
  simp only [← sum_add_distrib]
  --> ⊢ ∑ x ∈ range n, ∑ x_1 ∈ range n, (G p x r x_1 * D p r x x_1 + G r x p x_1 * D r p x x_1) = …
  rw [fold2 _ _ fun q => by linear_combination G p q r q / 2 * b p r q q + G r q p q / 2 * b r p q q]
  --> ⊢ ∑ i ∈ range n, ∑ j ∈ range i, (G p i r j * D p r i j + G r i p j * D r p i j + (G p j r i * D p r j i + G r j p i * D r p j i)) = …
  exact sc fun q _ => sc fun s _ => by rw [a r p, a r p, b p r s q]; /-> q : ℕ;  x✝¹ : q < n;  s : ℕ;  x✝ : s < q  ⊢ G p q r s * D p r q s + G r q p s * -D p r q s + (G p s r q * -D p r q s + G r s p q * - -D p r q s) = … -/ ring
end Be
end
end

-- Module UM
def UM.Facts : Prop :=
  (∀ «a» : ℕ, «a» < (Numerics.«Unp») → (∀ «c» : ℕ, «c» < (Numerics.«Unp») → (((Numerics.«Upa» (Numerics.«Upi» «a» «c»)) = (Numerics.«Ups» «a»)) ∧ (((Numerics.«Upb» (Numerics.«Upi» «a» «c»)) = (Numerics.«Ups» «c»)) ∧ (((Numerics.«Uza» (Numerics.«Upi» «a» «c») (Numerics.«Upk» … (the rest restates the numerics in Lean)
section
noncomputable section
namespace Be
open QM Finset MeasureTheory Numerics
open scoped RealInnerProductSpace
theorem UB_eq (I J k : ℕ) : UB I J k = UB_raw I J k := by
  refine ite_eq_right_iff.2 fun ⟨ha, hb, h0⟩ => ?_
  --> x✝ : I * Uni + J < Uni * Uni ∧ k < UB_sz (I * Uni + J) ∧ J < Uni;  ha : I * Uni + J < Uni * Uni
  --> hb : k < UB_sz (I * Uni + J);  h0 : J < Uni  ⊢ UB_tab (UB_off (I * Uni + J) + k) = UB_raw I J k
  simp only [UB_tab, find_eq UB_sz UB_off UB_find (fun _ => by rw [UB_off]; rfl) (fun _ _ _ => by rw [UB_find]) ha hb, Nat.add_sub_cancel_left, fdiv _ h0, fmod _ h0]
theorem UF_eq (I J n : ℕ) : UF I J n = UF_raw I J n := by
  refine ite_eq_right_iff.2 fun ⟨ha, hb, h0⟩ => ?_
  --> x✝ : I * Uni + J < Uni * Uni ∧ n < UF_sz (I * Uni + J) ∧ J < Uni;  ha : I * Uni + J < Uni * Uni
  --> hb : n < UF_sz (I * Uni + J);  h0 : J < Uni  ⊢ UF_tab (UF_off (I * Uni + J) + n) = UF_raw I J n
  simp only [UF_tab, find_eq UF_sz UF_off UF_find (fun _ => by rw [UF_off]; rfl) (fun _ _ _ => by rw [UF_find]) ha hb, Nat.add_sub_cancel_left, fdiv _ h0, fmod _ h0]
theorem UR_eq (I J t n : ℕ) : UR I J t n = UR_raw I J t n := by
  refine ite_eq_right_iff.2 fun ⟨ha, hb, h0, h1, hg⟩ => ?_
  --> x✝ : I * Uni + J < Uni * Uni ∧ t * UR_s1 (I * Uni + J) + n < UR_sz (I * Uni + J) ∧ J < Uni ∧ n < UR_s1 (I * Uni + J) ∧ 2 * n + t < Utop I J
  --> ha : I * Uni + J < Uni * Uni;  hb : t * UR_s1 (I * Uni + J) + n < UR_sz (I * Uni + J);  h0 : J < Uni
  --> h1 : n < UR_s1 (I * Uni + J);  hg : 2 * n + t < Utop I J
  --> ⊢ UR_tab (UR_off (I * Uni + J) + (t * UR_s1 (I * Uni + J) + n)) = UR_raw I J t n
  simp only [UR_tab, find_eq UR_sz UR_off UR_find (fun _ => by rw [UR_off]; rfl) (fun _ _ _ => by rw [UR_find]) ha hb, Nat.add_sub_cancel_left, fdiv _ h0, fmod _ h0, fdiv _ h1, fmod _ h1]
  --> ⊢ (if 2 * n + t < Utop I J then UR_raw I J t n else 0) = UR_raw I J t n
  exact if_pos hg
theorem UQ_eq (I J k l n : ℕ) : UQ I J k l n = UQ_raw I J k l n := by
  refine ite_eq_right_iff.2 fun ⟨ha, hb, h0, h1, h2, hg⟩ => ?_
  --> x✝ : I * Uni + J < Uni * Uni ∧ (k * UQ_s1 (I * Uni + J) + l) * UQ_s2 (I * Uni + J) + n < UQ_sz (I * Uni + J) ∧ J < Uni ∧ l < UQ_s1 (I * Uni + J) ∧ n < UQ_s2 (I * Uni + J) ∧ 2 * n + Uza I k + Uzb I k + Uza J l + Uzb J l < Utop I J
  --> ha : I * Uni + J < Uni * Uni
  --> hb : (k * UQ_s1 (I * Uni + J) + l) * UQ_s2 (I * Uni + J) + n < UQ_sz (I * Uni + J);  h0 : J < Uni
  --> h1 : l < UQ_s1 (I * Uni + J);  h2 : n < UQ_s2 (I * Uni + J)
  --> hg : 2 * n + Uza I k + Uzb I k + Uza J l + Uzb J l < Utop I J
  --> ⊢ UQ_tab (UQ_off (I * Uni + J) + ((k * UQ_s1 (I * Uni + J) + l) * UQ_s2 (I * Uni + J) + n)) = UQ_raw I J k l n
  simp only [UQ_tab, find_eq UQ_sz UQ_off UQ_find (fun _ => by rw [UQ_off]; rfl) (fun _ _ _ => by rw [UQ_find]) ha hb, Nat.add_sub_cancel_left, fdiv _ h0, fmod _ h0, fdiv _ h1, fmod _ h1, fdiv _ h2, fmod _ h2]
  --> ⊢ (if 2 * n + Uza I k + Uzb I k + Uza J l + Uzb J l < Utop I J then UQ_raw I J k l n else 0) = UQ_raw I J k l n
  exact if_pos hg
theorem UT0_eq (a b c d : ℕ) : UT0 a b c d = UT0_raw a b c d := by
  refine ite_eq_right_iff.2 fun ⟨ha, hb, hl, h0, h1⟩ => ?_
  --> x✝ : (a * Unp + b) * Unp + c < Unp * Unp * Unp ∧ d - UT0_lo ((a * Unp + b) * Unp + c) < UT0_sz ((a * Unp + b) * Unp + c) ∧ UT0_lo ((a * Unp + b) * Unp + c) ≤ d ∧ b < Unp ∧ c < Unp
  --> ha : (a * Unp + b) * Unp + c < Unp * Unp * Unp
  --> hb : d - UT0_lo ((a * Unp + b) * Unp + c) < UT0_sz ((a * Unp + b) * Unp + c)
  --> hl : UT0_lo ((a * Unp + b) * Unp + c) ≤ d;  h0 : b < Unp;  h1 : c < Unp
  --> ⊢ UT0_tab (UT0_off ((a * Unp + b) * Unp + c) + (d - UT0_lo ((a * Unp + b) * Unp + c))) = UT0_raw a b c d
  simp only [UT0_tab, find_eq UT0_sz UT0_off UT0_find (fun _ => by rw [UT0_off]; rfl) (fun _ _ _ => by rw [UT0_find]) ha hb, Nat.add_sub_cancel_left, Nat.add_sub_cancel' hl, fdiv _ h0, fmod _ h0, fdiv _ h1, fmod _ h1]
theorem UT1_eq (a b c s : ℕ) : UT1 a b c s = UT1_raw a b c s := by
  refine ite_eq_right_iff.2 fun ⟨ha, hb, hl, h0, h1⟩ => ?_
  --> x✝ : (a * Unp + b) * Unp + c < Unp * Unp * Unp ∧ s - UT1_lo ((a * Unp + b) * Unp + c) < UT1_sz ((a * Unp + b) * Unp + c) ∧ UT1_lo ((a * Unp + b) * Unp + c) ≤ s ∧ b < Unp ∧ c < Unp
  --> ha : (a * Unp + b) * Unp + c < Unp * Unp * Unp
  --> hb : s - UT1_lo ((a * Unp + b) * Unp + c) < UT1_sz ((a * Unp + b) * Unp + c)
  --> hl : UT1_lo ((a * Unp + b) * Unp + c) ≤ s;  h0 : b < Unp;  h1 : c < Unp
  --> ⊢ UT1_tab (UT1_off ((a * Unp + b) * Unp + c) + (s - UT1_lo ((a * Unp + b) * Unp + c))) = UT1_raw a b c s
  simp only [UT1_tab, find_eq UT1_sz UT1_off UT1_find (fun _ => by rw [UT1_off]; rfl) (fun _ _ _ => by rw [UT1_find]) ha hb, Nat.add_sub_cancel_left, Nat.add_sub_cancel' hl, fdiv _ h0, fmod _ h0, fdiv _ h1, fmod _ h1]
theorem UT2_eq (a b s r : ℕ) : UT2 a b s r = UT2_raw a b s r := by
  refine ite_eq_right_iff.2 fun ⟨ha, hb, hl, h0, h1⟩ => ?_
  --> x✝ : (a * Unp + b) * Un + s < Unp * Unp * Un ∧ r - UT2_lo ((a * Unp + b) * Un + s) < UT2_sz ((a * Unp + b) * Un + s) ∧ UT2_lo ((a * Unp + b) * Un + s) ≤ r ∧ b < Unp ∧ s < Un
  --> ha : (a * Unp + b) * Un + s < Unp * Unp * Un
  --> hb : r - UT2_lo ((a * Unp + b) * Un + s) < UT2_sz ((a * Unp + b) * Un + s)
  --> hl : UT2_lo ((a * Unp + b) * Un + s) ≤ r;  h0 : b < Unp;  h1 : s < Un
  --> ⊢ UT2_tab (UT2_off ((a * Unp + b) * Un + s) + (r - UT2_lo ((a * Unp + b) * Un + s))) = UT2_raw a b s r
  simp only [UT2_tab, find_eq UT2_sz UT2_off UT2_find (fun _ => by rw [UT2_off]; rfl) (fun _ _ _ => by rw [UT2_find]) ha hb, Nat.add_sub_cancel_left, Nat.add_sub_cancel' hl, fdiv _ h0, fmod _ h0, fdiv _ h1, fmod _ h1]
theorem UT3_eq (s r a q : ℕ) : UT3 s r a q = UT3_raw s r a q := by
  refine ite_eq_right_iff.2 fun ⟨ha, hb, hl, h0, h1⟩ => ?_
  --> x✝ : (s * Un + r) * Unp + a < Un * Un * Unp ∧ q - UT3_lo ((s * Un + r) * Unp + a) < UT3_sz ((s * Un + r) * Unp + a) ∧ UT3_lo ((s * Un + r) * Unp + a) ≤ q ∧ r < Un ∧ a < Unp
  --> ha : (s * Un + r) * Unp + a < Un * Un * Unp
  --> hb : q - UT3_lo ((s * Un + r) * Unp + a) < UT3_sz ((s * Un + r) * Unp + a)
  --> hl : UT3_lo ((s * Un + r) * Unp + a) ≤ q;  h0 : r < Un;  h1 : a < Unp
  --> ⊢ UT3_tab (UT3_off ((s * Un + r) * Unp + a) + (q - UT3_lo ((s * Un + r) * Unp + a))) = UT3_raw s r a q
  simp only [UT3_tab, find_eq UT3_sz UT3_off UT3_find (fun _ => by rw [UT3_off]; rfl) (fun _ _ _ => by rw [UT3_find]) ha hb, Nat.add_sub_cancel_left, Nat.add_sub_cancel' hl, fdiv _ h0, fmod _ h0, fdiv _ h1, fmod _ h1]
theorem UT4_eq (s r q p : ℕ) : UT4 s r q p = UT4_raw s r q p := by
  refine ite_eq_right_iff.2 fun ⟨ha, hb, hl, h0, h1⟩ => ?_
  --> x✝ : (s * Un + r) * Un + q < Un * Un * Un ∧ p - UT4_lo ((s * Un + r) * Un + q) < UT4_sz ((s * Un + r) * Un + q) ∧ UT4_lo ((s * Un + r) * Un + q) ≤ p ∧ r < Un ∧ q < Un
  --> ha : (s * Un + r) * Un + q < Un * Un * Un
  --> hb : p - UT4_lo ((s * Un + r) * Un + q) < UT4_sz ((s * Un + r) * Un + q)
  --> hl : UT4_lo ((s * Un + r) * Un + q) ≤ p;  h0 : r < Un;  h1 : q < Un
  --> ⊢ UT4_tab (UT4_off ((s * Un + r) * Un + q) + (p - UT4_lo ((s * Un + r) * Un + q))) = UT4_raw s r q p
  simp only [UT4_tab, find_eq UT4_sz UT4_off UT4_find (fun _ => by rw [UT4_off]; rfl) (fun _ _ _ => by rw [UT4_find]) ha hb, Nat.add_sub_cancel_left, Nat.add_sub_cancel' hl, fdiv _ h0, fmod _ h0, fdiv _ h1, fmod _ h1]
theorem Ufast_eq : Ufast = Uen 0 := by
  delta Ufast
  extract_lets +onlyGivenNames -merge x; have h : x = UB_tab := rfl
  --> x : ℕ → ℝ  ⊢ (long)
  clear_value x; subst h
  extract_lets +onlyGivenNames -merge x; have h : x = UB := rfl
  --> x : ℕ → ℕ → ℕ → ℝ  ⊢ (long)
  clear_value x; subst h
  extract_lets +onlyGivenNames -merge x; have h : x = UF_raw := rfl
  clear_value x; subst h
  extract_lets +onlyGivenNames -merge x; have h : x = UF_tab := rfl
  --> x : ℕ → ℝ  ⊢ (long)
  clear_value x; subst h
  extract_lets +onlyGivenNames -merge x; have h : x = UF := rfl
  --> x : ℕ → ℕ → ℕ → ℝ  ⊢ (long)
  clear_value x; subst h
  extract_lets +onlyGivenNames -merge x; have h : x = UR_raw := rfl
  --> x : ℕ → ℕ → ℕ → ℕ → ℝ  ⊢ (long)
  clear_value x; subst h
  extract_lets +onlyGivenNames -merge x; have h : x = UR_tab := rfl
  --> x : ℕ → ℝ  ⊢ (long)
  clear_value x; subst h
  extract_lets +onlyGivenNames -merge x; have h : x = UR := rfl
  --> x : ℕ → ℕ → ℕ → ℕ → ℝ  ⊢ (long)
  clear_value x; subst h
  extract_lets +onlyGivenNames -merge x; have h : x = UQ_raw := rfl
  --> x : ℕ → ℕ → ℕ → ℕ → ℕ → ℝ  ⊢ (long)
  clear_value x; subst h
  extract_lets +onlyGivenNames -merge x; have h : x = UQ_tab := rfl
  --> x : ℕ → ℝ  ⊢ (long)
  clear_value x; subst h
  extract_lets +onlyGivenNames -merge x; have h : x = UQ := rfl
  --> x : ℕ → ℕ → ℕ → ℕ → ℕ → ℝ  ⊢ (long)
  clear_value x; subst h
  extract_lets +onlyGivenNames -merge x; have h : x = Ueri := rfl
  --> x : ℕ → ℕ → ℕ → ℕ → ℕ → ℕ → ℕ → ℕ → ℝ  ⊢ (long)
  clear_value x; subst h
  extract_lets +onlyGivenNames -merge x; have h : x = Ue1 := rfl
  --> x : ℕ → ℕ → ℕ → ℕ → ℝ  ⊢ (long)
  clear_value x; subst h
  extract_lets +onlyGivenNames -merge x; have h : x = Ue2 := rfl
  clear_value x; subst h
  extract_lets +onlyGivenNames -merge x; have h : x = Ue3 := rfl
  clear_value x; subst h
  extract_lets +onlyGivenNames -merge x; have h : x = UT0_raw := rfl
  clear_value x; subst h
  extract_lets +onlyGivenNames -merge x; have h : x = UT0_tab := rfl
  --> x : ℕ → ℝ  ⊢ (long)
  clear_value x; subst h
  extract_lets +onlyGivenNames -merge x; have h : x = UT0 := rfl
  --> x : ℕ → ℕ → ℕ → ℕ → ℝ  ⊢ (long)
  clear_value x; subst h
  extract_lets +onlyGivenNames -merge x; have h : x = Us1 := rfl
  clear_value x; subst h
  extract_lets +onlyGivenNames -merge x; have h : x = Us2 := rfl
  clear_value x; subst h
  extract_lets +onlyGivenNames -merge x; have h : x = UT1_raw := rfl
  clear_value x; subst h
  extract_lets +onlyGivenNames -merge x; have h : x = UT1_tab := rfl
  --> x : ℕ → ℝ  ⊢ (long)
  clear_value x; subst h
  extract_lets +onlyGivenNames -merge x; have h : x = UT1 := rfl
  --> x : ℕ → ℕ → ℕ → ℕ → ℝ  ⊢ (long)
  clear_value x; subst h
  extract_lets +onlyGivenNames -merge x; have h : x = UT2_raw := rfl
  clear_value x; subst h
  extract_lets +onlyGivenNames -merge x; have h : x = UT2_tab := rfl
  --> x : ℕ → ℝ  ⊢ (long)
  clear_value x; subst h
  extract_lets +onlyGivenNames -merge x; have h : x = UT2 := rfl
  --> x : ℕ → ℕ → ℕ → ℕ → ℝ  ⊢ (long)
  clear_value x; subst h
  extract_lets +onlyGivenNames -merge x; have h : x = Us3 := rfl
  clear_value x; subst h
  extract_lets +onlyGivenNames -merge x; have h : x = UT3_raw := rfl
  clear_value x; subst h
  extract_lets +onlyGivenNames -merge x; have h : x = UT3_tab := rfl
  --> x : ℕ → ℝ  ⊢ (long)
  clear_value x; subst h
  extract_lets +onlyGivenNames -merge x; have h : x = UT3 := rfl
  --> x : ℕ → ℕ → ℕ → ℕ → ℝ  ⊢ (long)
  clear_value x; subst h
  extract_lets +onlyGivenNames -merge x; have h : x = UT4_raw := rfl
  clear_value x; subst h
  extract_lets +onlyGivenNames -merge x; have h : x = UT4_tab := rfl
  --> x : ℕ → ℝ  ⊢ (long)
  clear_value x; subst h
  extract_lets +onlyGivenNames -merge x; have h : x = UT4 := rfl
  --> x : ℕ → ℕ → ℕ → ℕ → ℝ  ⊢ (long)
  clear_value x; subst h
  extract_lets +onlyGivenNames -merge x; have h : x = Ug1 := rfl
  clear_value x; subst h
  extract_lets +onlyGivenNames -merge x; have h : x = Ug2 := rfl
  clear_value x; subst h
  extract_lets +onlyGivenNames -merge x; have h : x = Ug := rfl
  clear_value x; subst h
  extract_lets +onlyGivenNames -merge x; have h : x = u2 := rfl
  clear_value x; subst h
  extract_lets +onlyGivenNames -merge x; have h : x = UN := rfl
  --> x : ℕ → ℝ  ⊢ (long)
  clear_value x; subst h
  extract_lets +onlyGivenNames -merge x; have h : x = Uvv := rfl
  --> x : ℕ → ℕ → ℝ  ⊢ (long)
  clear_value x; subst h
  extract_lets +onlyGivenNames -merge x; have h : x = Uvo := rfl
  clear_value x; subst h
  extract_lets +onlyGivenNames -merge x; have h : x = Uoo := rfl
  clear_value x; subst h
  extract_lets +onlyGivenNames -merge x; have h : x = Ud1 := rfl
  clear_value x; subst h
  extract_lets +onlyGivenNames -merge x; have h : x = Udv := rfl
  --> x : ℕ → ℕ → ℕ → ℕ → ℝ  ⊢ (long)
  clear_value x; subst h
  extract_lets +onlyGivenNames -merge x; have h : x = Udm := rfl
  clear_value x; subst h
  extract_lets +onlyGivenNames -merge x; have h : x = Udo := rfl
  clear_value x; subst h
  extract_lets +onlyGivenNames -merge x; have h : x = Ud2 := rfl
  clear_value x; subst h
  extract_lets +onlyGivenNames -merge x; have h : x = Usg := rfl
  clear_value x; subst h
  extract_lets +onlyGivenNames -merge x; have h : x = Uone := rfl
  --> x : ℕ → ℕ → ℝ
  --> ⊢ (have Utwo_i := fun p r => if r < p then ∑ q ∈ range (13 + Unv), ∑ s ∈ range q, if Ukey p r = Ukey q s then (Usg p q r s + Usg r s p q - Usg p s r q - Usg r q p s) * Ud2 p r q s else 0 else 0; have Uen_i := fun z => (∑ p ∈ range (13 + Unv), ∑ q ∈ range (13 + Unv), x p q + (∑ p ∈ range (13 + Unv), ∑ r ∈ range p, Utwo_i p r) / 2) / UN 0; Uen_i 0) = Uen 0
  clear_value x; subst h
  --> ⊢ (have Utwo_i := …; have Uen_i := fun z => (∑ p ∈ range (13 + Unv), ∑ q ∈ range (13 + Unv), Uone p q + …) / UN 0; Uen_i 0) = Uen 0
  extract_lets +onlyGivenNames -merge x; have h : x = Utwo := rfl
  --> ⊢ (have Uen_i := fun z => (… + (∑ p ∈ range (13 + Unv), ∑ r ∈ range p, x p r) / 2) / UN 0; Uen_i 0) = Uen 0
  clear_value x; subst h
  --> ⊢ (have Uen_i := fun z => (… + (∑ p ∈ range (13 + Unv), ∑ r ∈ range p, Utwo p r) / 2) / UN 0; Uen_i 0) = Uen 0
  extract_lets +onlyGivenNames -merge x; have h : x = Uen := rfl
  --> x : ℕ → ℝ  ⊢ x 0 = Uen 0
  clear_value x; subst h
  --> ⊢ Uen 0 = Uen 0
  rfl
open CI Real
def UK : Ker := ⟨(·⁻¹), by fun_prop⟩
def Urad (p q r : ℝ) (n : ℕ) : ℝ := 2 * π ^ 2 * √(π / (p + q)) / (p * q) * ((-2 * (p * q / (p + q))) ^ n * boys n (p * q / (p + q) * r))
theorem URad (_ : UM.Facts) : UK.Rad Urad := by
  intro a A l b B m c C n d D o hp hq
  --> a : ℝ;  A : Space;  l : Fin 3 → ℕ;  b : ℝ;  B : Space;  m : Fin 3 → ℕ;  c : ℝ;  C : Space
  --> n : Fin 3 → ℕ;  d : ℝ;  D : Space;  o : Fin 3 → ℕ;  hp : 0 < a + b;  hq : 0 < c + d
  --> ⊢ ∫ (x : Space) (y : Space), gto a A l x * gto b B m x * (gto c C n y * gto d D o y) * UK.K ‖x - y‖ = hermiteSum a A l b B m fun t => hermiteSum c C n d D o fun s => (-1) ^ (s 0 + s 1 + s 2) * hs (Urad (a + b) (c + d)) (t + s) (productCentre a A b B - productCentre c C d D)
  simp only [UK, ← div_eq_mul_inv]
  --> ⊢ ∫ (x : Space) (y : Space), … / ‖x - y‖ = …
  rw [gto_repulsion hp hq]; unfold Urad
  generalize 2 * π ^ 2 * √(π / (a + b + (c + d))) / ((a + b) * (c + d)) = e
  --> e : ℝ  ⊢ (long)
  simp only [hermiteSum, hermiteCoulomb_eq_sum, zero_add, hs, mul_sum _ _ e, mul_left_comm e]
theorem UF_rad (I J n) : UF I J n = Urad (Uea I J) (Ueb I J) (Udz I J ^ 2) n := by
  simp only [UF_eq, UF_raw, Urad, UB_eq, UB_raw, Ual]; split_ifs with h
  --> h : n ≤ Upl I + Upl J  ⊢ (long)
  · rw [boys_down h]
  --> h : ¬n ≤ Upl I + Upl J
  --> ⊢ 2 * π ^ 2 * √(π / (Uea I J + Ueb I J)) / (Uea I J * Ueb I J) * ((-2 * (Uea I J * Ueb I J / (Uea I J + Ueb I J))) ^ n * boys n (Uea I J * Ueb I J / (Uea I J + Ueb I J) * Udz I J ^ 2)) = 2 * π ^ 2 * √(π / (Uea I J + Ueb I J)) / (Uea I J * Ueb I J) * ((-2 * (Uea I J * Ueb I J / (Uea I J + Ueb I J))) ^ n * boys n (Uea I J * Ueb I J / (Uea I J + Ueb I J) * Udz I J ^ 2))
  · norm_num
theorem Ueri_eq (F : UM.Facts) (I J k l x1 y1 x2 y2 x3 y3 x4 y4) : Ueri I J k l (x1 + x2) (x3 + x4) (y1 + y2) (y3 + y4) =
    G4 UK (pr (Upa I) x1 y1 (Uza I k)) (pr (Upa J) x2 y2 (Uza J l)) (pr (Upb I) x3 y3 (Uzb I k)) (pr (Upb J) x4 y4 (Uzb J l)) := by
  have this (t n) : UR I J t n = ∑ m ∈ range (t + 1), qm_gauss_coefficient t m (Udz I J) * Urad (Uea I J) (Ueb I J) (Udz I J ^ 2) (n + m) := by
    rw [UR_eq]; refine sc fun m _ => ?_
    --> m : ℕ;  x✝ : m < t + 1
    --> ⊢ (if 2 * m < t then 0 else gct t m * Udz I J ^ (2 * m - t) * UF I J (n + m)) = …
    rw [gct_eq, UF_rad]; split_ifs with h
    --> h : 2 * m < t  ⊢ 0 = gct t m * Udz I J ^ (2 * m - t) * Urad (Uea I J) (Ueb I J) (Udz I J ^ 2) (n + m)
    · simp [gct_zero (.inr h)]
    --> h : ¬2 * m < t
    --> ⊢ gct t m * Udz I J ^ (2 * m - t) * … = gct t m * Udz I J ^ (2 * m - t) * Urad (Uea I J) (Ueb I J) (Udz I J ^ 2) (n + m)
    · rfl
  rw [G4_pr (URad F)]; simp only [Ueri, UQ_eq, UQ_raw, this, LL, Udz, Uea, Ueb]
def Ub (a : ℕ) : V := pr (Ups a) (Upx a) (Upy a) (Upz a)
def Uo (p : ℕ) : V := lc (Ucn p) (UC p) fun k => Ub (Ucl p + k)
theorem Ug_eq (F : UM.Facts) {p q r s} (hp : p < Un) (hq : q < Un) (hr : r < Un) (hs : s < Un) : Ug p q r s = G4 UK (Uo p) (Uo q) (Uo r) (Uo s) := by
  let Q (f : ℕ → ℕ → ℕ → ℕ → ℝ) := ∀ a < Unp, ∀ b < Unp, ∀ c < Unp, ∀ d < Unp, f a b c d = G4 UK (Ub a) (Ub b) (Ub c) (Ub d)
  have it {c : Prop} [Decidable c] {x y z : ℝ} (h : x = z) (k : y = z) : (if c then x else y) = z := by simp [h, k]
  have e1 : Q Ue1 := fun a ha b hb c hc d hd => by simp only [Ue1, Ueri_eq F, F.1 a ha c hc, F.1 b hb d hd, Ub]
  have e2 : Q Ue2 := fun a ha b hb c hc d hd => it (e1 _ ha _ hb _ hc _ hd) ((e1 _ hc _ hd _ ha _ hb).trans (G4_ex ..))
  have e3 : Q Ue3 := fun a ha b hb c hc d hd => it (e2 _ ha _ hb _ hc _ hd) ((e2 _ ha _ hb _ hd _ hc).trans (G4_34 ..))
  have t0 : Q UT0 := fun a ha b hb c hc d hd => (UT0_eq ..).trans (it (e3 _ ha _ hb _ hc _ hd) ((e3 _ hb _ ha _ hc _ hd).trans (G4_12 ..)))
  have s1 : Q Us1 := fun a ha b hb c hc d hd => it (t0 _ ha _ hb _ hc _ hd) ((t0 _ hc _ hd _ ha _ hb).trans (G4_ex ..))
  have s2 : Q Us2 := fun a ha b hb c hc d hd => it (s1 _ ha _ hb _ hc _ hd) ((s1 _ ha _ hb _ hd _ hc).trans (G4_34 ..))
  have t2 {a b r s} (ha : a < Unp) (hb : b < Unp) (hr : r < Un) (hs : s < Un) : UT2 a b s r = G4 UK (Ub a) (Ub b) (Uo r) (Uo s) := by
    rw [UT2_eq, Uo, G4_3]; refine sc fun k hk => congrArg _ ?_
    --> k : ℕ;  hk : k < Ucn r  ⊢ UT1 a b (Ucl r + k) s = G4 UK (Ub a) (Ub b) (Ub (Ucl r + k)) (Uo s)
    rw [UT1_eq, Uo, G4_4]; /-> ⊢ UT1_raw a b (Ucl r + k) s = ∑ i ∈ range (Ucn s), UC s i * G4 UK (Ub a) (Ub b) (Ub (Ucl r + k)) (Ub (Ucl s + i)) -/ exact sc fun l hl => congrArg _ (s2 _ ha _ hb _ (F.2.1 r hr k hk).1 _ (F.2.1 s hs l hl).1)
  have t4 {p q r s} (hp : p < Un) (hq : q < Un) (hr : r < Un) (hs : s < Un) : UT4 s r q p = G4 UK (Uo p) (Uo q) (Uo r) (Uo s) := by
    rw [UT4_eq, Uo, G4_1]; refine sc fun k hk => congrArg _ ?_
    --> k : ℕ;  hk : k < Ucn p  ⊢ UT3 s r (Ucl p + k) q = G4 UK (Ub (Ucl p + k)) (Uo q) (Uo r) (Uo s)
    rw [UT3_eq, Uo, G4_2]; refine sc fun l hl => congrArg _ ?_
    --> l : ℕ;  hl : l < Ucn q
    --> ⊢ Us3 (Ucl p + k) (Ucl q + l) s r = G4 UK (Ub (Ucl p + k)) (Ub (Ucl q + l)) (Uo r) (Uo s)
    have a := (F.2.1 p hp k hk).1
    --> a : Ucl p + k < Unp
    have b := (F.2.1 q hq l hl).1
    --> b : Ucl q + l < Unp
    exact it (t2 a b hr hs) ((t2 b a hr hs).trans (G4_12 ..))
  have g1 {p q r s} (hp : p < Un) (hq : q < Un) (hr : r < Un) (hs : s < Un) : Ug1 p q r s = _ := it (t4 hp hq hr hs) ((t4 hr hs hp hq).trans (G4_ex ..))
  --> g1 : ∀ {p q r s : ℕ}, p < Un → q < Un → r < Un → s < Un → Ug1 p q r s = G4 UK (Uo p) (Uo q) (Uo r) (Uo s)
  have g2 {p q r s} (hp : p < Un) (hq : q < Un) (hr : r < Un) (hs : s < Un) : Ug2 p q r s = _ := it (g1 hp hq hr hs) ((g1 hp hq hs hr).trans (G4_34 ..))
  --> g2 : ∀ {p q r s : ℕ}, p < Un → q < Un → r < Un → s < Un → Ug2 p q r s = G4 UK (Uo p) (Uo q) (Uo r) (Uo s)
  exact it (g2 hp hq hr hs) ((g2 hq hp hr hs).trans (G4_12 ..))
theorem Ug_zero (F : UM.Facts) {p q r s} (hp : p < Un) (hq : q < Un) (hr : r < Un) (hs : s < Un)
    (h : x3 (Uoc p) (Uoc r) 0 ≠ x3 (Uoc q) (Uoc s) 0) : G4 UK (Uo p) (Uo q) (Uo r) (Uo s) = 0 := by
  unfold Uo x3 at *
  --> h : (Uoc p + Uoc r + 0) % 2 + 2 * ((Uoc p / 2 + Uoc r / 2 + 0 / 2) % 2) ≠ (Uoc q + Uoc s + 0) % 2 + 2 * ((Uoc q / 2 + Uoc s / 2 + 0 / 2) % 2)
  --> ⊢ G4 UK (lc (Ucn p) (UC p) fun k => Ub (Ucl p + k)) (lc (Ucn q) (UC q) fun k => Ub (Ucl q + k)) (lc (Ucn r) (UC r) fun k => Ub (Ucl r + k)) (lc (Ucn s) (UC s) fun k => Ub (Ucl s + k)) = 0
  rw [G4_1]; refine sz fun i hi => mul_eq_zero_of_right _ ?_
  --> i : ℕ;  hi : i < Ucn p  ⊢ G4 UK (Ub (Ucl p + i)) … … … = 0
  rw [G4_2]; refine sz fun j hj => mul_eq_zero_of_right _ ?_
  --> j : ℕ;  hj : j < Ucn q  ⊢ G4 UK (Ub (Ucl p + i)) (Ub (Ucl q + j)) … … = 0
  rw [G4_3]; refine sz fun k hk => mul_eq_zero_of_right _ ?_
  --> k : ℕ;  hk : k < Ucn r
  --> ⊢ G4 UK (Ub (Ucl p + i)) (Ub (Ucl q + j)) (Ub (Ucl r + k)) (lc (Ucn s) (UC s) fun k => Ub (Ucl s + k)) = 0
  rw [G4_4]; refine sz fun l hl => mul_eq_zero_of_right _ (G4_odd (URad F) ?_)
  --> l : ℕ;  hl : l < Ucn s
  --> ⊢ (Upx (Ucl p + i) + Upx (Ucl q + j) + (Upx (Ucl r + k) + Upx (Ucl s + l))) % 2 = 1 ∨ (Upy (Ucl p + i) + Upy (Ucl q + j) + (Upy (Ucl r + k) + Upy (Ucl s + l))) % 2 = 1
  have a := (F.2.1 p hp i hi).2; have b := (F.2.1 q hq j hj).2; have c := (F.2.1 r hr k hk).2; have d := (F.2.1 s hs l hl).2
  --> a : Upx (Ucl p + i) % 2 = Uoc p % 2 ∧ Upy (Ucl p + i) % 2 = Uoc p / 2
  --> b : Upx (Ucl q + j) % 2 = Uoc q % 2 ∧ Upy (Ucl q + j) % 2 = Uoc q / 2
  --> c : Upx (Ucl r + k) % 2 = Uoc r % 2 ∧ Upy (Ucl r + k) % 2 = Uoc r / 2
  --> d : Upx (Ucl s + l) % 2 = Uoc s % 2 ∧ Upy (Ucl s + l) % 2 = Uoc s / 2
  by_cases e : (Uoc p + Uoc r) % 2 = (Uoc q + Uoc s) % 2
  --> e : (Uoc p + Uoc r) % 2 = (Uoc q + Uoc s) % 2
  · right; simp only [add_zero, e, ← a.2, ← b.2, ← c.2, ← d.2] at h; clear * - h; /-> h : (Uoc q + Uoc s) % 2 + 2 * ((Upy (Ucl p + i) % 2 + Upy (Ucl r + k) % 2 + 0 / 2) % 2) ≠ (Uoc q + Uoc s) % 2 + 2 * ((Upy (Ucl q + j) % 2 + Upy (Ucl s + l) % 2 + 0 / 2) % 2)  ⊢ (Upy (Ucl p + i) + Upy (Ucl q + j) + (Upy (Ucl r + k) + Upy (Ucl s + l))) % 2 = 1 -/ omega
  --> e : ¬(Uoc p + Uoc r) % 2 = (Uoc q + Uoc s) % 2
  · left; replace a := a.1; replace b := b.1; replace c := c.1; replace d := d.1; clear * - a b c d e; /-> a : Upx (Ucl p + i) % 2 = Uoc p % 2;  b : Upx (Ucl q + j) % 2 = Uoc q % 2;  c : Upx (Ucl r + k) % 2 = Uoc r % 2;  d : Upx (Ucl s + l) % 2 = Uoc s % 2  ⊢ (Upx (Ucl p + i) + Upx (Ucl q + j) + (Upx (Ucl r + k) + Upx (Ucl s + l))) % 2 = 1 -/ omega
theorem nuclei_eq : nuclei = [(zn 0, ctr 0), (zn 1, ctr 1), (zn 2, ctr 2)] := by norm_num [nuclei, zn, ctr, cz]
theorem enuc_eq : nuclearRepulsion nuclei = enuc := by
  have this (A B) : ‖ctr A - ctr B‖ = |cz A - cz B| := by rw [← sqrt_sq (norm_nonneg _), nsq]; /-> ⊢ √((ctr A).ofLp 0 ^ 2 + (ctr A).ofLp 1 ^ 2 + ((ctr A).ofLp 2 - cz B) ^ 2) = |cz A - cz B| -/ simp [ctr, sqrt_sq_eq_abs]
  simp only [nuclei_eq, nuclearRepulsion, List.map, this]; /-> ⊢ [zn 0 * zn 1 / |cz 0 - cz 1|, zn 0 * zn 2 / |cz 0 - cz 2|].sum + ([zn 1 * zn 2 / |cz 1 - cz 2|].sum + ([].sum + 0)) = enuc -/ norm_num [enuc, zn, cz]
theorem Uo_eq (F : UM.Facts) {p} (hp : p < Un) : Uo p = lc Unp (UU p) Ub := by
  refine sum_of_injOn (s := range (Ucn p)) (t := range Unp) (Ucl p + ·) (fun _ _ _ _ h => by simpa using h) (fun k hk => by simpa using (F.2.1 p hp k (by simpa using hk)).1)
    (fun a ha h => ?_) fun _ _ => rfl
  --> a : ℕ;  ha : a ∈ range Unp;  h : a ∉ (fun x => Ucl p + x) '' ↑(range (Ucn p))  ⊢ UU p a • Ub a = 0
  rcases F.2.2.2.1 p hp a (mem_range.1 ha) with e | e
  --> e : Ucl p ≤ a ∧ a < Ucl p + Ucn p
  · exact (h ⟨a - Ucl p, by simp; omega, by simp only; omega⟩).elim
  --> e : UU p a = 0
  · simp [e]
theorem Uo_on (F : UM.Facts) {p q} (hp : p < Un) (hq : q < Un) : ip (Uo p) (Uo q) = dl p q := by
  rw [Uo_eq F hp, Uo_eq F hq]
  --> ⊢ (ip (lc Unp (UU p) Ub)) (lc Unp (UU q) Ub) = dl p q
  refine gram Ub US Uraw UW UU (fun a _ b _ => ?_) (fun j _ i _ => by rw [UW]; rfl) (fun i p => by rw [UU]) (by simpa using F.2.2.1) p hp q hq
  --> a : ℕ;  x✝¹ : a < Unp;  b : ℕ;  x✝ : b < Unp  ⊢ (ip (Ub a)) (Ub b) = US a b
  simp only [ip_apply, Ub, pr, mk_f]; rw [gto_overlap (add_pos (sx_pos _) (sx_pos _))]
  --> ⊢ ∏ k, qm_overlap (sx (Ups a)) ((ctr (Ups a % 3)).ofLp k) (![Upx a, Upy a, Upz a] k) (sx (Ups b)) ((ctr (Ups b % 3)).ofLp k) (![Upx b, Upy b, Upz b] k) = US a b
  simp [Fin.prod_univ_three, US, Uov, Uz, Ul, ctr]
theorem Uo_h (F : UM.Facts) {p q} (hp : p < Un) (hq : q < Un) :
    form₁ (fun y => -(nuclei.map fun n => n.1 / ‖y - n.2‖).sum) (Uo p).f (Uo q).f = ∑ a ∈ range Unp, UU p a * UhC q a := by
  show ofExp _ (elements_molecule 1 1 nuclei).one (Uo p) (Uo q) = _
  --> ⊢ ((ofExp (form₁ fun y => …) ⋯) (Uo p)) (Uo q) = ∑ a ∈ range Unp, UU p a * UhC q a
  rw [Uo_eq F hp, Uo_eq F hq, lc_bil, qf_eq]
  --> ⊢ ∑ i ∈ range Unp, UU p i * ∑ j ∈ range Unp, UU q j * (… (Ub i)) (Ub j) = ∑ a ∈ range Unp, UU p a * UhC q a
  refine sc fun a _ => congrArg _ <| sc fun b _ => congrArg _ ?_
  --> a : ℕ;  x✝¹ : a < Unp;  b : ℕ;  x✝ : b < Unp
  --> ⊢ ((ofExp (form₁ fun y => -(List.map (fun n => n.1 / ‖y - n.2‖) nuclei).sum) ⋯) (Ub a)) (Ub b) = Uhp a b
  have P := add_pos (sx_pos (Ups a)) (sx_pos (Ups b))
  --> P : 0 < sx (Ups a) + sx (Ups b)
  have e (y : Space) : (nuclei.map fun n => n.1 / ‖y - n.2‖).sum = ∑ A ∈ range 3, zn A * (1 / ‖y - ctr A‖) := by
    simp [nuclei_eq, sum_range_succ]; /-> ⊢ zn 0 / ‖y - ctr 0‖ + (zn 1 / ‖y - ctr 1‖ + zn 2 / ‖y - ctr 2‖) = zn 0 * ‖y - ctr 0‖⁻¹ + zn 1 * ‖y - ctr 1‖⁻¹ + zn 2 * ‖y - ctr 2‖⁻¹ -/ ring
  show form₁ _ (Ub a).f (Ub b).f = _
  --> ⊢ form₁ (fun y => -(List.map (fun n => n.1 / ‖y - n.2‖) nuclei).sum) (TV.f (Ub a)) (TV.f (Ub b)) = Uhp a b
  simp only [e]; rw [form₁_eq (by fun_prop) (Ub a).trial (Ub b).trial]
  --> ⊢ ∑ k, (∫ (x : Space), pd (unit k) (fun x => TV.f (Ub a) x) x * pd (unit k) (fun x => TV.f (Ub b) x) x) / 2 + ∫ (x : Space), (-∑ A ∈ range 3, zn A * (1 / ‖x - ctr A‖)) * (TV.f (Ub a) x * TV.f (Ub b) x) = Uhp a b
  simp only [neg_mul, sum_mul, integral_neg, mul_assoc (zn _), ← sub_eq_add_neg]
  --> ⊢ … - ∫ (a_1 : Space), ∑ x ∈ range 3, zn x * (1 / ‖a_1 - ctr x‖ * (TV.f (Ub a) a_1 * TV.f (Ub b) a_1)) = Uhp a b
  rw [integral_finsetSum _ fun A _ => (wint (by fun_prop) _ _).const_mul _]
  --> ⊢ … - ∑ i ∈ range 3, ∫ (a_1 : Space), zn i * (1 / ‖a_1 - ctr i‖ * (TV.f (Ub a) a_1 * TV.f (Ub b) a_1)) = Uhp a b
  simp only [integral_const_mul, Ub, pr, mk_f, gto_coulomb P, gto_slopes P, Uhp]; congr 1
  · simp [Fin.prod_univ_three, Fin.sum_univ_three, Usl, Uov, Uz, Ul, ctr]; ring
  --> ⊢ ∑ i ∈ range 3, zn i * (2 * π / (sx (Ups a) + sx (Ups b)) * hermiteSum (sx (Ups a)) (ctr (Ups a % 3)) ![Upx a, Upy a, Upz a] (sx (Ups b)) (ctr (Ups b % 3)) ![Upx b, Upy b, Upz b] fun t => hermiteCoulomb 0 (sx (Ups a) + sx (Ups b)) t (productCentre (sx (Ups a)) (ctr (Ups a % 3)) (sx (Ups b)) (ctr (Ups b % 3)) - ctr i)) = ∑ A ∈ range 3, zn A * Uat a b A
  · simp [Uat, hermiteSum, hermiteCoulomb_eq, Upr, Uz, Ul, ctr, productCentre, pcz]
def ucf : List ℕ → List ℕ → ℝ
  | [], [] => u0
  | [a], [i] => u1 a i
  | [a, b], [i, j] => u2 a b i j
  | _, _ => 0
def Ucf : Cf where
  c := ucf
  pa a b h := by rcases h with _ | ⟨i, _ | ⟨j, _ | _⟩⟩ <;> simp [ucf, u2]; /-> i j : ℕ  ⊢ ue a b i j - ue b a i j - ue a b j i + ue b a j i = -ue a b j i + (ue b a j i - (ue b a i j - ue a b i j)) -/ ring
  ha l a b := by rcases l with _ | ⟨i, _ | ⟨j, _ | _⟩⟩ <;> simp [ucf, u2]; /-> i j : ℕ  ⊢ ue i j a b - ue j i a b - ue i j b a + ue j i b a = -ue j i a b + (ue i j a b - (ue i j b a - ue j i b a)) -/ ring
  pt := by simp [ucf]
  ht := by simp [ucf]
theorem Ucf_c : Ucf.c = ucf := rfl
theorem cre_ann (l i v) : cre l (ann i v) = udl i l • v - ann i (cre l v) := by simp [ann_cre, udl]
theorem dot_ann {i} (h : i < 13) (u v) : dot (13 + Unv) u (ann i v) = dot (13 + Unv) (cre i u) v := (dot_cre (by omega) u v).symm
theorem dot_anns {i j} (hi : i < 13) (hj : j < 13) (u v) :
    dot (13 + Unv) (ann i u) (ann j v) = udl i j * dot (13 + Unv) u v - dot (13 + Unv) (cre j u) (cre i v) := by
  rw [dot_ann hj, cre_ann]; /-> ⊢ ((dot (13 + Unv)) (udl i j • u - (ann i) ((cre j) u))) v = … -/ simp [(carH Unv).adj i hi]
theorem UN_eq : dot (13 + Unv) (Ucf.v Unv) (Ucf.v Unv) = UN 0 := by simp [Cf.v_dot, SS, Ucf_c, ucf, UN]
theorem Uvv_eq {a b} (ha : a < Unv) (hb : b < Unv) : dot (13 + Unv) (ann (13 + a) (Ucf.v Unv)) (ann (13 + b) (Ucf.v Unv)) = Uvv a b := by
  simp only [Cf.v_p, ha, hb, Cf.v_dot]; /-> ⊢ (SS Unv fun l => SS 13 fun h => (Ucf.p a).c l h * (Ucf.p b).c l h) = Uvv a b -/ simp [SS, Ucf_c, ucf, Cf.p, Uvv]
theorem Uvo_eq {a i} (ha : a < Unv) (hi : i < 13) : dot (13 + Unv) (cre i (ann (13 + a) (Ucf.v Unv))) (Ucf.v Unv) = Uvo a i := by
  simp only [Cf.v_p, Cf.v_h, ha, hi, Cf.v_dot]; /-> ⊢ (SS Unv fun l => SS 13 fun h => ((Ucf.p a).h i).c l h * Ucf.c l h) = Uvo a i -/ simp [SS, Ucf_c, ucf, Cf.p, Cf.h, Uvo, sub_eq_add_neg]
theorem Uoo_eq {i j} (hi : i < 13) (hj : j < 13) : dot (13 + Unv) (cre i (Ucf.v Unv)) (cre j (Ucf.v Unv)) = Uoo i j := by
  simp only [Cf.v_h, hi, hj, Cf.v_dot]; /-> ⊢ (SS Unv fun l => SS 13 fun h => (Ucf.h i).c l h * (Ucf.h j).c l h) = Uoo i j -/ simp [SS, Ucf_c, ucf, Cf.h, Uoo]
theorem Usplit {p} (h : p < 13 + Unv) (k : ¬p < 13) : ∃ a < Unv, p = 13 + a := ⟨p - 13, by omega, by omega⟩
theorem Ud1_eq {p q} (hp : p < 13 + Unv) (hq : q < 13 + Unv) : dot (13 + Unv) (ann p (Ucf.v Unv)) (ann q (Ucf.v Unv)) = Ud1 p q := by
  unfold Ud1; split_ifs with h k k
  --> h : p < 13;  k : q < 13
  --> ⊢ ((dot (13 + Unv)) ((ann p) (Ucf.v Unv))) ((ann q) (Ucf.v Unv)) = udl p q * UN 0 - Uoo q p
  · rw [dot_anns h k, UN_eq, Uoo_eq k h]
  --> h : p < 13;  k : ¬q < 13
  --> ⊢ ((dot (13 + Unv)) ((ann p) (Ucf.v Unv))) ((ann q) (Ucf.v Unv)) = Uvo (q - 13) p
  · obtain ⟨a, ha, rfl⟩ := Usplit hq k; rw [dot_comm, dot_ann h, Uvo_eq ha h]; /-> a : ℕ;  ha : a < Unv;  hq : 13 + a < 13 + Unv;  k : ¬13 + a < 13  ⊢ Uvo a p = Uvo (13 + a - 13) p -/ simp
  --> h : ¬p < 13;  k : q < 13
  --> ⊢ ((dot (13 + Unv)) ((ann p) (Ucf.v Unv))) ((ann q) (Ucf.v Unv)) = Uvo (p - 13) q
  · obtain ⟨a, ha, rfl⟩ := Usplit hp h; rw [dot_ann k, Uvo_eq ha k]; /-> a : ℕ;  ha : a < Unv;  hp : 13 + a < 13 + Unv;  h : ¬13 + a < 13  ⊢ Uvo a q = Uvo (13 + a - 13) q -/ simp
  --> h : ¬p < 13;  k : ¬q < 13
  --> ⊢ ((dot (13 + Unv)) ((ann p) (Ucf.v Unv))) ((ann q) (Ucf.v Unv)) = Uvv (p - 13) (q - 13)
  · obtain ⟨a, ha, rfl⟩ := Usplit hp h; obtain ⟨b, hb, rfl⟩ := Usplit hq k; rw [Uvv_eq ha hb]; /-> a : ℕ;  ha : a < Unv;  hp : 13 + a < 13 + Unv;  h : ¬13 + a < 13;  b : ℕ;  hb : b < Unv;  hq : 13 + b < 13 + Unv;  k : ¬13 + b < 13  ⊢ Uvv a b = Uvv (13 + a - 13) (13 + b - 13) -/ simp
def UD (p r q s : ℕ) : ℝ := dot (13 + Unv) (ann r (ann p (Ucf.v Unv))) (ann s (ann q (Ucf.v Unv)))
theorem Udv_eq {p r q s} (hp : p < 13 + Unv) (hr : r < p) (hq : q < 13 + Unv) (hs : s < q) (h : 13 ≤ r) : UD p r q s = Udv (p - 13) (r - 13) q s := by
  obtain ⟨a, ha, rfl⟩ := Usplit hp (by omega); obtain ⟨b, hb, rfl⟩ := Usplit (hr.trans hp) (by omega)
  --> a : ℕ;  ha : a < Unv;  hp : 13 + a < 13 + Unv;  b : ℕ;  hb : b < Unv;  h : 13 ≤ 13 + b
  --> hr : 13 + b < 13 + a  ⊢ UD (13 + a) (13 + b) q s = Udv (13 + a - 13) (13 + b - 13) q s
  unfold Udv UD; split_ifs with k l
  --> k : q < 13
  --> ⊢ ((dot (13 + Unv)) ((ann (13 + b)) ((ann (13 + a)) (Ucf.v Unv)))) ((ann s) ((ann q) (Ucf.v Unv))) = u2 (13 + a - 13) (13 + b - 13) s q * u0
  · have l := hs.trans k
    --> l : s < 13
    rw [dot_ann l, dot_ann k]; simp only [Cf.v_p, Cf.v_h, ha, hb, k, l, Cf.v_dot]; /-> ⊢ (SS Unv fun l => SS 13 fun h => ((((Ucf.p a).p b).h s).h q).c l h * Ucf.c l h) = … -/ simp [SS, Ucf_c, ucf, Cf.p, Cf.h]
  --> k : ¬q < 13;  l : s < 13
  --> ⊢ ((dot (13 + Unv)) ((ann (13 + b)) ((ann (13 + a)) (Ucf.v Unv)))) ((ann s) ((ann q) (Ucf.v Unv))) = ∑ j ∈ range 13, u2 (13 + a - 13) (13 + b - 13) s j * u1 (q - 13) j
  · obtain ⟨c, hc, rfl⟩ := Usplit hq k
    --> c : ℕ;  hc : c < Unv;  hq : 13 + c < 13 + Unv;  hs : s < 13 + c;  k : ¬13 + c < 13
    --> ⊢ … ((ann s) ((ann (13 + c)) (Ucf.v Unv))) = ∑ j ∈ range 13, u2 (13 + a - 13) (13 + b - 13) s j * u1 (13 + c - 13) j
    rw [dot_ann l]; simp only [Cf.v_p, Cf.v_h, ha, hb, hc, l, Cf.v_dot]; /-> ⊢ (SS Unv fun l => SS 13 fun h => (((Ucf.p a).p b).h s).c l h * (Ucf.p c).c l h) = … -/ simp [SS, Ucf_c, ucf, Cf.p, Cf.h]
  --> k : ¬q < 13;  l : ¬s < 13
  --> ⊢ ((dot (13 + Unv)) ((ann (13 + b)) ((ann (13 + a)) (Ucf.v Unv)))) ((ann s) ((ann q) (Ucf.v Unv))) = ∑ i ∈ range 13, ∑ j ∈ range i, u2 (13 + a - 13) (13 + b - 13) i j * u2 (q - 13) (s - 13) i j
  · obtain ⟨c, hc, rfl⟩ := Usplit hq k; obtain ⟨d, hd, rfl⟩ := Usplit (hs.trans hq) l
    --> c : ℕ;  hc : c < Unv;  hq : 13 + c < 13 + Unv;  k : ¬13 + c < 13;  d : ℕ;  hd : d < Unv
    --> l : ¬13 + d < 13;  hs : 13 + d < 13 + c
    --> ⊢ … ((ann (13 + d)) ((ann (13 + c)) (Ucf.v Unv))) = ∑ i ∈ range 13, ∑ j ∈ range i, u2 (13 + a - 13) (13 + b - 13) i j * u2 (13 + c - 13) (13 + d - 13) i j
    simp only [Cf.v_p, ha, hb, hc, hd, Cf.v_dot]; /-> ⊢ (SS Unv fun l => SS 13 fun h => ((Ucf.p a).p b).c l h * ((Ucf.p c).p d).c l h) = … -/ simp [SS, Ucf_c, ucf, Cf.p]
theorem Udm_eq {p r q s} (hp : p < 13 + Unv) (hr : r < 13) (hq : q < 13 + Unv) (hs : s < 13) (h : 13 ≤ p) : UD p r q s = Udm (p - 13) r q s := by
  obtain ⟨a, ha, rfl⟩ := Usplit hp (by omega)
  --> a : ℕ;  ha : a < Unv;  hp : 13 + a < 13 + Unv;  h : 13 ≤ 13 + a
  --> ⊢ UD (13 + a) r q s = Udm (13 + a - 13) r q s
  rw [Udm, UD, dot_anns hr hs]; split_ifs with k
  --> k : q < 13
  --> ⊢ udl r s * ((dot (13 + Unv)) ((ann (13 + a)) (Ucf.v Unv))) ((ann q) (Ucf.v Unv)) - ((dot (13 + Unv)) ((cre s) ((ann (13 + a)) (Ucf.v Unv)))) ((cre r) ((ann q) (Ucf.v Unv))) = udl r s * Uvo (13 + a - 13) q - udl q r * Uvo (13 + a - 13) s - ∑ c ∈ range Unv, u2 (13 + a - 13) c s q * u1 c r
  · rw [cre_ann r q, map_sub, map_smul, dot_ann k, dot_ann k, Uvo_eq ha k, Uvo_eq ha hs]
    --> ⊢ udl r s * Uvo a q - (udl q r • Uvo a s - ((dot (13 + Unv)) ((cre q) …)) ((cre r) (Ucf.v Unv))) = …
    simp only [Cf.v_p, Cf.v_h, ha, hr, hs, k, Cf.v_dot]; simp [SS, Ucf_c, ucf, Cf.p, Cf.h]; /-> ⊢ udl r s * Uvo a q - (udl q r * Uvo a s + ∑ x ∈ range Unv, u2 a x s q * u1 x r) = udl r s * Uvo a q - udl q r * Uvo a s - ∑ x ∈ range Unv, u2 a x s q * u1 x r -/ ring
  --> k : ¬q < 13
  --> ⊢ udl r s * ((dot (13 + Unv)) ((ann (13 + a)) (Ucf.v Unv))) ((ann q) (Ucf.v Unv)) - ((dot (13 + Unv)) ((cre s) ((ann (13 + a)) (Ucf.v Unv)))) ((cre r) ((ann q) (Ucf.v Unv))) = udl r s * Uvv (13 + a - 13) (q - 13) - u1 (13 + a - 13) s * u1 (q - 13) r - ∑ c ∈ range Unv, ∑ k ∈ range 13, u2 (13 + a - 13) c s k * u2 (q - 13) c r k
  · obtain ⟨c, hc, rfl⟩ := Usplit hq k
    --> c : ℕ;  hc : c < Unv;  hq : 13 + c < 13 + Unv;  k : ¬13 + c < 13
    --> ⊢ udl r s * … ((ann (13 + c)) (Ucf.v Unv)) - … ((cre r) ((ann (13 + c)) (Ucf.v Unv))) = udl r s * Uvv (13 + a - 13) (13 + c - 13) - u1 (13 + a - 13) s * u1 (13 + c - 13) r - ∑ c_1 ∈ range Unv, ∑ k ∈ range 13, u2 (13 + a - 13) c_1 s k * u2 (13 + c - 13) c_1 r k
    rw [Uvv_eq ha hc]; simp only [Cf.v_p, Cf.v_h, ha, hr, hs, hc, Cf.v_dot]; simp [SS, Ucf_c, ucf, Cf.p, Cf.h]; /-> ⊢ udl r s * Uvv a c - (u1 a s * u1 c r + ∑ a_1 ∈ range Unv, ∑ x ∈ range 13, u2 a a_1 s x * u2 c a_1 r x) = udl r s * Uvv a c - u1 a s * u1 c r - ∑ x ∈ range Unv, ∑ x_1 ∈ range 13, u2 a x s x_1 * u2 c x r x_1 -/ ring
theorem Ud2_eq {p r q s} (hp : p < 13 + Unv) (hr : r < p) (hq : q < 13 + Unv) (hs : s < q) : UD p r q s = Ud2 p r q s := by
  have sy : UD p r q s = UD q s p r := dot_comm ..
  unfold Ud2; split_ifs with a b c d
  --> a : 13 ≤ r  ⊢ UD p r q s = Udv (p - 13) (r - 13) q s
  · exact Udv_eq hp hr hq hs a
  --> a : ¬13 ≤ r;  b : 13 ≤ s  ⊢ UD p r q s = Udv (q - 13) (s - 13) p r
  · exact sy.trans (Udv_eq hq hs hp hr b)
  --> a : ¬13 ≤ r;  b : ¬13 ≤ s;  c : 13 ≤ p  ⊢ UD p r q s = Udm (p - 13) r q s
  · exact Udm_eq hp (by omega) hq (by omega) c
  --> a : ¬13 ≤ r;  b : ¬13 ≤ s;  c : ¬13 ≤ p;  d : 13 ≤ q  ⊢ UD p r q s = Udm (q - 13) s p r
  · exact sy.trans (Udm_eq hq (by omega) hp (by omega) d)
  --> a : ¬13 ≤ r;  b : ¬13 ≤ s;  c : ¬13 ≤ p;  d : ¬13 ≤ q  ⊢ UD p r q s = Udo p r q s
  rw [not_le] at a b c d
  --> a : r < 13;  b : s < 13;  c : p < 13;  d : q < 13
  rw [UD, dot_anns a b]
  --> ⊢ udl r s * ((dot (13 + Unv)) ((ann p) (Ucf.v Unv))) ((ann q) (Ucf.v Unv)) - ((dot (13 + Unv)) ((cre s) ((ann p) (Ucf.v Unv)))) ((cre r) ((ann q) (Ucf.v Unv))) = Udo p r q s
  simp only [cre_ann, map_sub, map_smul, LinearMap.sub_apply, LinearMap.smul_apply, dot_anns c d]
  simp only [dot_ann d, (carH Unv).adj p c, UN_eq, Uoo_eq, a, b, c, d]
  --> ⊢ udl r s * (udl p q * UN 0 - Uoo q p) - (udl q r • (udl p s • UN 0 - Uoo s p) - (udl p s • Uoo q r - (udl p q * Uoo s r - ((dot (13 + Unv)) ((cre q) ((cre s) (Ucf.v Unv)))) ((cre p) ((cre r) (Ucf.v Unv)))))) = Udo p r q s
  simp only [Cf.v_h, a, b, c, d, Cf.v_dot]; simp [SS, Ucf_c, ucf, Cf.h, Udo]; /-> ⊢ … - (udl q r * (udl p s * UN 0 - Uoo s p) - (udl p s * Uoo q r - (udl p q * Uoo s r - ∑ x ∈ range Unv, ∑ b ∈ range x, u2 x b s q * u2 x b r p))) = udl r s * (udl p q * UN 0 - Uoo q p) - udl p s * udl q r * UN 0 + udl p s * Uoo q r + udl q r * Uoo s p - udl p q * Uoo s r + ∑ x ∈ range Unv, ∑ b ∈ range x, u2 x b s q * u2 x b r p -/ ring
theorem Usector (F : UM.Facts) : Ucf.v Unv ∈ sector (13 + Unv) Usp 7 6 := by
  have B : basis (range 13) ∈ sector (13 + Unv) Usp 7 6 := by
    have this (k) : {p ∈ range 13 | Usp p = k} = {p ∈ range 13 | (if p < 7 then 0 else 1) = k} :=
      filter_congr fun p h => by rw [F.2.2.2.2.2.1 p (mem_range.1 h)]
    exact basis_mem ⟨by simp, by simp, by rw [this]; decide, by rw [this]; /-> ⊢ #({p ∈ range 13 | (if p < 7 then 0 else 1) = 1}) = 6 -/ decide⟩
  have D {a b i j} (ha : a ∈ range Unv) (hb : b ∈ range Unv) (hi : i ∈ range 13) (h : Usp (13 + a) = Usp i ∧ Usp (13 + b) = Usp j) :
      cre (13 + a) (cre (13 + b) (ann i (ann j (basis (range 13))))) ∈ sector (13 + Unv) Usp 7 6 := by
    rw [mem_range] at ha hb hi
    --> ha : a < Unv;  hb : b < Unv;  hi : i < 13
    have := excite_mem (excite_mem B (by omega) h.2) (by omega) h.1
    --> this : (cre (13 + a)) ((ann i) ((cre (13 + b)) ((ann j) (basis (range 13))))) ∈ sector (13 + Unv) Usp 7 6
    rwa [ann_cre, if_neg (by omega), zero_sub, map_neg, neg_mem_iff] at this
  simp only [Cf.v, Hst, St, Ucf_c, ucf, zero_smul, map_zero, sum_const_zero, smul_zero, add_zero, zero_add, map_add, map_sum, map_smul]
  --> ⊢ u0 • basis (range 13) + ∑ x ∈ range Unv, (∑ x_1 ∈ range 13, u1 x x_1 • (cre (13 + x)) ((ann x_1) (basis (range 13))) + (1 / 2) • ∑ x_1 ∈ range Unv, ∑ x_2 ∈ range 13, (1 / 2) • ∑ x_3 ∈ range 13, u2 x x_1 x_2 x_3 • (cre (13 + x)) ((cre (13 + x_1)) ((ann x_2) ((ann x_3) (basis (range 13)))))) ∈ sector (13 + Unv) Usp 7 6
  refine add_mem (Submodule.smul_mem _ _ B) <| sum_mem fun a ha => add_mem (sum_mem fun i hi => ?_) <| Submodule.smul_mem _ _ <|
    sum_mem fun b hb => sum_mem fun i hi => Submodule.smul_mem _ _ <| sum_mem fun j hj => ?_
  --> a : ℕ;  ha : a ∈ range Unv;  i : ℕ;  hi : i ∈ range 13
  --> ⊢ u1 a i • (cre (13 + a)) ((ann i) (basis (range 13))) ∈ sector (13 + Unv) Usp 7 6
  · unfold u1; split_ifs with h
    --> h : Usp (13 + a) = Usp i
    --> ⊢ ud1 a i • (cre (13 + a)) ((ann i) (basis (range 13))) ∈ sector (13 + Unv) Usp 7 6
    · exact Submodule.smul_mem _ _ (excite_mem B (by simpa using ha) h)
    --> h : ¬Usp (13 + a) = Usp i
    --> ⊢ 0 • (cre (13 + a)) ((ann i) (basis (range 13))) ∈ sector (13 + Unv) Usp 7 6
    · simp
  --> a : ℕ;  ha : a ∈ range Unv;  b : ℕ;  hb : b ∈ range Unv;  i : ℕ;  hi : i ∈ range 13;  j : ℕ
  --> hj : j ∈ range 13
  --> ⊢ u2 a b i j • (cre (13 + a)) ((cre (13 + b)) ((ann i) ((ann j) (basis (range 13))))) ∈ sector (13 + Unv) Usp 7 6
  by_cases h : Usp (13 + a) = Usp i ∧ Usp (13 + b) = Usp j
  --> h : Usp (13 + a) = Usp i ∧ Usp (13 + b) = Usp j
  · exact Submodule.smul_mem _ _ (D ha hb hi h)
  --> h : ¬(Usp (13 + a) = Usp i ∧ Usp (13 + b) = Usp j)
  by_cases k : Usp (13 + a) = Usp j ∧ Usp (13 + b) = Usp i
  --> k : Usp (13 + a) = Usp j ∧ Usp (13 + b) = Usp i
  · rw [ann_ann, map_neg, map_neg]; /-> ⊢ u2 a b i j • -(cre (13 + a)) ((cre (13 + b)) ((ann j) ((ann i) (basis (range 13))))) ∈ sector (13 + Unv) Usp 7 6 -/ exact Submodule.smul_mem _ _ (neg_mem (D ha hb hj k))
  --> k : ¬(Usp (13 + a) = Usp j ∧ Usp (13 + b) = Usp i)
  simp [u2, ue, if_neg h, if_neg k, if_neg (mt And.symm h), if_neg (mt And.symm k)]
theorem upper_bound (F : UM.Facts) : quantity < upper := by
  have O := F.2.2.2.2.1
  --> O : ∀ p < 13 + Unv, ∀ q < 13 + Unv, Uorb p < Un ∧ (p = q ∨ Usp p ≠ Usp q ∨ Uorb p ≠ Uorb q)
  have o {p} (h : p < 13 + Unv) := (O p h p h).1
  --> o : ∀ {p : ℕ}, p < 13 + Unv → Uorb p < Un
  have hb : SpinOrbitals (13 + Unv) Usp fun p => (Uo (Uorb p)).f := ⟨fun _ _ => TV.trial _, fun p hp q hq h => by
    --> p : ℕ;  hp : p < 13 + Unv;  q : ℕ;  hq : q < 13 + Unv;  h : Usp p = Usp q
    --> ⊢ ∫ (y : Space), TV.f (Uo (Uorb p)) y * TV.f (Uo (Uorb q)) y = if p = q then 1 else 0
    rw [← ip_apply, Uo_on F (o hp) (o hq), dl]; have := (O p hp q hq).2; /-> this : p = q ∨ Usp p ≠ Usp q ∨ Uorb p ≠ Uorb q  ⊢ (if Uorb p = Uorb q then 1 else 0) = if p = q then 1 else 0 -/ exact if_congr (by clear * - this h; grind) rfl rfl⟩
  have S := Usector F
  --> S : Ucf.v Unv ∈ sector (13 + Unv) Usp 7 6
  have N : 0 < UN 0 := by
    have : 0 < u0 := by simpa using F.2.2.2.2.2.2.1
    simp only [UN, ← sq]; /-> ⊢ 0 < u0 ^ 2 + ∑ x ∈ range Unv, ∑ x_1 ∈ range 13, u1 x x_1 ^ 2 + ∑ x ∈ range Unv, ∑ x_1 ∈ range x, ∑ x_2 ∈ range 13, ∑ x_3 ∈ range x_2, u2 x x_1 x_2 x_3 ^ 2 -/ positivity
  refine (regular_molecule 13 7 nuclei).groundEnergy_lt ((smoothable_pauli 7).admits (trial_wave (N := 13) (up := 7) (v := Ucf.v Unv) hb) pauli_wave) ?_
  --> ⊢ (molecule 13 7 nuclei).energy (wave 13 7 (13 + Unv) Usp (fun p => TV.f (Uo (Uorb p))) (Ucf.v Unv)) < upper * ∫ (x : Config 13), wave 13 7 (13 + Unv) Usp (fun p => TV.f (Uo (Uorb p))) (Ucf.v Unv) x ^ 2
  simp only [sq]
  --> ⊢ … < upper * ∫ (x : Config 13), … * wave 13 7 (13 + Unv) Usp (fun p => TV.f (Uo (Uorb p))) (Ucf.v Unv) x
  rw [← form_self, element_wave (elements_molecule 13 7 nuclei) hb rfl S S, overlap_wave (N := 13) hb rfl S S, CI.element, UN_eq, enuc_eq]
  refine lt_of_eq_of_lt ?_ (mul_lt_mul_of_pos_right F.2.2.2.2.2.2.2.1 N)
  rw [Ufast_eq, Uen, add_mul, div_mul_cancel₀ _ N.ne', add_assoc]
  refine congrArg _ (congrArg₂ _ (sc fun p hp => sc fun q hq => ?_) (congrArg₂ _ ?_ (by norm_num)))
  --> p : ℕ;  hp : p < 13 + Unv;  q : ℕ;  hq : q < 13 + Unv
  --> ⊢ (if Usp p = Usp q then form₁ (fun y => -(List.map (fun n => n.1 / ‖y - n.2‖) nuclei).sum) (TV.f (Uo (Uorb p))) (TV.f (Uo (Uorb q))) else 0) * ((dot (13 + Unv)) ((ann p) (Ucf.v Unv))) ((ann q) (Ucf.v Unv)) = Uone p q
  · rw [Uo_h F (o hp) (o hq), Ud1_eq hp hq]; /-> ⊢ (if Usp p = Usp q then ∑ a ∈ range Unp, UU (Uorb p) a * UhC (Uorb q) a else 0) * Ud1 p q = Uone p q -/ simp only [Uone, Nat.cast_zero]
  --> ⊢ ∑ p ∈ range (13 + Unv), ∑ q ∈ range (13 + Unv), ∑ r ∈ range (13 + Unv), ∑ s ∈ range (13 + Unv), (if Usp p = Usp q ∧ Usp r = Usp s then ∫ (y : Space) (z : Space), (TV.f (Uo (Uorb p)) * TV.f (Uo (Uorb q))) y * (TV.f (Uo (Uorb r)) * TV.f (Uo (Uorb s))) z / ‖y - z‖ else 0) * ((dot (13 + Unv)) ((ann r) ((ann p) (Ucf.v Unv)))) ((ann s) ((ann q) (Ucf.v Unv))) = ∑ p ∈ range (13 + Unv), ∑ r ∈ range p, Utwo p r
  refine .trans (sc fun p hp => sc fun q hq => sc fun r hr => sc fun s hs => ?_) <|
    (fold4 _ Usg UD (fun p r q s => by simp [UD, ann_ann r p]) fun p r q s => by unfold UD; rw [← map_neg, ← ann_ann]).trans <| sc fun p hp => sc fun r hr => ?_
  --> p : ℕ;  hp : p < 13 + Unv;  q : ℕ;  hq : q < 13 + Unv;  r : ℕ;  hr : r < 13 + Unv;  s : ℕ
  --> hs : s < 13 + Unv  ⊢ … = Usg p q r s * UD p r q s
  · rw [Usg, Ug_eq F (o hp) (o hq) (o hr) (o hs), G4_eq]; /-> ⊢ … = (if Usp p = Usp q ∧ Usp r = Usp s then ∫ (x : Space) (y : Space), TV.f (Uo (Uorb p)) x * TV.f (Uo (Uorb q)) x * (TV.f (Uo (Uorb r)) y * TV.f (Uo (Uorb s)) y) * UK.K ‖x - y‖ else 0) * UD p r q s -/ simp only [Nat.cast_zero, UD, UK, Pi.mul_apply, div_eq_mul_inv]
  --> p : ℕ;  hp : p < 13 + Unv;  r : ℕ;  hr : r < p
  --> ⊢ ∑ q ∈ range (13 + Unv), ∑ s ∈ range q, (Usg p q r s + Usg r s p q - Usg p s r q - Usg r q p s) * UD p r q s = Utwo p r
  have z {p q r s} (hp : p < 13 + Unv) (hq : q < 13 + Unv) (hr : r < 13 + Unv) (hs : s < 13 + Unv) (h : Ukey p r ≠ Ukey q s) : Usg p q r s = 0 := by
    unfold Usg; split_ifs with e
    --> e : Usp p = Usp q ∧ Usp r = Usp s  ⊢ Ug (Uorb p) (Uorb q) (Uorb r) (Uorb s) = 0
    · rw [Ug_eq F (o hp) (o hq) (o hr) (o hs), Ug_zero F (o hp) (o hq) (o hr) (o hs) fun k => h (by simp only [Ukey, e, k])]
    --> e : ¬(Usp p = Usp q ∧ Usp r = Usp s)  ⊢ 0 = 0
    · simp
  have k (p r) : Ukey p r = Ukey r p := by simp only [Ukey, x3, add_comm]
  rw [Utwo, if_pos hr]; refine sc fun q hq => sc fun s hs => ?_
  --> q : ℕ;  hq : q < 13 + Unv;  s : ℕ;  hs : s < q
  --> ⊢ … = if Ukey p r = Ukey q s then (Usg p q r s + Usg r s p q - Usg p s r q - Usg r q p s) * Ud2 p r q s else 0
  have a := hr.trans hp; have b := hs.trans hq
  --> a : r < 13 + Unv;  b : s < 13 + Unv
  split_ifs with h
  --> h : Ukey p r = Ukey q s
  --> ⊢ (Usg p q r s + Usg r s p q - Usg p s r q - Usg r q p s) * UD p r q s = (Usg p q r s + Usg r s p q - Usg p s r q - Usg r q p s) * Ud2 p r q s
  · rw [Ud2_eq hp hr hq hs]
  --> h : ¬Ukey p r = Ukey q s  ⊢ (Usg p q r s + Usg r s p q - Usg p s r q - Usg r q p s) * UD p r q s = 0
  · rw [z hp hq a b h, z a b hp hq (by rwa [k r, k s]), z hp b a hq (by rwa [k s]), z a hq hp b (by rwa [k r])]; /-> ⊢ (0 + 0 - 0 - 0) * UD p r q s = 0 -/ simp
end Be
end
end

-- Module Prim
def Prim.Facts : Prop :=
  (∀ «k» : ℕ, «k» < (129 : ℕ) → (∀ «l» : ℕ, «l» < («k» + (1 : ℕ)) → ((Numerics.«trk» ((Numerics.«tri» «k») + «l»)) = «k»))) ∧
  (∀ «w» : ℕ, «w» < (3 : ℕ) → (∀ «t» : ℕ, «t» < (Numerics.«ntm» «w») → (((0 : ℝ) ≤ (Numerics.«tmg» «w» (0 : ℕ) «t»)) ∧ (((Numerics.«tgi» «w» (Numerics.«tgr» «w» «t»)) = «t») ∨ ((Numerics.«tmg» «w» (0 : ℕ) (Numerics.«tgi» «w» (Numerics.«tgr» «w» «t»))) = (Numerics.«tmg» «w» (0 : ℕ) «t»)))))) ∧
  (∀ «A» : ℕ, «A» < (3 : ℕ) → (∀ «k» : ℕ, «k» < (43 : ℕ) → ((0 : ℝ) ≤ (Numerics.«vg» «A» «k»)))) ∧
  True
section
noncomputable section
namespace Be
open QM Finset MeasureTheory Numerics
open scoped RealInnerProductSpace
theorem bpw_eq (w A u k t : ℕ) : bpw w A u k t = bpw_raw w A u k t := by
  refine ite_eq_right_iff.2 fun ⟨ha, hb, h0, h1, h2⟩ => ?_
  --> x✝ : (w * 3 + A) * 240 + u < 2160 ∧ k * bpw_s1 ((w * 3 + A) * 240 + u) + t < bpw_sz ((w * 3 + A) * 240 + u) ∧ A < 3 ∧ u < 240 ∧ t < bpw_s1 ((w * 3 + A) * 240 + u)
  --> ha : (w * 3 + A) * 240 + u < 2160
  --> hb : k * bpw_s1 ((w * 3 + A) * 240 + u) + t < bpw_sz ((w * 3 + A) * 240 + u);  h0 : A < 3
  --> h1 : u < 240;  h2 : t < bpw_s1 ((w * 3 + A) * 240 + u)
  --> ⊢ bpw_tab (bpw_off ((w * 3 + A) * 240 + u) + (k * bpw_s1 ((w * 3 + A) * 240 + u) + t)) = bpw_raw w A u k t
  simp only [bpw_tab, find_eq bpw_sz bpw_off bpw_find (fun _ => by rw [bpw_off]; rfl) (fun _ _ _ => by rw [bpw_find]) ha hb, Nat.add_sub_cancel_left, fdiv _ h0, fmod _ h0, fdiv _ h1, fmod _ h1, fdiv _ h2, fmod _ h2]
theorem qpw_eq (w e f n c : ℕ) : qpw w e f n c = qpw_raw w e f n c := by
  refine ite_eq_right_iff.2 fun ⟨ha, hb, h0, h1, h2⟩ => ?_
  --> x✝ : (w * 80 + e) * 80 + f < 19200 ∧ n * qpw_s1 ((w * 80 + e) * 80 + f) + c < qpw_sz ((w * 80 + e) * 80 + f) ∧ e < 80 ∧ f < 80 ∧ c < qpw_s1 ((w * 80 + e) * 80 + f)
  --> ha : (w * 80 + e) * 80 + f < 19200
  --> hb : n * qpw_s1 ((w * 80 + e) * 80 + f) + c < qpw_sz ((w * 80 + e) * 80 + f);  h0 : e < 80
  --> h1 : f < 80;  h2 : c < qpw_s1 ((w * 80 + e) * 80 + f)
  --> ⊢ qpw_tab (qpw_off ((w * 80 + e) * 80 + f) + (n * qpw_s1 ((w * 80 + e) * 80 + f) + c)) = qpw_raw w e f n c
  simp only [qpw_tab, find_eq qpw_sz qpw_off qpw_find (fun _ => by rw [qpw_off]; rfl) (fun _ _ _ => by rw [qpw_find]) ha hb, Nat.add_sub_cancel_left, fdiv _ h0, fmod _ h0, fdiv _ h1, fmod _ h1, fdiv _ h2, fmod _ h2]
theorem prf_eq (w s u t : ℕ) : prf w s u t = prf_raw w s u t := by
  refine ite_eq_right_iff.2 fun ⟨ha, hb, h0, h1⟩ => ?_
  --> x✝ : (w * 240 + s) * 240 + u < 172800 ∧ t < prf_sz ((w * 240 + s) * 240 + u) ∧ s < 240 ∧ u < 240
  --> ha : (w * 240 + s) * 240 + u < 172800;  hb : t < prf_sz ((w * 240 + s) * 240 + u);  h0 : s < 240
  --> h1 : u < 240  ⊢ prf_tab (prf_off ((w * 240 + s) * 240 + u) + t) = prf_raw w s u t
  simp only [prf_tab, find_eq prf_sz prf_off prf_find (fun _ => by rw [prf_off]; rfl) (fun _ _ _ => by rw [prf_find]) ha hb, Nat.add_sub_cancel_left, fdiv _ h0, fmod _ h0, fdiv _ h1, fmod _ h1]
theorem smom_eq (w s u k j : ℕ) : smom w s u k j = smom_raw w s u k j := by
  refine ite_eq_right_iff.2 fun ⟨ha, hb, h0, h1, h2, hg⟩ => ?_
  --> x✝ : (w * 240 + s) * 240 + u < 172800 ∧ k * smom_s1 ((w * 240 + s) * 240 + u) + j < smom_sz ((w * 240 + s) * 240 + u) ∧ s < 240 ∧ u < 240 ∧ j < smom_s1 ((w * 240 + s) * 240 + u) ∧ 2 * j + k < ltop w s u
  --> ha : (w * 240 + s) * 240 + u < 172800
  --> hb : k * smom_s1 ((w * 240 + s) * 240 + u) + j < smom_sz ((w * 240 + s) * 240 + u);  h0 : s < 240
  --> h1 : u < 240;  h2 : j < smom_s1 ((w * 240 + s) * 240 + u);  hg : 2 * j + k < ltop w s u
  --> ⊢ smom_tab (smom_off ((w * 240 + s) * 240 + u) + (k * smom_s1 ((w * 240 + s) * 240 + u) + j)) = smom_raw w s u k j
  simp only [smom_tab, find_eq smom_sz smom_off smom_find (fun _ => by rw [smom_off]; rfl) (fun _ _ _ => by rw [smom_find]) ha hb, Nat.add_sub_cancel_left, fdiv _ h0, fmod _ h0, fdiv _ h1, fmod _ h1, fdiv _ h2, fmod _ h2]
  --> ⊢ (if 2 * j + k < ltop w s u then smom_raw w s u k j else 0) = smom_raw w s u k j
  exact if_pos hg
theorem umom_eq (w s u k j : ℕ) : umom w s u k j = umom_raw w s u k j := by
  refine ite_eq_right_iff.2 fun ⟨ha, hb, h0, h1, h2, hg⟩ => ?_
  --> x✝ : (w * 240 + s) * 240 + u < 172800 ∧ k * umom_s1 ((w * 240 + s) * 240 + u) + j < umom_sz ((w * 240 + s) * 240 + u) ∧ s < 240 ∧ u < 240 ∧ j < umom_s1 ((w * 240 + s) * 240 + u) ∧ 2 * j + k < ltop w s u
  --> ha : (w * 240 + s) * 240 + u < 172800
  --> hb : k * umom_s1 ((w * 240 + s) * 240 + u) + j < umom_sz ((w * 240 + s) * 240 + u);  h0 : s < 240
  --> h1 : u < 240;  h2 : j < umom_s1 ((w * 240 + s) * 240 + u);  hg : 2 * j + k < ltop w s u
  --> ⊢ umom_tab (umom_off ((w * 240 + s) * 240 + u) + (k * umom_s1 ((w * 240 + s) * 240 + u) + j)) = umom_raw w s u k j
  simp only [umom_tab, find_eq umom_sz umom_off umom_find (fun _ => by rw [umom_off]; rfl) (fun _ _ _ => by rw [umom_find]) ha hb, Nat.add_sub_cancel_left, fdiv _ h0, fmod _ h0, fdiv _ h1, fmod _ h1, fdiv _ h2, fmod _ h2]
  --> ⊢ (if 2 * j + k < ltop w s u then umom_raw w s u k j else 0) = umom_raw w s u k j
  exact if_pos hg
theorem zmom_eq (w s u j a b : ℕ) : zmom w s u j a b = zmom_raw w s u j a b := by
  refine ite_eq_right_iff.2 fun ⟨ha, hb, h0, h1, h2, h3, hg⟩ => ?_
  --> x✝ : (w * 240 + s) * 240 + u < 172800 ∧ (j * zmom_s1 ((w * 240 + s) * 240 + u) + a) * zmom_s2 ((w * 240 + s) * 240 + u) + b < zmom_sz ((w * 240 + s) * 240 + u) ∧ s < 240 ∧ u < 240 ∧ a < zmom_s1 ((w * 240 + s) * 240 + u) ∧ b < zmom_s2 ((w * 240 + s) * 240 + u) ∧ 2 * j + a + b < ltop w s u
  --> ha : (w * 240 + s) * 240 + u < 172800
  --> hb : (j * zmom_s1 ((w * 240 + s) * 240 + u) + a) * zmom_s2 ((w * 240 + s) * 240 + u) + b < zmom_sz ((w * 240 + s) * 240 + u)
  --> h0 : s < 240;  h1 : u < 240;  h2 : a < zmom_s1 ((w * 240 + s) * 240 + u)
  --> h3 : b < zmom_s2 ((w * 240 + s) * 240 + u);  hg : 2 * j + a + b < ltop w s u
  --> ⊢ zmom_tab (zmom_off ((w * 240 + s) * 240 + u) + ((j * zmom_s1 ((w * 240 + s) * 240 + u) + a) * zmom_s2 ((w * 240 + s) * 240 + u) + b)) = zmom_raw w s u j a b
  simp only [zmom_tab, find_eq zmom_sz zmom_off zmom_find (fun _ => by rw [zmom_off]; rfl) (fun _ _ _ => by rw [zmom_find]) ha hb, Nat.add_sub_cancel_left, fdiv _ h0, fmod _ h0, fdiv _ h1, fmod _ h1, fdiv _ h2, fmod _ h2, fdiv _ h3, fmod _ h3]
  --> ⊢ (if 2 * j + a + b < ltop w s u then zmom_raw w s u j a b else 0) = zmom_raw w s u j a b
  exact if_pos hg
theorem osc_eq (A p i x : ℕ) : osc A p i x = osc_raw A p i x := by
  refine ite_eq_right_iff.2 fun ⟨ha, hb, h0, h1⟩ => ?_
  --> x✝ : A * 50 + p < 150 ∧ i * osc_s1 (A * 50 + p) + x < osc_sz (A * 50 + p) ∧ p < 50 ∧ x < osc_s1 (A * 50 + p)
  --> ha : A * 50 + p < 150;  hb : i * osc_s1 (A * 50 + p) + x < osc_sz (A * 50 + p);  h0 : p < 50
  --> h1 : x < osc_s1 (A * 50 + p)
  --> ⊢ osc_tab (osc_off (A * 50 + p) + (i * osc_s1 (A * 50 + p) + x)) = osc_raw A p i x
  simp only [osc_tab, find_eq osc_sz osc_off osc_find (fun _ => by rw [osc_off]; rfl) (fun _ _ _ => by rw [osc_find]) ha hb, Nat.add_sub_cancel_left, fdiv _ h0, fmod _ h0, fdiv _ h1, fmod _ h1]
open Real
def vat (A : ℕ) (s : ℝ) : ℝ := ∑ k ∈ range 43, vc A k * exp (-vg A k * s)
def vpot (x : Space) : ℝ := ∑ A ∈ range 3, vat A (‖x - ctr A‖ ^ 2)
def vterm (w t : ℕ) (x : Space) : ℝ := tmc w t * exp (-tmg w 0 t * (x 0 ^ 2 + x 1 ^ 2 + x 2 ^ 2) + 2 * tmg w 1 t * x 2 - tmg w 2 t)
theorem vpot_pow (F : Prim.Facts) {w} (hw : w < 3) (x) : vpot x ^ w = ∑ t ∈ range (ntm w), vterm w t x := by
  have h1 : vpot x = ∑ t ∈ range 129, vterm 1 t x := by
    simp only [vpot, vat]; rw [← sum_unflat]
    --> ⊢ ∑ I ∈ range (3 * 43), vc (I / 43) (I % 43) * rexp (-vg (I / 43) (I % 43) * ‖x - ctr (I / 43)‖ ^ 2) = ∑ t ∈ range 129, vterm 1 t x
    refine sc fun t ht => ?_
    --> t : ℕ;  ht : t < 3 * 43
    --> ⊢ vc (t / 43) (t % 43) * rexp (-vg (t / 43) (t % 43) * ‖x - ctr (t / 43)‖ ^ 2) = vterm 1 t x
    simp only [vterm, tmc, tmg, vgm, nsq, Nat.mod_eq_of_lt ht, one_ne_zero, if_false, if_true]; congr 2; /-> ⊢ -vg (t / 43) (t % 43) * (x.ofLp 0 ^ 2 + x.ofLp 1 ^ 2 + (x.ofLp 2 - cz (t / 43)) ^ 2) = -(vg (t / 43) (t % 43) * cz (t / 43) ^ 0) * (x.ofLp 0 ^ 2 + x.ofLp 1 ^ 2 + x.ofLp 2 ^ 2) + 2 * (vg (t / 43) (t % 43) * cz (t / 43) ^ 1) * x.ofLp 2 - vg (t / 43) (t % 43) * cz (t / 43) ^ 2 -/ ring
  interval_cases w
  --> hw : 0 < 3  ⊢ vpot x ^ 0 = ∑ t ∈ range (ntm 0), vterm 0 t x
  · simp [ntm, vterm, tmc, tmg]
  --> hw : 1 < 3  ⊢ vpot x ^ 1 = ∑ t ∈ range (ntm 1), vterm 1 t x
  · exact (pow_one _).trans h1
  --> hw : 2 < 3  ⊢ vpot x ^ 2 = ∑ t ∈ range (ntm 2), vterm 2 t x
  have this (n) (G : ℕ → ℝ) : ∑ t ∈ range (tri n), G t = ∑ k ∈ range n, ∑ l ∈ range (k + 1), G (tri k + l) := by
    induction n with
    --> ⊢ ∑ t ∈ range (tri 0), G t = ∑ k ∈ range 0, ∑ l ∈ range (k + 1), G (tri k + l)
    | zero => rw [tri]; /-> ⊢ ∑ t ∈ range (if 0 = 0 then 0 else tri (0 - 1) + 0), G t = ∑ k ∈ range 0, ∑ l ∈ range (k + 1), G (tri k + l) -/ simp
    --> ih : ∑ t ∈ range (tri n), G t = ∑ k ∈ range n, ∑ l ∈ range (k + 1), G (tri k + l)
    --> ⊢ ∑ t ∈ range (tri (n + 1)), G t = ∑ k ∈ range (n + 1), ∑ l ∈ range (k + 1), G (tri k + l)
    | succ n ih => rw [sum_range_succ, ← ih, ← sum_range_add, tri]; /-> ⊢ ∑ t ∈ range (if n + 1 = 0 then 0 else tri (n + 1 - 1) + (n + 1)), G t = ∑ x ∈ range (tri n + (n + 1)), G x -/ simp
  rw [h1, sq, sum_mul_sum, sum_tri, show ntm 2 = tri 129 by simp [ntm], this]
  --> ⊢ ∑ i ∈ range 129, (vterm 1 i x * vterm 1 i x + ∑ j ∈ range i, (vterm 1 i x * vterm 1 j x + vterm 1 j x * vterm 1 i x)) = ∑ k ∈ range 129, ∑ l ∈ range (k + 1), vterm 2 (tri k + l) x
  refine sc fun k hk => ?_
  --> k : ℕ;  hk : k < 129
  --> ⊢ vterm 1 k x * vterm 1 k x + ∑ j ∈ range k, (vterm 1 k x * vterm 1 j x + vterm 1 j x * vterm 1 k x) = …
  have e (l) (hl : l < k + 1) : vterm 2 (tri k + l) x = (if l = k then 1 else 2) * (vterm 1 k x * vterm 1 l x) := by
    simp only [vterm]; rw [mul_mul_mul_comm, ← exp_add, ← mul_assoc]
    --> ⊢ tmc 2 (tri k + l) * rexp (-tmg 2 0 (tri k + l) * (x.ofLp 0 ^ 2 + x.ofLp 1 ^ 2 + x.ofLp 2 ^ 2) + 2 * tmg 2 1 (tri k + l) * x.ofLp 2 - tmg 2 2 (tri k + l)) = (if l = k then 1 else 2) * (tmc 1 k * tmc 1 l) * rexp (-tmg 1 0 k * (x.ofLp 0 ^ 2 + x.ofLp 1 ^ 2 + x.ofLp 2 ^ 2) + 2 * tmg 1 1 k * x.ofLp 2 - tmg 1 2 k + (-tmg 1 0 l * (x.ofLp 0 ^ 2 + x.ofLp 1 ^ 2 + x.ofLp 2 ^ 2) + 2 * tmg 1 1 l * x.ofLp 2 - tmg 1 2 l))
    simp only [tmc, tmg, F.1 k hk l hl, Nat.add_sub_cancel_left, Nat.mod_eq_of_lt hk, Nat.mod_eq_of_lt (show l < 129 by omega)]
    congr 1
    · norm_num [mul_assoc]
    · norm_num; /-> ⊢ (-vgm 0 l + -vgm 0 k) * … + 2 * (vgm 1 k + vgm 1 l) * x.ofLp 2 - (vgm 2 k + vgm 2 l) = -(vgm 0 k * …) + 2 * vgm 1 k * x.ofLp 2 - vgm 2 k + (-(vgm 0 l * …) + 2 * vgm 1 l * x.ofLp 2 - vgm 2 l) -/ ring
  rw [sc e, sum_range_succ, add_comm, if_pos rfl, one_mul]; congr 1
  --> ⊢ … = ∑ x_1 ∈ range k, (if x_1 = k then 1 else 2) * (vterm 1 k x * vterm 1 x_1 x)
  exact sc fun l hl => by rw [if_neg hl.ne]; /-> l : ℕ;  hl : l < k  ⊢ vterm 1 k x * vterm 1 l x + vterm 1 l x * vterm 1 k x = 2 * (vterm 1 k x * vterm 1 l x) -/ ring
theorem gint {q : ℝ} (hq : 0 < q) (n : ℕ) : Integrable fun x : ℝ => x ^ n * exp (-q * x ^ 2) := by
  simpa using integrable_rpow_mul_exp_neg_mul_sq hq (s := n) (by linarith [n.cast_nonneg (α := ℝ)])
theorem ddf_two (n) : ddf (n + 2) = (n + 1) / 2 * ddf n := by rw [ddf]; simp; left; ring
theorem ddf_odd (n) (h : n % 2 = 1) : ddf n = 0 := by
  induction n using Nat.twoStepInduction with
  | zero => omega
  | one => rw [ddf]; simp
  | more n ih => rw [ddf_two, ih (by omega), mul_zero]
theorem gmom {q : ℝ} (hq : 0 < q) (n : ℕ) : ∫ x : ℝ, x ^ n * exp (-q * x ^ 2) = ddf n * (√π / √q) / q ^ (n / 2) := by
  have k (n : ℕ) : ∫ x : ℝ, x ^ (n + 1) * exp (-q * x ^ 2) = n / (2 * q) * ∫ x : ℝ, x ^ (n - 1) * exp (-q * x ^ 2) := by
    have a := (gint hq (n - 1)).const_mul (n : ℝ)
    --> a : Integrable (fun x => ↑n * (x ^ (n - 1) * rexp (-q * x ^ 2))) volume
    have b := (gint hq (n + 1)).const_mul (2 * q)
    --> b : Integrable (fun x => 2 * q * (x ^ (n + 1) * rexp (-q * x ^ 2))) volume
    have := integral_eq_zero_of_hasDerivAt_of_integrable (fun x => ((hasDerivAt_pow n x).mul
      ((hasDerivAt_pow 2 x).const_mul (-q)).exp).congr_deriv (by simp; ring)) (a.sub b) (gint hq n)
    --> this : ∫ (x : ℝ), ((fun x => ↑n * (x ^ (n - 1) * rexp (-q * x ^ 2))) - fun x => 2 * q * (x ^ (n + 1) * rexp (-q * x ^ 2))) x = 0
    rw [integral_sub' a b, integral_const_mul, integral_const_mul] at this
    --> this : (↑n * ∫ (a : ℝ), a ^ (n - 1) * rexp (-q * a ^ 2)) - 2 * q * ∫ (a : ℝ), a ^ (n + 1) * rexp (-q * a ^ 2) = 0
    rw [div_mul_eq_mul_div, eq_div_iff (by positivity)]; /-> ⊢ (∫ (x : ℝ), x ^ (n + 1) * rexp (-q * x ^ 2)) * (2 * q) = ↑n * ∫ (x : ℝ), x ^ (n - 1) * rexp (-q * x ^ 2) -/ linarith
  induction n using Nat.twoStepInduction with
  --> ⊢ ∫ (x : ℝ), x ^ 0 * rexp (-q * x ^ 2) = ddf 0 * (√π / √q) / q ^ (0 / 2)
  | zero => rw [ddf]; /-> ⊢ … = (if 0 = 0 then 1 else if 0 = 1 then 0 else (↑0 - 1) / 2 * ddf (0 - 2)) * (√π / √q) / q ^ (0 / 2) -/ simpa [sqrt_div pi_pos.le] using integral_gaussian q
  --> ⊢ ∫ (x : ℝ), x ^ 1 * rexp (-q * x ^ 2) = ddf 1 * (√π / √q) / q ^ (1 / 2)
  | one => rw [k 0, ddf]; /-> ⊢ ↑0 / (2 * q) * ∫ (x : ℝ), x ^ (0 - 1) * rexp (-q * x ^ 2) = (if 1 = 0 then 1 else if 1 = 1 then 0 else (↑1 - 1) / 2 * ddf (1 - 2)) * (√π / √q) / q ^ (1 / 2) -/ simp
  --> ih : ∫ (x : ℝ), x ^ n * rexp (-q * x ^ 2) = ddf n * (√π / √q) / q ^ (n / 2)
  --> a✝ : ∫ (x : ℝ), x ^ (n + 1) * rexp (-q * x ^ 2) = ddf (n + 1) * (√π / √q) / q ^ ((n + 1) / 2)
  --> ⊢ ∫ (x : ℝ), x ^ (n + 2) * rexp (-q * x ^ 2) = ddf (n + 2) * (√π / √q) / q ^ ((n + 2) / 2)
  | more n ih => rw [k, Nat.add_sub_cancel, ih, ddf_two, Nat.add_div_right _ two_pos]; push_cast; /-> ⊢ (↑n + 1) / (2 * q) * (ddf n * (√π / √q) / q ^ (n / 2)) = (↑n + 1) / 2 * ddf n * (√π / √q) / q ^ (n / 2 + 1) -/ ring
theorem gshift (g : ℝ → ℝ) (hg : ∀ n : ℕ, Integrable fun x => x ^ n * g x) (a b : ℕ) (D : ℝ) :
    (Integrable fun x => x ^ a * (x + D) ^ b * g x) ∧
    ∫ x, x ^ a * (x + D) ^ b * g x = ∑ r ∈ range (b + 1), b.choose r * D ^ (b - r) * ∫ x, x ^ (a + r) * g x := by
  have this (x) : x ^ a * (x + D) ^ b * g x = ∑ r ∈ range (b + 1), b.choose r * D ^ (b - r) * (x ^ (a + r) * g x) := by
    rw [add_pow, mul_sum, sum_mul]; /-> ⊢ ∑ i ∈ range (b + 1), x ^ a * (x ^ i * D ^ (b - i) * ↑(b.choose i)) * g x = … -/ exact sc fun _ _ => by ring
  simp only [this, ← integral_const_mul]
  --> ⊢ Integrable (fun x => ∑ r ∈ range (b + 1), ↑(b.choose r) * D ^ (b - r) * (x ^ (a + r) * g x)) volume ∧ ∫ (x : ℝ), ∑ r ∈ range (b + 1), ↑(b.choose r) * D ^ (b - r) * (x ^ (a + r) * g x) = ∑ x ∈ range (b + 1), ∫ (a_1 : ℝ), ↑(b.choose x) * D ^ (b - x) * (a_1 ^ (a + x) * g a_1)
  exact ⟨integrable_finsetSum _ fun _ _ => (hg _).const_mul _, integral_finsetSum _ fun _ _ => (hg _).const_mul _⟩
theorem gline {q : ℝ} (hq : 0 < q) (a b : ℕ) (A B μ : ℝ) : ∫ x : ℝ, (x - A) ^ a * (x - B) ^ b * exp (-q * (x - A - μ) ^ 2) =
    ∑ r ∈ range (b + 1), b.choose r * (A - B) ^ (b - r) * ∑ i ∈ range (a + r + 1),
      (a + r).choose i * μ ^ (a + r - i) * (ddf i * (√π / √q) / q ^ (i / 2)) := by
  have h (n) := gshift _ (gint hq) 0 n μ
  --> h : ∀ (n : ℕ), Integrable (fun x => x ^ 0 * (x + μ) ^ n * rexp (-q * x ^ 2)) volume ∧ ∫ (x : ℝ), x ^ 0 * (x + μ) ^ n * rexp (-q * x ^ 2) = ∑ r ∈ range (n + 1), ↑(n.choose r) * μ ^ (n - r) * ∫ (x : ℝ), x ^ (0 + r) * rexp (-q * x ^ 2)
  rw [← integral_add_right_eq_self _ A]
  --> ⊢ ∫ (x : ℝ), (x + A - A) ^ a * (x + A - B) ^ b * rexp (-q * (x + A - A - μ) ^ 2) ∂volume = …
  simp only [add_sub_cancel_right, add_sub_assoc _ A B]
  --> ⊢ ∫ (x : ℝ), x ^ a * (x + (A - B)) ^ b * rexp (-q * (x - μ) ^ 2) ∂volume = …
  rw [(gshift (fun x => exp (-q * (x - μ) ^ 2)) (fun n => by simpa using (h n).1.comp_sub_right μ) a b _).2]
  --> ⊢ ∑ r ∈ range (b + 1), ↑(b.choose r) * (A - B) ^ (b - r) * ∫ (x : ℝ), x ^ (a + r) * rexp (-q * (x - μ) ^ 2) = …
  refine sc fun r _ => ?_
  --> r : ℕ;  x✝ : r < b + 1
  --> ⊢ ↑(b.choose r) * (A - B) ^ (b - r) * ∫ (x : ℝ), x ^ (a + r) * rexp (-q * (x - μ) ^ 2) = ↑(b.choose r) * (A - B) ^ (b - r) * ∑ i ∈ range (a + r + 1), ↑((a + r).choose i) * μ ^ (a + r - i) * (ddf i * (√π / √q) / q ^ (i / 2))
  rw [← integral_add_right_eq_self _ μ]
  --> ⊢ ↑(b.choose r) * (A - B) ^ (b - r) * ∫ (x : ℝ), (x + μ) ^ (a + r) * rexp (-q * (x + μ - μ) ^ 2) ∂volume = …
  have := (h (a + r)).2
  --> this : ∫ (x : ℝ), x ^ 0 * (x + μ) ^ (a + r) * rexp (-q * x ^ 2) = ∑ r_1 ∈ range (a + r + 1), ↑((a + r).choose r_1) * μ ^ (a + r - r_1) * ∫ (x : ℝ), x ^ (0 + r_1) * rexp (-q * x ^ 2)
  simp only [gmom hq, pow_zero, one_mul, zero_add] at this
  --> this : ∫ (x : ℝ), (x + μ) ^ (a + r) * rexp (-q * x ^ 2) = ∑ x ∈ range (a + r + 1), ↑((a + r).choose x) * μ ^ (a + r - x) * (ddf x * (√π / √q) / q ^ (x / 2))
  simp only [add_sub_cancel_right, this]
theorem vterm_int (F : Prim.Facts) {w t} (hw : w < 3) (ht : t < ntm w) (s u x y a x' y' b) :
    (Integrable fun p => vterm w t p * ((pr s x y a).f p * (pr u x' y' b).f p)) ∧
    ∫ p, vterm w t p * ((pr s x y a).f p * (pr u x' y' b).f p) = ddf (x + x') * ddf (y + y') *
      ∑ r ∈ range (b + 1), b.choose r * (cz (s % 3) - cz (u % 3)) ^ (b - r) * ∑ i ∈ range (a + r + 1), (a + r).choose i * ddf i *
      (√π ^ 3 * (pref w s u t * (sx u * (cz (u % 3) - cz (s % 3)) + tmb w (s % 3) t) ^ (a + r - i) /
        (sx s + sx u + tmg w 0 t) ^ ((x + y + (x' + y')) / 2 + i / 2 + (a + r - i)))) := by
  have hq : 0 < sx s + sx u + tmg w 0 t := by linarith [sx_pos s, sx_pos u, (F.2.1 w hw t ht).1]
  rw [pref]
  generalize eq : sx s + sx u + tmg w 0 t = q at *
  --> q : ℝ;  eq : sx s + sx u + tmg w 0 t = q;  hq : 0 < q
  --> ⊢ … ∧ … = ddf (x + x') * ddf (y + y') * ∑ r ∈ range (b + 1), … * ∑ i ∈ range (a + r + 1), ↑((a + r).choose i) * ddf i * (√π ^ 3 * (tmc w t * rexp (… * (sx u * (cz (u % 3) - cz (s % 3)) + tmb w (s % 3) t) / q - sx u * (cz (u % 3) - cz (s % 3)) * (cz (u % 3) - cz (s % 3)) - tme w (s % 3) t) / (q * √q) * (sx u * (cz (u % 3) - cz (s % 3)) + tmb w (s % 3) t) ^ (a + r - i) / q ^ …))
  generalize eb : sx u * (cz (u % 3) - cz (s % 3)) + tmb w (s % 3) t = β
  --> β : ℝ;  eb : sx u * (cz (u % 3) - cz (s % 3)) + tmb w (s % 3) t = β
  --> ⊢ … ∧ … = ddf (x + x') * ddf (y + y') * ∑ r ∈ range (b + 1), … * ∑ i ∈ range (a + r + 1), ↑((a + r).choose i) * ddf i * (√π ^ 3 * (tmc w t * rexp (β * β / q - … - tme w (s % 3) t) / (q * √q) * β ^ (a + r - i) / …))
  generalize eK : β * β / q - _ - _ = K
  --> K : ℝ
  --> eK : β * β / q - sx u * (cz (u % 3) - cz (s % 3)) * (cz (u % 3) - cz (s % 3)) - tme w (s % 3) t = K
  --> ⊢ … ∧ … = ddf (x + x') * ddf (y + y') * ∑ r ∈ range (b + 1), … * ∑ i ∈ range (a + r + 1), ↑((a + r).choose i) * ddf i * (√π ^ 3 * (tmc w t * rexp K / (q * √q) * β ^ (a + r - i) / …))
  have this (p : Space) : vterm w t p * ((pr s x y a).f p * (pr u x' y' b).f p) = tmc w t * exp K * ∏ k, ![fun z => z ^ (x + x') * exp (-q * z ^ 2),
      fun z => z ^ (y + y') * exp (-q * z ^ 2), fun z => (z - cz (s % 3)) ^ a * (z - cz (u % 3)) ^ b * exp (-q * (z - cz (s % 3) - β / q) ^ 2)] k (p k) := by
    have : exp (-tmg w 0 t * (p 0 ^ 2 + p 1 ^ 2 + p 2 ^ 2) + 2 * tmg w 1 t * p 2 - tmg w 2 t) * exp (-sx s * ‖p - ctr (s % 3)‖ ^ 2) *
        exp (-sx u * ‖p - ctr (u % 3)‖ ^ 2) = exp K * exp (-q * p 0 ^ 2) * exp (-q * p 1 ^ 2) * exp (-q * (p 2 - cz (s % 3) - β / q) ^ 2) := by
      simp only [← exp_add, nsq, ← eK]; congr 1
      --> ⊢ … - tmg w 2 t + -sx s * (p.ofLp 0 ^ 2 + p.ofLp 1 ^ 2 + (p.ofLp 2 - cz (s % 3)) ^ 2) + -sx u * (p.ofLp 0 ^ 2 + p.ofLp 1 ^ 2 + (p.ofLp 2 - cz (u % 3)) ^ 2) = β * β / q - sx u * (cz (u % 3) - cz (s % 3)) * (cz (u % 3) - cz (s % 3)) - tme w (s % 3) t + -q * p.ofLp 0 ^ 2 + -q * p.ofLp 1 ^ 2 + -q * (p.ofLp 2 - cz (s % 3) - β / q) ^ 2
      rw [show -q * (p 2 - cz (s % 3) - β / q) ^ 2 = -q * (p 2 - cz (s % 3)) ^ 2 + 2 * β * (p 2 - cz (s % 3)) - β * β / q by field_simp; /-> ⊢ -(q * (p.ofLp 2 - cz (s % 3)) - β) ^ 2 = q * (p.ofLp 2 - cz (s % 3)) * (-(q * (p.ofLp 2 - cz (s % 3))) + β * 2) - β ^ 2 -/ ring]
      --> ⊢ … = … + (-q * (p.ofLp 2 - cz (s % 3)) ^ 2 + 2 * β * (p.ofLp 2 - cz (s % 3)) - β * β / q)
      generalize β * β / q = e
      --> e : ℝ  ⊢ … = e - … - tme w (s % 3) t + -q * p.ofLp 0 ^ 2 + -q * p.ofLp 1 ^ 2 + (… - e)
      simp only [← eq, ← eb, tmb, tme]; /-> ⊢ … = … - (tmg w 0 t * cz (s % 3) ^ 2 - 2 * tmg w 1 t * cz (s % 3) + tmg w 2 t) + -(sx s + sx u + tmg w 0 t) * p.ofLp 0 ^ 2 + -(sx s + sx u + tmg w 0 t) * p.ofLp 1 ^ 2 + (-(sx s + sx u + tmg w 0 t) * (p.ofLp 2 - cz (s % 3)) ^ 2 + 2 * (sx u * (cz (u % 3) - cz (s % 3)) + (tmg w 1 t - tmg w 0 t * cz (s % 3))) * (p.ofLp 2 - cz (s % 3)) - e) -/ ring
    simp only [Fin.prod_univ_three, Matrix.cons_val, vterm, pr_f]
    linear_combination tmc w t * p 0 ^ (x + x') * p 1 ^ (y + y') * (p 2 - cz (s % 3)) ^ a * (p 2 - cz (u % 3)) ^ b * this
  simp only [this]
  constructor
  --> ⊢ Integrable (fun p => tmc w t * rexp K * ∏ x_1, ![fun z => z ^ (x + x') * rexp (-q * z ^ 2), fun z => z ^ (y + y') * rexp (-q * z ^ 2), fun z => (z - cz (s % 3)) ^ a * (z - cz (u % 3)) ^ b * rexp (-q * (z - cz (s % 3) - β / q) ^ 2)] x_1 (p.ofLp x_1)) volume
  · refine .const_mul (((PiLp.volume_preserving_ofLp (Fin 3)).integrable_comp_of_integrable (Integrable.fintype_prod fun k => ?_))) _
    --> k : Fin 3  ⊢ Integrable (… k) volume
    fin_cases k
    --> ⊢ Integrable (… ((fun i => i) ⟨0, ⋯⟩)) volume
    · exact gint hq _
    --> ⊢ Integrable (… ((fun i => i) ⟨1, ⋯⟩)) volume
    · exact gint hq _
    --> ⊢ Integrable (… ((fun i => i) ⟨2, ⋯⟩)) volume
    have := (gshift (fun x => exp (-q * (x - β / q) ^ 2)) (fun n => by
      --> n : ℕ  ⊢ Integrable (fun x => x ^ n * rexp (-q * (x - β / q) ^ 2)) volume
      simpa using (gshift _ (gint hq) 0 n (β / q)).1.comp_sub_right (β / q)) a b (cz (s % 3) - cz (u % 3))).1.comp_sub_right (cz (s % 3))
    --> this : Integrable (fun t => (t - cz (s % 3)) ^ a * (t - cz (s % 3) + (cz (s % 3) - cz (u % 3))) ^ b * rexp (-q * (t - cz (s % 3) - β / q) ^ 2)) volume
    simp only [sub_add_sub_cancel] at this; /-> this : Integrable (fun t => (t - cz (s % 3)) ^ a * (t - cz (u % 3)) ^ b * …) volume -/ exact this
  --> ⊢ ∫ (p : Space), tmc w t * rexp K * ∏ x_1, ![fun z => z ^ (x + x') * rexp (-q * z ^ 2), fun z => z ^ (y + y') * rexp (-q * z ^ 2), fun z => (z - cz (s % 3)) ^ a * (z - cz (u % 3)) ^ b * rexp (-q * (z - cz (s % 3) - β / q) ^ 2)] x_1 (p.ofLp x_1) = …
  rw [integral_const_mul, HermiteGaussian.integral_prod_coord]
  --> ⊢ tmc w t * rexp K * ∏ k, ∫ (x_1 : ℝ), … k x_1 = …
  simp only [Fin.prod_univ_three, Matrix.cons_val, gmom hq, gline hq]
  --> ⊢ tmc w t * rexp K * (ddf (x + x') * (√π / √q) / q ^ ((x + x') / 2) * (ddf (y + y') * (√π / √q) / q ^ ((y + y') / 2)) * ∑ r ∈ range (b + 1), … * ∑ i ∈ range (a + r + 1), ↑((a + r).choose i) * (β / q) ^ (a + r - i) * (ddf i * (√π / √q) / q ^ (i / 2))) = ddf (x + x') * ddf (y + y') * ∑ r ∈ range (b + 1), ↑(b.choose r) * (cz (s % 3) - cz (u % 3)) ^ (b - r) * …
  by_cases hx : (x + x') % 2 = 1
  --> hx : (x + x') % 2 = 1
  · simp [ddf_odd _ hx]
  --> hx : ¬(x + x') % 2 = 1
  by_cases hy : (y + y') % 2 = 1
  --> hy : (y + y') % 2 = 1
  · simp [ddf_odd _ hy]
  --> hy : ¬(y + y') % 2 = 1
  simp only [mul_sum, show (x + y + (x' + y')) / 2 = (x + x') / 2 + (y + y') / 2 by omega]
  refine sc fun r _ => sc fun i _ => ?_
  --> r : ℕ;  x✝¹ : r < b + 1;  i : ℕ;  x✝ : i < a + r + 1
  --> ⊢ tmc w t * rexp K * (… * (… * (… * (ddf i * (√π / √q) / q ^ (i / 2))))) = ddf (x + x') * ddf (y + y') * (… * (↑((a + r).choose i) * ddf i * (√π ^ 3 * (… / q ^ ((x + x') / 2 + (y + y') / 2 + i / 2 + (a + r - i))))))
  rw [show q * √q = √q ^ 3 by rw [pow_succ, sq_sqrt hq.le]]; /-> ⊢ … = ddf (x + x') * ddf (y + y') * (… * (↑((a + r).choose i) * ddf i * (√π ^ 3 * (tmc w t * rexp K / √q ^ 3 * β ^ (a + r - i) / …)))) -/ ring
theorem prim_int (F : Prim.Facts) {w} (hw : w < 3) (s u x y a x' y' b) :
    ∫ p, vpot p ^ w * ((pr s x y a).f p * (pr u x' y' b).f p) = ddf (x + x') * ddf (y + y') * zsym w s u ((x + y + (x' + y')) / 2) a b := by
  have hs (s u k j) : smom w s u k j = ∑ t ∈ range (ntm w), √π ^ 3 * (pref w s u t * (sx u * (cz (u % 3) - cz (s % 3)) + tmb w (s % 3) t) ^ k /
      (sx s + sx u + tmg w 0 t) ^ (j + k)) := by
    have e (s) : sx (3 * (s / 3)) = sx s := by simp [sx]
    have : ∀ t < ntm w, ∀ n, prf w s u t * qpw w (s / 3) (u / 3) n (tgr w t) = pref w s u t / (sx s + sx u + tmg w 0 t) ^ n := fun t ht n => by
      --> t : ℕ;  ht : t < ntm w;  n : ℕ
      --> ⊢ prf w s u t * qpw w (s / 3) (u / 3) n (tgr w t) = pref w s u t / (sx s + sx u + tmg w 0 t) ^ n
      have h : tmg w 0 (tgi w (tgr w t)) = tmg w 0 t := (F.2.1 w hw t ht).2.elim (congrArg _) id
      simp only [prf_eq, prf_raw, qpw_eq, qpw_raw, bpw_eq, bpw_raw, pref, e, h, spp, sad, saa, pow_succ, pow_zero, one_mul]
      generalize sx s + sx u + tmg w 0 t = q; /-> q : ℝ  ⊢ (long) -/ ring
    rw [smom_eq, smom_raw, ← mul_sum]; congr 1; split_ifs with h <;> refine sc fun t ht => ?_ <;> rw [this t ht]
    --> h : k = 0;  t : ℕ;  ht : t < ntm w
    --> ⊢ pref w s u t / (sx s + sx u + tmg w 0 t) ^ j = … / (sx s + sx u + tmg w 0 t) ^ (j + k)
    · simp [h]
    --> h : ¬k = 0;  t : ℕ;  ht : t < ntm w
    --> ⊢ pref w s u t / (sx s + sx u + tmg w 0 t) ^ (j + k) * bpw w (s % 3) u (k - 1) t = … / (sx s + sx u + tmg w 0 t) ^ (j + k)
    · rw [bpw_eq, bpw_raw, saa, show k - 1 + 1 = k by omega]; /-> ⊢ … * … = pref w s u t * (sx u * (cz (u % 3) - cz (s % 3)) + tmb w (s % 3) t) ^ k / (sx s + sx u + tmg w 0 t) ^ (j + k) -/ ring
  have this (s u x y a x' y' b) : ∫ p, vpot p ^ w * ((pr s x y a).f p * (pr u x' y' b).f p) = ddf (x + x') * ddf (y + y') * zmom w s u ((x + y + (x' + y')) / 2) a b := by
    simp only [vpot_pow F hw, sum_mul]
    --> ⊢ ∫ (p : Space), ∑ i ∈ range (ntm w), vterm w i p * … = …
    rw [integral_finsetSum _ fun t ht => (vterm_int F hw (mem_range.1 ht) ..).1, sc fun t ht => (vterm_int F hw ht ..).2]
    --> ⊢ ∑ i ∈ range (ntm w), ddf (x + x') * ddf (y + y') * ∑ r ∈ range (b + 1), ↑(b.choose r) * (cz (s % 3) - cz (u % 3)) ^ (b - r) * ∑ i_1 ∈ range (a + r + 1), ↑((a + r).choose i_1) * ddf i_1 * (√π ^ 3 * (pref w s u i * (sx u * (cz (u % 3) - cz (s % 3)) + tmb w (s % 3) i) ^ (a + r - i_1) / (sx s + sx u + tmg w 0 i) ^ ((x + y + (x' + y')) / 2 + i_1 / 2 + (a + r - i_1)))) = …
    simp only [zmom_eq, zmom_raw, umom_eq, umom_raw, hs, mul_sum]
    rw [sum_comm]; exact sc fun _ _ => sum_comm
  rw [zsym]; split_ifs
  --> h✝ : u ≤ s  ⊢ … = ddf (x + x') * ddf (y + y') * zmom w s u ((x + y + (x' + y')) / 2) a b
  · apply this
  --> h✝ : ¬u ≤ s  ⊢ … = ddf (x + x') * ddf (y + y') * zmom w u s ((x + y + (x' + y')) / 2) b a
  · rw [add_comm x x', add_comm y y', add_comm (x + y), ← this]; /-> ⊢ … = ∫ (p : Space), vpot p ^ w * (TV.f (pr u x' y' b) p * TV.f (pr s x y a) p) -/ simp only [mul_comm ((pr s x y a).f _)]
theorem tgauss {g : ℝ} (hg : 0 ≤ g) (c : Space) : Tempered fun x : Space => exp (-g * ‖x - c‖ ^ 2) := by
  rcases hg.eq_or_lt with rfl | h
  · simp only [neg_zero, zero_mul]; fun_prop
  have : Trial fun x => gto g c 0 x := by fun_prop (disch := assumption)
  simpa [gto] using this.tempered
theorem tvat (F : Prim.Facts) {A} (hA : A < 3) : Tempered fun x => vat A (‖x - ctr A‖ ^ 2) :=
  Tempered.sum _ fun k hk => (Tempered.const _).mul (tgauss (F.2.2.1 A hA k (mem_range.1 hk)) _)
theorem tvpot (F : Prim.Facts) : Tempered vpot := Tempered.sum _ fun _ hA => tvat F (mem_range.1 hA)
def hform (f : V) : ℝ := 0.9999964 * kin f f + ∫ x, vpot x * (f.f x * f.f x)
def mode (A p i j k : ℕ) : V := lc (i + 1) (osc A p i) fun x => lc (j + 1) (osc A p j) fun y => lc (k + 1) (osc A p k) (pr (lps A p) x y)
def LamP (A p : ℕ) (F : ℕ → ℕ → ℕ → ℝ) : ℝ := ∑ i ∈ range (lpn A p), ∑ j ∈ range (lpn A p - i), ∑ k ∈ range (lpn A p - i - j), lwt A p (i + j + k) * F i j k
def LamF (l : V →ₗ[ℝ] ℝ) : ℝ := ∑ A ∈ range 3, ∑ p ∈ range 50, LamP A p fun i j k => l (mode A p i j k) ^ 2
def wk (r : ℝ) : ℝ := ∑ k ∈ range 25, wkc k * exp (-wkg k * r ^ 2)
theorem twk : Tempered fun x : Space => wk ‖x‖ :=
  Tempered.sum _ fun k _ => (Tempered.const _).mul (by simpa only [sub_zero] using tgauss (g := wkg k) (abs_nonneg _) 0)
end Be
end
end

-- Module Rdm
section
noncomputable section
namespace Be
open QM Finset MeasureTheory
open Numerics (psd)
open scoped RealInnerProductSpace

def an (s : Fin 2) : V →ₗ[ℝ] Fock →ₗ[ℝ] Fock where
  toFun f := Fock.destroy s f.f
  map_add' f g := LinearMap.ext fun Φ => by
    --> ⊢ (Fock.destroy (↑s) (TV.f (f + g))) Φ = (Fock.destroy (↑s) (TV.f f) + Fock.destroy (↑s) (TV.f g)) Φ
    have := Fock.destroy_sum s Φ (I := univ) (F := fun i => (![f, g] i).f) (fun _ _ => TV.rapid _) fun _ => 1
    --> this : (Fock.destroy ↑s fun y => ∑ a, 1 * TV.f (![f, g] a) y) Φ = ∑ a, 1 • (Fock.destroy (↑s) (TV.f (![f, g] a))) Φ
    simp at this; /-> this : (Fock.destroy ↑s fun y => TV.f f y + TV.f g y) Φ = (Fock.destroy (↑s) (TV.f f)) Φ + (Fock.destroy (↑s) (TV.f g)) Φ -/ exact this
  map_smul' c f := LinearMap.ext fun Φ => by
    --> ⊢ (Fock.destroy (↑s) (TV.f (c • f))) Φ = ((RingHom.id ℝ) c • Fock.destroy (↑s) (TV.f f)) Φ
    have := Fock.destroy_sum s Φ (I := {()}) (F := fun _ => f.f) (fun _ _ => TV.rapid _) fun _ => c
    --> this : (Fock.destroy ↑s fun y => ∑ a ∈ {()}, c * TV.f f y) Φ = ∑ a ∈ {()}, c • (Fock.destroy (↑s) (TV.f f)) Φ
    simp only [sum_singleton] at this; /-> this : (Fock.destroy ↑s fun y => c * TV.f f y) Φ = c • (Fock.destroy (↑s) (TV.f f)) Φ -/ exact this
def cr (s : Fin 2) (f : V) : Fock →ₗ[ℝ] Fock := Fock.create s f.f
theorem inner_cr (s f) (X Y : Fock) : ⟪cr s f X, Y⟫ = ⟪X, an s f Y⟫ := Fock.inner_create ..
theorem inner_cr' (s f) (X Y : Fock) : ⟪X, cr s f Y⟫ = ⟪an s f X, Y⟫ := by
  rw [real_inner_comm, inner_cr, real_inner_comm]
theorem an_an (s t f g X) : an s f (an t g X) = -an t g (an s f X) := Fock.destroy_destroy ..
theorem an_cr (s t f g X) : an s f (cr t g X) = (if s = t then ip f g else 0) • X - cr t g (an s f X) := by
  rw [ip_apply]; simp only [← Fin.val_inj]; /-> ⊢ ((an s) f) ((cr t g) X) = (if ↑s = ↑t then ∫ (x : Space), TV.f f x * TV.f g x else 0) • X - (cr t g) (((an s) f) X) -/ exact Fock.destroy_create s t X f.rapid g.rapid
theorem cr_cr_inner (s t f g) (X Y : Fock) :
    ⟪cr s f X, cr t g Y⟫ = (if s = t then ip f g else 0) * ⟪X, Y⟫ - ⟪an s f Y, an t g X⟫ := by
  rw [inner_cr, an_cr, inner_sub_right, inner_cr', real_inner_smul_right, real_inner_comm (an s f Y)]
/-- States with fewer than `k` particles. -/
def Deg : ℕ → Submodule ℝ Fock
  | 0 => ⊥
  | k + 1 => ⨅ (s) (f), (Deg k).comap (an s f)
theorem deg_succ {k X} : X ∈ Deg (k + 1) ↔ ∀ s f, an s f X ∈ Deg k := by simp [Deg]
theorem deg_zero {X} : X ∈ Deg 0 ↔ X = 0 := by simp [Deg]
theorem deg_an {k X} (h : X ∈ Deg (k + 1)) (s f) : an s f X ∈ Deg k := deg_succ.1 h s f
theorem deg_cr {k X} (h : X ∈ Deg k) (s f) : cr s f X ∈ Deg (k + 1) := by
  induction k generalizing X with
  --> h : X ∈ Deg 0  ⊢ (cr s f) X ∈ Deg (0 + 1)
  | zero => simp [deg_zero.1 h]
  --> ih : ∀ {X : Fock}, X ∈ Deg k → (cr s f) X ∈ Deg (k + 1);  h : X ∈ Deg (k + 1)
  --> ⊢ (cr s f) X ∈ Deg (k + 1 + 1)
  | succ k ih => exact deg_succ.2 fun t g => by rw [an_cr]; /-> t : Fin 2;  g : V  ⊢ (if t = s then (ip g) f else 0) • X - (cr s f) (((an t) g) X) ∈ Deg (k + 1) -/ exact sub_mem (Submodule.smul_mem _ _ h) (ih (deg_an h _ _))
theorem deg_part {k} {X : Fock} (h : ∀ n ≥ k, ∀ z, X.part n z = 0) : X ∈ Deg k := by
  induction k generalizing X with
  --> h : ∀ n ≥ 0, ∀ (z : Fin n → FockSpace.Label × Space), FockSpace.Vec.part X n z = 0  ⊢ X ∈ Deg 0
  | zero => exact deg_zero.2 (by ext n z; /-> n : ℕ;  z : Fin n → FockSpace.Label × Space  ⊢ FockSpace.Vec.part X n z = FockSpace.Vec.part 0 n z -/ simp [h])
  | succ k ih =>
    --> ih : ∀ {X : Fock}, (∀ n ≥ k, ∀ (z : Fin n → FockSpace.Label × Space), FockSpace.Vec.part X n z = 0) → X ∈ Deg k
    --> h : ∀ n ≥ k + 1, ∀ (z : Fin n → FockSpace.Label × Space), FockSpace.Vec.part X n z = 0
    --> ⊢ X ∈ Deg (k + 1)
    refine deg_succ.2 fun s f => ih fun n hn z => ?_
    --> s : Fin 2;  f : V;  n : ℕ;  hn : n ≥ k;  z : Fin n → FockSpace.Label × Space
    --> ⊢ FockSpace.Vec.part (((an s) f) X) n z = 0
    show (FockSpace.remove _ X).part n z = 0
    --> ⊢ ((FockSpace.remove (FockSpace.tag { spin := ↑s, copy := 0 } (TV.f f))) X).part n z = 0
    unfold FockSpace.remove
    --> ⊢ ((if hf : FockSpace.Tame … then { toFun := fun Φ => FockSpace.Vec.mk (fun n => FockSpace.lower (FockSpace.tag { spin := ↑s, copy := 0 } (TV.f f)) (Φ.part (n + 1))) ⋯ ⋯, map_add' := ⋯, map_smul' := ⋯ } else 0) X).part n z = 0
    split_ifs <;> simp [FockSpace.lower, h (n + 1) (by omega)]
theorem deg_embed {N} (up) (ψ : Config N → ℝ) : Fock.embed up ψ ∈ Deg (N + 1) := by
  refine Submodule.smul_mem _ _ (deg_part fun n hn z => ?_)
  --> n : ℕ;  hn : n ≥ N + 1;  z : Fin n → FockSpace.Label × Space  ⊢ (FockSpace.place up ψ).part n z = 0
  unfold FockSpace.place
  --> ⊢ (if hψ : FockSpace.Tame ψ then FockSpace.Vec.mk (Pi.single N (FockSpace.alt (FockSpace.withSpin up ψ))) ⋯ ⋯ else 0).part n z = 0
  split_ifs <;> simp [show n ≠ N by omega]

def ON (n : ℕ) (P : ℕ → V) : Prop := ∀ p < n, ∀ q < n, ip (P p) (P q) = dl p q
def Nop (n : ℕ) (P : ℕ → V) : Fock →ₗ[ℝ] Fock := ∑ p ∈ range n, ∑ s, cr s (P p) ∘ₗ an s (P p)
variable {n : ℕ} {P : ℕ → V}
theorem Nop_apply (X) : Nop n P X = ∑ p ∈ range n, ∑ s, cr s (P p) (an s (P p) X) := by simp [Nop]
theorem inner_N (X Y : Fock) : ⟪X, Nop n P Y⟫ = ∑ p ∈ range n, ∑ s, ⟪an s (P p) X, an s (P p) Y⟫ := by
  simp only [Nop_apply, inner_sum, inner_cr']
theorem N_symm (X Y : Fock) : ⟪Nop n P X, Y⟫ = ⟪X, Nop n P Y⟫ := by
  rw [inner_N]; /-> ⊢ ⟪(Nop n P) X, Y⟫ = ∑ p ∈ range n, ∑ s, ⟪((an s) (P p)) X, ((an s) (P p)) Y⟫ -/ simp only [Nop_apply, sum_inner, inner_cr]
theorem N_nonneg (X : Fock) : 0 ≤ ⟪X, Nop n P X⟫ := by
  rw [inner_N]; /-> ⊢ 0 ≤ ∑ p ∈ range n, ∑ s, ⟪((an s) (P p)) X, ((an s) (P p)) X⟫ -/ exact sum_nonneg fun _ _ => sum_nonneg fun _ _ => real_inner_self_nonneg
theorem N_an (h : ON n P) {p} (hp : p < n) (s X) : Nop n P (an s (P p) X) = an s (P p) (Nop n P X - X) := by
  simp only [Nop_apply, map_sub, map_sum, an_cr, sum_sub_distrib, an_an s _ (P p), map_neg, sum_neg_distrib]
  --> ⊢ ∑ p_1 ∈ range n, ∑ s_1, (cr s_1 (P p_1)) (((an s_1) (P p_1)) (((an s) (P p)) X)) = ∑ x ∈ range n, ∑ x_1, (if s = x_1 then (ip (P p)) (P x) else 0) • ((an x_1) (P x)) X - -∑ x ∈ range n, ∑ x_1, (cr x_1 (P x)) (((an x_1) (P x)) (((an s) (P p)) X)) - ((an s) (P p)) X
  rw [sc (f := fun q => ∑ t, (if s = t then ip (P p) (P q) else 0) • _) (g := fun q => dl p q • an s (P q) X)
    fun q hq => by simp only [h p hp q hq, ite_smul, zero_smul, sum_ite_eq, mem_univ, if_true]]
  --> ⊢ … = ∑ i ∈ range n, dl p i • ((an s) (P i)) X - … - ((an s) (P p)) X
  simp [dl, hp]
theorem N_two (h : ON n P) (X : Fock) : ∑ p ∈ range n, ∑ s, ⟪an s (P p) X, Nop n P (an s (P p) X)⟫ =
    ⟪X, Nop n P (Nop n P X)⟫ - ⟪X, Nop n P X⟫ := by
  rw [← inner_sub_right, ← map_sub, inner_N]; /-> ⊢ … = ∑ p ∈ range n, ∑ s, ⟪((an s) (P p)) X, ((an s) (P p)) ((Nop n P) X - X)⟫ -/ exact sc fun p hp => by simp only [N_an h hp]
theorem deg_N {k X} (h : X ∈ Deg (k + 1)) : Nop n P X ∈ Deg (k + 1) := by
  rw [Nop_apply]; /-> ⊢ ∑ p ∈ range n, ∑ s, (cr s (P p)) (((an s) (P p)) X) ∈ Deg (k + 1) -/ exact sum_mem fun _ _ => sum_mem fun _ _ => deg_cr (deg_an h _ _) _ _
theorem N_le (h : ON n P) {k X} (hX : X ∈ Deg k) : ⟪X, Nop n P X⟫ ≤ (k - 1) * ⟪X, X⟫ := by
  induction k generalizing X with
  --> hX : X ∈ Deg 0  ⊢ ⟪X, (Nop n P) X⟫ ≤ (↑0 - 1) * ⟪X, X⟫
  | zero => simp [deg_zero.1 hX]
  | succ k ih =>
    --> ih : ∀ {X : Fock}, X ∈ Deg k → ⟪X, (Nop n P) X⟫ ≤ (↑k - 1) * ⟪X, X⟫;  hX : X ∈ Deg (k + 1)
    --> ⊢ ⟪X, (Nop n P) X⟫ ≤ (↑(k + 1) - 1) * ⟪X, X⟫
    have a := sum_le_sum (s := range n) fun p _ => sum_le_sum (s := univ) fun s _ => ih (deg_an hX s (P p))
    --> a : ∑ i ∈ range n, ∑ i_1, ⟪((an i_1) (P i)) X, (Nop n P) (((an i_1) (P i)) X)⟫ ≤ ∑ i ∈ range n, ∑ i_1, (↑k - 1) * ⟪((an i_1) (P i)) X, ((an i_1) (P i)) X⟫
    simp only [N_two h, ← mul_sum, ← inner_N] at a
    --> a : ⟪X, (Nop n P) ((Nop n P) X)⟫ - ⟪X, (Nop n P) X⟫ ≤ (↑k - 1) * ⟪X, (Nop n P) X⟫
    have b := real_inner_mul_inner_self_le X (Nop n P X)
    --> b : ⟪X, (Nop n P) X⟫ * ⟪X, (Nop n P) X⟫ ≤ ⟪X, X⟫ * ⟪(Nop n P) X, (Nop n P) X⟫
    rw [N_symm] at b
    --> b : ⟪X, (Nop n P) X⟫ * ⟪X, (Nop n P) X⟫ ≤ ⟪X, X⟫ * ⟪X, (Nop n P) ((Nop n P) X)⟫
    have c : 0 ≤ ⟪X, X⟫ := real_inner_self_nonneg
    have d : 0 ≤ k * ⟪X, X⟫ := by positivity
    push_cast
    --> ⊢ ⟪X, (Nop n P) X⟫ ≤ (↑k + 1 - 1) * ⟪X, X⟫
    by_contra! e
    --> e : (↑k + 1 - 1) * ⟪X, X⟫ < ⟪X, (Nop n P) X⟫  ⊢ False
    nlinarith [mul_le_mul_of_nonneg_left a c]
theorem N_quad (h : ON n P) {k : ℕ} {X} (hX : X ∈ Deg (k + 2)) :
    0 ≤ ⟪Nop n P X, Nop n P X⟫ - (2 * k + 1) * ⟪X, Nop n P X⟫ + k * (k + 1) * ⟪X, X⟫ := by
  induction k generalizing X with
  | zero =>
    --> hX : X ∈ Deg (0 + 2)
    --> ⊢ 0 ≤ ⟪(Nop n P) X, (Nop n P) X⟫ - (2 * ↑0 + 1) * ⟪X, (Nop n P) X⟫ + ↑0 * (↑0 + 1) * ⟪X, X⟫
    have := (N_two h X).le.trans' (sum_nonneg fun _ _ => sum_nonneg fun _ _ => N_nonneg _)
    --> this : 0 ≤ ⟪X, (Nop n P) ((Nop n P) X)⟫ - ⟪X, (Nop n P) X⟫
    rw [N_symm]; push_cast; /-> ⊢ 0 ≤ ⟪X, (Nop n P) ((Nop n P) X)⟫ - (2 * 0 + 1) * ⟪X, (Nop n P) X⟫ + 0 * (0 + 1) * ⟪X, X⟫ -/ linarith
  | succ k ih =>
    --> ih : ∀ {X : Fock}, X ∈ Deg (k + 2) → 0 ≤ ⟪(Nop n P) X, (Nop n P) X⟫ - (2 * ↑k + 1) * ⟪X, (Nop n P) X⟫ + ↑k * (↑k + 1) * ⟪X, X⟫
    --> hX : X ∈ Deg (k + 1 + 2)
    --> ⊢ 0 ≤ ⟪(Nop n P) X, (Nop n P) X⟫ - (2 * ↑(k + 1) + 1) * ⟪X, (Nop n P) X⟫ + ↑(k + 1) * (↑(k + 1) + 1) * ⟪X, X⟫
    have a := sum_nonneg (s := range n) fun p hp => sum_nonneg (s := univ) fun s _ => ih (deg_an hX s (P p))
    --> a : 0 ≤ ∑ i ∈ range n, ∑ i_1, (⟪(Nop n P) (((an i_1) (P i)) X), (Nop n P) (((an i_1) (P i)) X)⟫ - (2 * ↑k + 1) * ⟪((an i_1) (P i)) X, (Nop n P) (((an i_1) (P i)) X)⟫ + ↑k * (↑k + 1) * ⟪((an i_1) (P i)) X, ((an i_1) (P i)) X⟫)
    rw [sc fun p hp => sum_congr rfl fun s _ => by rw [N_an h hp]] at a
    --> a : 0 ≤ ∑ i ∈ range n, ∑ s, (⟪((an s) (P i)) ((Nop n P) X - X), ((an s) (P i)) ((Nop n P) X - X)⟫ - (2 * ↑k + 1) * ⟪((an s) (P i)) X, ((an s) (P i)) ((Nop n P) X - X)⟫ + ↑k * (↑k + 1) * ⟪((an s) (P i)) X, ((an s) (P i)) X⟫)
    simp only [sum_add_distrib, sum_sub_distrib, ← mul_sum, ← inner_N] at a
    --> a : 0 ≤ ⟪(Nop n P) X - X, (Nop n P) ((Nop n P) X - X)⟫ - (2 * ↑k + 1) * ⟪X, (Nop n P) ((Nop n P) X - X)⟫ + ↑k * (↑k + 1) * ⟪X, (Nop n P) X⟫
    have b := N_le h (sub_mem (deg_N (n := n) (P := P) hX) (Submodule.smul_mem _ (k + 1 : ℝ) hX))
    --> b : ⟪(Nop n P) X - (↑k + 1) • X, (Nop n P) ((Nop n P) X - (↑k + 1) • X)⟫ ≤ (↑(k + 2 + 1) - 1) * ⟪(Nop n P) X - (↑k + 1) • X, (Nop n P) X - (↑k + 1) • X⟫
    simp only [map_sub, map_smul, inner_sub_left, inner_sub_right, real_inner_smul_left, real_inner_smul_right, N_symm] at a b ⊢
    --> a : 0 ≤ ⟪X, (Nop n P) ((Nop n P) ((Nop n P) X))⟫ - ⟪X, (Nop n P) ((Nop n P) X)⟫ - (⟪X, (Nop n P) ((Nop n P) X)⟫ - ⟪X, (Nop n P) X⟫) - (2 * ↑k + 1) * (⟪X, (Nop n P) ((Nop n P) X)⟫ - ⟪X, (Nop n P) X⟫) + ↑k * (↑k + 1) * ⟪X, (Nop n P) X⟫
    --> b : ⟪X, (Nop n P) ((Nop n P) ((Nop n P) X))⟫ - (↑k + 1) * ⟪X, (Nop n P) ((Nop n P) X)⟫ - ((↑k + 1) * ⟪X, (Nop n P) ((Nop n P) X)⟫ - (↑k + 1) * ((↑k + 1) * ⟪X, (Nop n P) X⟫)) ≤ (↑(k + 2 + 1) - 1) * (⟪X, (Nop n P) ((Nop n P) X)⟫ - (↑k + 1) * ⟪X, (Nop n P) X⟫ - ((↑k + 1) * ⟪X, (Nop n P) X⟫ - (↑k + 1) * ((↑k + 1) * ⟪X, X⟫)))
    --> ⊢ 0 ≤ ⟪X, (Nop n P) ((Nop n P) X)⟫ - (2 * ↑(k + 1) + 1) * ⟪X, (Nop n P) X⟫ + ↑(k + 1) * (↑(k + 1) + 1) * ⟪X, X⟫
    push_cast at b ⊢
    --> b : … ≤ (↑k + 2 + 1 - 1) * …
    --> ⊢ 0 ≤ ⟪X, (Nop n P) ((Nop n P) X)⟫ - (2 * (↑k + 1) + 1) * ⟪X, (Nop n P) X⟫ + (↑k + 1) * (↑k + 1 + 1) * ⟪X, X⟫
    refine nonneg_of_mul_nonneg_right (a := (k + 1 : ℝ)) ?_ (by positivity)
    --> ⊢ 0 ≤ (↑k + 1) * (… + (↑k + 1) * (↑k + 1 + 1) * ⟪X, X⟫)
    linarith

def an2 (s t : Fin 2) : V2 →ₗ[ℝ] Fock →ₗ[ℝ] Fock := TensorProduct.lift <| LinearMap.mk₂ ℝ (fun f g => an t g ∘ₗ an s f)
  (fun _ _ _ => LinearMap.ext (by simp)) (fun _ _ _ => LinearMap.ext (by simp))
  (fun _ _ _ => LinearMap.ext (by simp)) (fun _ _ _ => LinearMap.ext (by simp))
@[simp] theorem an2_tmul (s t f g X) : an2 s t (f ⊗ₜ g) X = an t g (an s f X) := rfl
theorem an_an2 (r s t f u X) : an r f (an2 s t u X) = an2 s t u (an r f X) := by
  induction u using TensorProduct.induction_on with
  --> ⊢ ((an r) f) (((an2 s t) 0) X) = ((an2 s t) 0) (((an r) f) X)
  | zero => simp
  --> a b : V  ⊢ ((an r) f) (((an2 s t) (a ⊗ₜ[ℝ] b)) X) = ((an2 s t) (a ⊗ₜ[ℝ] b)) (((an r) f) X)
  | tmul a b => rw [an2_tmul, an2_tmul, an_an r, an_an r s, map_neg, neg_neg]
  --> a b : TensorProduct ℝ V V;  ha : ((an r) f) (((an2 s t) a) X) = ((an2 s t) a) (((an r) f) X)
  --> hb : ((an r) f) (((an2 s t) b) X) = ((an2 s t) b) (((an r) f) X)
  --> ⊢ ((an r) f) (((an2 s t) (a + b)) X) = ((an2 s t) (a + b)) (((an r) f) X)
  | add a b ha hb => simp [ha, hb]
theorem an2_sw (s t u X) : an2 s t (sw u) X = -an2 t s u X := by
  induction u using TensorProduct.induction_on with
  --> ⊢ ((an2 s t) (sw 0)) X = -((an2 t s) 0) X
  | zero => simp
  --> a b : V  ⊢ ((an2 s t) (sw (a ⊗ₜ[ℝ] b))) X = -((an2 t s) (a ⊗ₜ[ℝ] b)) X
  | tmul a b => exact an_an ..
  --> a b : TensorProduct ℝ V V;  ha : ((an2 s t) (sw a)) X = -((an2 t s) a) X
  --> hb : ((an2 s t) (sw b)) X = -((an2 t s) b) X  ⊢ ((an2 s t) (sw (a + b))) X = -((an2 t s) (a + b)) X
  | add a b ha hb => simp [ha, hb, add_comm]
def gam (X : Fock) : V →ₗ[ℝ] V →ₗ[ℝ] ℝ := ∑ s, (innerₗ Fock).compl₁₂ ((an s).flip X) ((an s).flip X)
def Gam (X : Fock) : V2 →ₗ[ℝ] V2 →ₗ[ℝ] ℝ := ∑ s, ∑ t, (innerₗ Fock).compl₁₂ ((an2 s t).flip X) ((an2 s t).flip X)
theorem gam_apply (X f g) : gam X f g = ∑ s, ⟪an s f X, an s g X⟫ := by simp [gam]
theorem Gam_apply (X u v) : Gam X u v = ∑ s, ∑ t, ⟪an2 s t u X, an2 s t v X⟫ := by simp [Gam]
theorem gam_comm (X f g) : gam X f g = gam X g f := by simp only [gam_apply, real_inner_comm]
theorem Gam_comm (X f g) : Gam X f g = Gam X g f := by simp only [Gam_apply, real_inner_comm]
theorem gam_nonneg (X f) : 0 ≤ gam X f f := by rw [gam_apply]; /-> ⊢ 0 ≤ ∑ s, ⟪((an s) f) X, ((an s) f) X⟫ -/ exact sum_nonneg fun _ _ => real_inner_self_nonneg
theorem Gam_nonneg (X f) : 0 ≤ Gam X f f := by
  rw [Gam_apply]; /-> ⊢ 0 ≤ ∑ s, ∑ t, ⟪((an2 s t) f) X, ((an2 s t) f) X⟫ -/ exact sum_nonneg fun _ _ => sum_nonneg fun _ _ => real_inner_self_nonneg
theorem Gam_sw (X u v) : Gam X (sw u) (sw v) = Gam X u v := by
  simp only [Gam_apply, an2_sw, inner_neg_neg]; /-> ⊢ ∑ x, ∑ x_1, ⟪((an2 x_1 x) u) X, ((an2 x_1 x) v) X⟫ = ∑ s, ∑ t, ⟪((an2 s t) u) X, ((an2 s t) v) X⟫ -/ exact sum_comm
theorem gam_psd {m A} (h : psd m A) (X u) : 0 ≤ pg (gam X) m A u := pg_nonneg _ h (gam_comm X) u fun _ => gam_nonneg ..
theorem Gam_psd {m A} (h : psd m A) (X u) : 0 ≤ pg (Gam X) m A u := pg_nonneg _ h (Gam_comm X) u fun _ => Gam_nonneg ..
theorem Gam_contract (X f g) : ∑ q ∈ range n, Gam X (f ⊗ₜ P q) (g ⊗ₜ P q) = ∑ s, ⟪an s f X, Nop n P (an s g X)⟫ := by
  simp only [Gam_apply, an2_tmul, inner_N]; /-> ⊢ ∑ q ∈ range n, ∑ s, ∑ t, ⟪((an t) (P q)) (((an s) f) X), ((an t) (P q)) (((an s) g) X)⟫ = ∑ x, ∑ p ∈ range n, ∑ s, ⟪((an s) (P p)) (((an x) f) X), ((an s) (P p)) (((an x) g) X)⟫ -/ exact sum_comm

def gem (n : ℕ) (P : ℕ → V) (z : ℕ → ℕ → ℝ) : V2 := ∑ p ∈ range n, ∑ q ∈ range n, z p q • P p ⊗ₜ P q
theorem gem_lc (z) : gem n P z = lc (n * n) (fun I => z (I / n) (I % n)) fun I => P (I / n) ⊗ₜ P (I % n) :=
  (sum_unflat n n fun p q => z p q • P p ⊗ₜ[ℝ] P q).symm
theorem pg_dl {M : Type*} [AddCommGroup M] [Module ℝ M] (B : M →ₗ[ℝ] M →ₗ[ℝ] ℝ) (m u) :
    pg B m dl u = ∑ i ∈ range m, B (u i) (u i) := sc fun _ h => sum_dl h _
theorem pair_bound (h : ON n P) {m} {E : ℕ → ℕ → ℕ → ℝ}
    (hE : psd m fun a b => dl a b - ∑ I ∈ range (n * n), E a (I / n) (I % n) * E b (I / n) (I % n)) {X} (hX : X ∈ Deg 13) :
    ∑ a ∈ range m, Gam X (gem n P (E a)) (gem n P (E a)) ≤ 132 * ⟪X, X⟫ := by
  set u := fun a => gem n P (E a)
  set x := fun I => P (I / n) ⊗ₜ[ℝ] P (I % n)
  set y := fun I => lc m (fun a => E a (I / n) (I % n)) u
  have a := Gam_psd hE X u
  --> a : 0 ≤ pg (Gam X) m (fun a b => dl a b - ∑ I ∈ range (n * n), E a (I / n) (I % n) * E b (I / n) (I % n)) u
  simp only [pg_sub, pg_sum, pg_outer, pg_dl] at a
  --> a : 0 ≤ ∑ i ∈ range m, ((Gam X) (u i)) (u i) - ∑ x ∈ range (n * n), ((Gam X) (lc m (fun i => E i (x / n) (x % n)) u)) (lc m (fun i => E i (x / n) (x % n)) u)
  have b := sum_nonneg (s := range (n * n)) fun I _ => Gam_nonneg X (x I - y I)
  --> b : 0 ≤ ∑ i ∈ range (n * n), ((Gam X) (x i - y i)) (x i - y i)
  simp only [map_sub, LinearMap.sub_apply, sum_sub_distrib, Gam_comm X (y _) (x _)] at b
  --> b : 0 ≤ ∑ x_1 ∈ range (n * n), ((Gam X) (x x_1)) (x x_1) - ∑ x_1 ∈ range (n * n), ((Gam X) (x x_1)) (y x_1) - (∑ x_1 ∈ range (n * n), ((Gam X) (x x_1)) (y x_1) - ∑ x ∈ range (n * n), ((Gam X) (y x)) (y x))
  have c : ∑ I ∈ range (n * n), Gam X (x I) (y I) = ∑ a ∈ range m, Gam X (u a) (u a) := by
    simp only [y, lc_right]; rw [sum_comm]
    --> ⊢ ∑ y ∈ range m, ∑ x_1 ∈ range (n * n), E y (x_1 / n) (x_1 % n) * ((Gam X) (x x_1)) (u y) = …
    exact sc fun a _ => by rw [← lc_left]; congr 2; /-> a : ℕ;  x✝ : a < m  ⊢ lc (n * n) (fun x => E a (x / n) (x % n)) x = u a -/ exact (gem_lc _).symm
  have d : ∑ I ∈ range (n * n), Gam X (x I) (x I) ≤ 11 * ⟪X, Nop n P X⟫ := by
    rw [sum_unflat n n fun p q => Gam X (P p ⊗ₜ P q) (P p ⊗ₜ P q), inner_N]
    --> ⊢ ∑ p ∈ range n, ∑ q ∈ range n, ((Gam X) (P p ⊗ₜ[ℝ] P q)) (P p ⊗ₜ[ℝ] P q) ≤ 11 * ∑ p ∈ range n, ∑ s, ⟪((an s) (P p)) X, ((an s) (P p)) X⟫
    simp only [Gam_contract, mul_sum]
    --> ⊢ ∑ x ∈ range n, ∑ s, ⟪((an s) (P x)) X, (Nop n P) (((an s) (P x)) X)⟫ ≤ ∑ x ∈ range n, ∑ i, 11 * ⟪((an i) (P x)) X, ((an i) (P x)) X⟫
    exact sum_le_sum fun p _ => sum_le_sum fun s _ => (N_le h (deg_an hX s _)).trans_eq (by norm_num)
  have e := N_le h hX
  --> e : ⟪X, (Nop n P) X⟫ ≤ (↑13 - 1) * ⟪X, X⟫
  push_cast at e
  --> e : ⟪X, (Nop n P) X⟫ ≤ (13 - 1) * ⟪X, X⟫
  change 0 ≤ _ - ∑ I ∈ range (n * n), Gam X (y I) (y I) at a
  --> a : 0 ≤ ∑ i ∈ range m, ((Gam X) (u i)) (u i) - ∑ I ∈ range (n * n), ((Gam X) (y I)) (y I)
  change ∑ a ∈ range m, Gam X (u a) (u a) ≤ _
  --> ⊢ ∑ a ∈ range m, ((Gam X) (u a)) (u a) ≤ 132 * ⟪X, X⟫
  linarith

theorem three_body {ι : Type} (s : Finset ι) {G} (hG : psd n G) (sp : ι → Fin 2) (f : ι → ℕ → V) (U : ι → Fock) :
    pg (innerₗ Fock) n G (fun a => ∑ i ∈ s, cr (sp i) (f i a) (U i)) ≤ ∑ i ∈ s, ∑ j ∈ s,
      ((if sp i = sp j then (∑ a ∈ range n, ∑ b ∈ range n, G a b * ip (f i a) (f j b)) * ⟪U i, U j⟫ else 0) +
        pg (innerₗ Fock) n G fun a => an (sp i) (f i a) (U j)) := by
  let g (x y : ℕ → Fock) := ∑ a ∈ range n, ∑ b ∈ range n, G a b * ⟪x a, y b⟫
  let x (i j a) := an (sp i) (f i a) (U j)
  have a : 0 ≤ ∑ i ∈ s, ∑ j ∈ s, (g (x i j) (x i j) + g (x j i) (x i j) + (g (x i j) (x j i) + g (x j i) (x j i))) :=
    sum_nonneg fun i _ => sum_nonneg fun j _ => by
      --> i : ι;  x✝¹ : i ∈ s;  j : ι;  x✝ : j ∈ s
      --> ⊢ 0 ≤ g (x i j) (x i j) + g (x j i) (x i j) + (g (x i j) (x j i) + g (x j i) (x j i))
      have := Fock.sum_inner_nonneg hG fun a => x i j a + x j i a
      --> this : 0 ≤ ∑ i_1 ∈ range n, ∑ j_1 ∈ range n, G i_1 j_1 * ⟪x i j i_1 + x j i i_1, x i j j_1 + x j i j_1⟫
      simp only [inner_add_left, inner_add_right, mul_add, sum_add_distrib] at this
      --> this : 0 ≤ ∑ x_1 ∈ range n, ∑ x_2 ∈ range n, G x_1 x_2 * ⟪x i j x_1, x i j x_2⟫ + ∑ x_1 ∈ range n, ∑ x_2 ∈ range n, G x_1 x_2 * ⟪x j i x_1, x i j x_2⟫ + (∑ x_1 ∈ range n, ∑ x_2 ∈ range n, G x_1 x_2 * ⟪x i j x_1, x j i x_2⟫ + ∑ x_1 ∈ range n, ∑ x_2 ∈ range n, G x_1 x_2 * ⟪x j i x_1, x j i x_2⟫)
      simp only [g]; /-> ⊢ 0 ≤ ∑ a ∈ range n, ∑ b ∈ range n, G a b * ⟪x i j a, x i j b⟫ + ∑ a ∈ range n, ∑ b ∈ range n, G a b * ⟪x j i a, x i j b⟫ + (∑ a ∈ range n, ∑ b ∈ range n, G a b * ⟪x i j a, x j i b⟫ + ∑ a ∈ range n, ∑ b ∈ range n, G a b * ⟪x j i a, x j i b⟫) -/ linarith
  simp only [sum_add_distrib] at a ⊢
  --> a : 0 ≤ ∑ x_1 ∈ s, ∑ x_2 ∈ s, g (x x_1 x_2) (x x_1 x_2) + ∑ x_1 ∈ s, ∑ x_2 ∈ s, g (x x_2 x_1) (x x_1 x_2) + (∑ x_1 ∈ s, ∑ x_2 ∈ s, g (x x_1 x_2) (x x_2 x_1) + ∑ x_1 ∈ s, ∑ x_2 ∈ s, g (x x_2 x_1) (x x_2 x_1))
  --> ⊢ … ≤ (∑ x ∈ s, ∑ x_1 ∈ s, if sp x = sp x_1 then (∑ a ∈ range n, ∑ b ∈ range n, G a b * (ip (f x a)) (f x_1 b)) * ⟪U x, U x_1⟫ else 0) + ∑ x ∈ s, ∑ x_1 ∈ s, pg (innerₗ Fock) n G fun a => ((an (sp x)) (f x a)) (U x_1)
  rw [sum_comm (f := fun i j => g (x j i) (x i j)), sum_comm (f := fun i j => g (x j i) (x j i))] at a
  --> a : 0 ≤ … + ∑ y ∈ s, ∑ x_1 ∈ s, g (x y x_1) (x x_1 y) + (… + ∑ y ∈ s, ∑ x_1 ∈ s, g (x y x_1) (x y x_1))
  have b : pg (innerₗ Fock) n G (fun a => ∑ i ∈ s, cr (sp i) (f i a) (U i)) = ∑ i ∈ s, ∑ j ∈ s,
      ((if sp i = sp j then (∑ a ∈ range n, ∑ b ∈ range n, G a b * ip (f i a) (f j b)) * ⟪U i, U j⟫ else 0) - g (x i j) (x j i)) := by
    simp only [pg, innerₗ_apply_apply, sum_inner, mul_sum]
    --> ⊢ ∑ x ∈ range n, ∑ x_1 ∈ range n, ∑ i ∈ s, G x x_1 * ⟪(cr (sp i) (f i x)) (U i), ∑ i ∈ s, (cr (sp i) (f i x_1)) (U i)⟫ = …
    refine sum_comm_cycle.trans (sum_congr rfl fun i _ => ?_)
    --> i : ι;  x✝ : i ∈ s
    --> ⊢ ∑ x ∈ range n, ∑ y ∈ range n, G x y * ⟪(cr (sp i) (f i x)) (U i), ∑ i ∈ s, (cr (sp i) (f i y)) (U i)⟫ = …
    simp only [inner_sum, mul_sum]
    --> ⊢ ∑ x ∈ range n, ∑ x_1 ∈ range n, ∑ i_1 ∈ s, G x x_1 * ⟪(cr (sp i) (f i x)) (U i), (cr (sp i_1) (f i_1 x_1)) (U i_1)⟫ = …
    refine sum_comm_cycle.trans (sum_congr rfl fun j _ => ?_)
    --> j : ι;  x✝ : j ∈ s
    --> ⊢ ∑ x ∈ range n, ∑ y ∈ range n, G x y * ⟪(cr (sp i) (f i x)) (U i), (cr (sp j) (f j y)) (U j)⟫ = … - g (x i j) (x j i)
    simp only [cr_cr_inner, mul_sub, sum_sub_distrib]
    --> ⊢ ∑ x ∈ range n, ∑ x_1 ∈ range n, G x x_1 * ((if sp i = sp j then (ip (f i x)) (f j x_1) else 0) * ⟪U i, U j⟫) - ∑ x ∈ range n, ∑ x_1 ∈ range n, G x x_1 * ⟪((an (sp i)) (f i x)) (U j), ((an (sp j)) (f j x_1)) (U i)⟫ = …
    congr 1; /-> ⊢ … = if sp i = sp j then … else 0 -/ split_ifs <;> simp [sum_mul, mul_assoc]
  rw [b]; simp only [sum_sub_distrib]
  --> ⊢ … - ∑ x_1 ∈ s, ∑ x_2 ∈ s, g (x x_1 x_2) (x x_2 x_1) ≤ (∑ x ∈ s, ∑ x_1 ∈ s, if sp x = sp x_1 then (∑ a ∈ range n, ∑ b ∈ range n, G a b * (ip (f x a)) (f x_1 b)) * ⟪U x, U x_1⟫ else 0) + …
  change _ ≤ _ + ∑ i ∈ s, ∑ j ∈ s, g (x i j) (x i j)
  --> ⊢ … ≤ … + ∑ i ∈ s, ∑ j ∈ s, g (x i j) (x i j)
  linarith

theorem tail_bound {m} {A B G : ℕ → ℕ → ℝ} (hJ : psd (n + n) (jn n A B G)) {X} (hX : X ∈ Deg 14) (ξ : ℕ → V) (f : ℕ → ℕ → V)
    (u : ℕ → V2) (hu : ∀ Y ∈ Deg 13, ∑ a ∈ range m, Gam Y (u a) (u a) ≤ 132 * ⟪Y, Y⟫) :
    0 ≤ pg (gam X) n A ξ + ∑ i ∈ range m, ∑ a ∈ range n, Gam X (lc n (B a) ξ ⊗ₜ f i a) (u i) +
      pg (Gam X) m (fun i j => ∑ a ∈ range n, ∑ b ∈ range n, G a b * ip (f i a) (f j b)) u +
      132 * ∑ i ∈ range m, pg (gam X) n G (f i) := by
  have hG : psd n G := fun y => by simpa [qf] using psd_jn.1 hJ 0 y
  have key (σ : Fin 2) : 0 ≤ pg (innerₗ Fock) n A (fun a => an σ (ξ a) X) +
      ∑ i ∈ range m, ∑ a ∈ range n, ∑ τ, ⟪an2 σ τ (lc n (B a) ξ ⊗ₜ f i a) X, an2 σ τ (u i) X⟫ +
      pg (innerₗ Fock) n G fun a => ∑ i ∈ range m ×ˢ univ, cr i.2 (f i.1 a) (an2 σ i.2 (u i.1) X) := by
    let Φ a := ∑ i ∈ range m ×ˢ univ, cr i.2 (f i.1 a) (an2 σ i.2 (u i.1) X)
    have e : ∑ i ∈ range m, ∑ a ∈ range n, ∑ τ, ⟪an2 σ τ (lc n (B a) ξ ⊗ₜ f i a) X, an2 σ τ (u i) X⟫ =
        ∑ a ∈ range n, ∑ b ∈ range n, B a b * ⟪Φ a, an σ (ξ b) X⟫ := by
      refine sum_comm.trans (sc fun a _ => Eq.trans (b := ⟪an σ (lc n (B a) ξ) X, Φ a⟫) ?_ ?_)
      --> a : ℕ;  x✝ : a < n
      --> ⊢ ∑ x ∈ range m, ∑ τ, ⟪((an2 σ τ) (lc n (B a) ξ ⊗ₜ[ℝ] f x a)) X, ((an2 σ τ) (u x)) X⟫ = ⟪((an σ) (lc n (B a) ξ)) X, Φ a⟫
      · simp only [Φ, sum_product, inner_sum, inner_cr', an2_tmul]
      --> a : ℕ;  x✝ : a < n
      --> ⊢ ⟪((an σ) (lc n (B a) ξ)) X, Φ a⟫ = ∑ b ∈ range n, B a b * ⟪Φ a, ((an σ) (ξ b)) X⟫
      · rw [real_inner_comm]; /-> ⊢ ⟪Φ a, ((an σ) (lc n (B a) ξ)) X⟫ = ∑ b ∈ range n, B a b * ⟪Φ a, ((an σ) (ξ b)) X⟫ -/ simp [lc, inner_sum, real_inner_smul_right]
    refine (Fock.sum_inner_nonneg hJ fun i => if i < n then an σ (ξ i) X else Φ (i - n)).trans_eq ?_
    --> ⊢ ∑ i ∈ range (n + n), ∑ j ∈ range (n + n), jn n A B G i j * ⟪if i < n then ((an σ) (ξ i)) X else Φ (i - n), if j < n then ((an σ) (ξ j)) X else Φ (j - n)⟫ = …
    rw [sum_jn, e]; simp only [pg, ← sum_add_distrib, innerₗ_apply_apply]
    exact sc fun i hi => sc fun j hj => by simp [hi, hj, Φ]
  have k2 (σ) := (key σ).trans (add_le_add le_rfl (three_body _ hG (fun i : ℕ × Fin 2 => i.2) (fun i => f i.1) _))
  have k3 (i τ) : ∑ j ∈ range m, ∑ σ, ∑ ρ, pg (innerₗ Fock) n G (fun a => an τ (f i a) (an2 σ ρ (u j) X)) ≤
      132 * pg (innerₗ Fock) n G fun a => an τ (f i a) X := by
    let b : Fock →ₗ[ℝ] Fock →ₗ[ℝ] ℝ := (132 : ℝ) • innerₗ Fock - ∑ j ∈ range m, ∑ σ, ∑ ρ, (innerₗ Fock).compl₁₂ (an2 σ ρ (u j)) (an2 σ ρ (u j))
    have hb (Y Z) : b Y Z = 132 * ⟪Y, Z⟫ - ∑ j ∈ range m, ∑ σ, ∑ ρ, ⟪an2 σ ρ (u j) Y, an2 σ ρ (u j) Z⟫ := by simp [b]
    have := pg_nonneg b hG (fun Y Z => by simp only [hb, real_inner_comm]) (fun a => an τ (f i a) X) fun c => by
      --> c : ℕ → ℝ  ⊢ 0 ≤ (b (lc n c fun a => ((an τ) (f i a)) X)) (lc n c fun a => ((an τ) (f i a)) X)
      simp only [hb, ← Gam_apply, sub_nonneg]
      --> ⊢ ∑ x ∈ range m, ((Gam …) (u x)) (u x) ≤ 132 * ⟪lc n c fun a => ((an τ) (f i a)) X, lc n c fun a => ((an τ) (f i a)) X⟫
      exact hu _ (sum_mem fun _ _ => Submodule.smul_mem _ _ (deg_an hX _ _))
    --> this : 0 ≤ pg b n G fun a => ((an τ) (f i a)) X
    simp only [pg, hb, mul_sub, sum_sub_distrib, sub_nonneg] at this
    --> this : ∑ x ∈ range n, ∑ x_1 ∈ range n, G x x_1 * ∑ j ∈ range m, ∑ σ, ∑ ρ, ⟪((an2 σ ρ) (u j)) (((an τ) (f i x)) X), ((an2 σ ρ) (u j)) (((an τ) (f i x_1)) X)⟫ ≤ ∑ x ∈ range n, ∑ x_1 ∈ range n, G x x_1 * (132 * ⟪((an τ) (f i x)) X, ((an τ) (f i x_1)) X⟫)
    simp only [pg, an_an2, innerₗ_apply_apply]
    --> ⊢ ∑ x ∈ range m, ∑ x_1, ∑ ρ, ∑ x_2 ∈ range n, ∑ x_3 ∈ range n, G x_2 x_3 * ⟪((an2 x_1 ρ) (u x)) (((an τ) (f i x_2)) X), ((an2 x_1 ρ) (u x)) (((an τ) (f i x_3)) X)⟫ ≤ 132 * ∑ i_1 ∈ range n, ∑ j ∈ range n, G i_1 j * ⟪((an τ) (f i i_1)) X, ((an τ) (f i j)) X⟫
    refine le_of_eq_of_le ?_ (this.trans_eq (by simp only [mul_sum, mul_left_comm]))
    --> ⊢ … = ∑ x ∈ range n, ∑ x_1 ∈ range n, G x x_1 * ∑ j ∈ range m, ∑ σ, ∑ ρ, ⟪((an2 σ ρ) (u j)) (((an τ) (f i x)) X), ((an2 σ ρ) (u j)) (((an τ) (f i x_1)) X)⟫
    simp only [mul_sum]; symm
    --> ⊢ ∑ x ∈ range n, ∑ x_1 ∈ range n, ∑ x_2 ∈ range m, ∑ x_3, ∑ i_1, G x x_1 * ⟪((an2 x_3 i_1) (u x_2)) (((an τ) (f i x)) X), ((an2 x_3 i_1) (u x_2)) (((an τ) (f i x_1)) X)⟫ = …
    exact sum_comm_cycle.trans (sc fun _ _ => sum_comm_cycle.trans (sum_congr rfl fun _ _ => sum_comm_cycle))
  have k4 (τ) := sum_le_sum (s := range m) fun i _ => k3 i τ
  --> k4 : ∀ (τ : Fin 2), (∑ i ∈ range m, ∑ j ∈ range m, ∑ σ, ∑ ρ, pg (innerₗ Fock) n G fun a => ((an τ) (f i a)) (((an2 σ ρ) (u j)) X)) ≤ ∑ i ∈ range m, 132 * pg (innerₗ Fock) n G fun a => ((an τ) (f i a)) X
  have e1 (A v) : pg (gam X) n A v = pg (innerₗ Fock) n A (fun a => an 0 (v a) X) + pg (innerₗ Fock) n A fun a => an 1 (v a) X := by
    simp only [pg, gam_apply, Fin.sum_univ_two, mul_add, sum_add_distrib, innerₗ_apply_apply]
  have a0 := k2 0; have a1 := k2 1; have b0 := k4 0; have b1 := k4 1
  --> b0 : (∑ i ∈ range m, ∑ j ∈ range m, ∑ σ, ∑ ρ, pg (innerₗ Fock) n G fun a => ((an 0) (f i a)) (((an2 σ ρ) (u j)) X)) ≤ ∑ i ∈ range m, 132 * pg (innerₗ Fock) n G fun a => ((an 0) (f i a)) X
  --> b1 : (∑ i ∈ range m, ∑ j ∈ range m, ∑ σ, ∑ ρ, pg (innerₗ Fock) n G fun a => ((an 1) (f i a)) (((an2 σ ρ) (u j)) X)) ≤ ∑ i ∈ range m, 132 * pg (innerₗ Fock) n G fun a => ((an 1) (f i a)) X
  simp only [e1]; rw [pg.eq_1 (Gam X)]
  --> ⊢ 0 ≤ ((pg (innerₗ Fock) n A fun a => ((an 0) (ξ a)) X) + pg (innerₗ Fock) n A fun a => ((an 1) (ξ a)) X) + … + ∑ i ∈ range m, ∑ j ∈ range m, (∑ a ∈ range n, …) * ((Gam X) (u i)) (u j) + 132 * ∑ x ∈ range m, ((pg (innerₗ Fock) n G fun a => ((an 0) (f x a)) X) + pg (innerₗ Fock) n G fun a => ((an 1) (f x a)) X)
  simp only [Gam_apply, sum_product, Fin.sum_univ_two, sum_add_distrib, mul_add, ← mul_sum, if_true, one_ne_zero, zero_ne_one,
    if_false, sum_const_zero] at a0 a1 b0 b1 ⊢
  linarith
end Be
end
end

-- Module Cell
def Cell.Facts : Prop :=
  (∀ «F» : ℕ, «F» < (6 : ℕ) → (∀ «k» : ℕ, «k» < (Numerics.«gn» «F») → ((0 : ℝ) ≤ (Numerics.«fgg» «F» «k»)))) ∧
  (((Numerics.«ckg» (0 : ℕ)) = (0 : ℝ)) ∧ (((0 : ℝ) ≤ (Numerics.«cLT» (0 : ℕ) (0 : ℝ))) ∧ (((1 : ℝ) ≤ ((Real.sqrt (Numerics.«gr0» (190800 : ℕ))) * (Numerics.«cLT» … (the rest restates the numerics in Lean)
section
noncomputable section
namespace Be
open QM Finset MeasureTheory Numerics
open scoped RealInnerProductSpace
open Real
theorem cover (a : ℕ → ℝ) (N) {s} (h : a 0 ≤ s) :
    a N ≤ s ∨ ∃ j < N, ∃ t, 0 ≤ t ∧ t ≤ 1 ∧ a j < a (j + 1) ∧ s < a (j + 1) ∧ s = (1 - t) * a j + t * a (j + 1) := by
  induction N with
  --> ⊢ a 0 ≤ s ∨ ∃ j < 0, ∃ t, 0 ≤ t ∧ t ≤ 1 ∧ a j < a (j + 1) ∧ s < a (j + 1) ∧ s = (1 - t) * a j + t * a (j + 1)
  | zero => exact .inl h
  | succ N ih =>
    --> ih : a N ≤ s ∨ ∃ j < N, ∃ t, 0 ≤ t ∧ t ≤ 1 ∧ a j < a (j + 1) ∧ s < a (j + 1) ∧ s = (1 - t) * a j + t * a (j + 1)
    --> ⊢ a (N + 1) ≤ s ∨ ∃ j < N + 1, …
    rcases ih with h | ⟨j, hj, h⟩
    --> h : a N ≤ s
    · refine (le_or_gt _ _).imp_right fun g => ?_
      --> g : s < a (N + 1)
      --> ⊢ ∃ j < N + 1, ∃ t, 0 ≤ t ∧ t ≤ 1 ∧ a j < a (j + 1) ∧ s < a (j + 1) ∧ s = (1 - t) * a j + t * a (j + 1)
      have p : 0 < a (N + 1) - a N := by linarith
      exact ⟨N, by omega, (s - a N) / (a (N + 1) - a N), div_nonneg (by linarith) p.le, (div_le_one p).2 (by linarith), by linarith, g, by field_simp; /-> ⊢ s * (a (N + 1) - a N) = a N * (a (N + 1) - a N - (s - a N)) + (s - a N) * a (N + 1) -/ ring⟩
    --> j : ℕ;  hj : j < N
    --> h : ∃ t, 0 ≤ t ∧ t ≤ 1 ∧ a j < a (j + 1) ∧ s < a (j + 1) ∧ s = (1 - t) * a j + t * a (j + 1)
    · exact .inr ⟨j, by omega, h⟩
theorem chord (H : Cell.Facts) {F} (hF : F < 6) {a b t s : ℝ} (h : a < b) (t0 : 0 ≤ t) (t1 : t ≤ 1) (e : s = (1 - t) * a + t * b) :
    (1 - t) * cL0 F a + t * cL1 F a b ≤ cL0 F s := by
  simp only [cL0, cL1, mul_sum, ← sum_add_distrib]
  --> ⊢ ∑ x ∈ range (gn F), ((1 - t) * (fgc F x * rexp (-fgg F x * a)) + t * (cLx (fgc F x) (fgg F x * (b - a)) * rexp (-fgg F x * a))) ≤ ∑ k ∈ range (gn F), fgc F k * rexp (-fgg F k * s)
  refine sum_le_sum fun k hk => ?_
  --> k : ℕ;  hk : k ∈ range (gn F)
  --> ⊢ (1 - t) * (fgc F k * rexp (-fgg F k * a)) + t * (cLx (fgc F k) (fgg F k * (b - a)) * rexp (-fgg F k * a)) ≤ fgc F k * rexp (-fgg F k * s)
  have x0 := mul_nonneg (show 0 ≤ fgg F k by simpa using H.1 F hF k (mem_range.1 hk)) (sub_nonneg.2 h.le)
  --> x0 : 0 ≤ fgg F k * (b - a)
  rw [show -fgg F k * s = -(t * (fgg F k * (b - a))) + -fgg F k * a by rw [e]; ring, exp_add]
  --> ⊢ … ≤ fgc F k * (rexp (-(t * (fgg F k * (b - a)))) * rexp (-fgg F k * a))
  generalize fgg F k * (b - a) = x at *; generalize fgc F k = c
  --> x : ℝ;  x0 : 0 ≤ x;  c : ℝ
  --> ⊢ (1 - t) * (c * rexp (-fgg F k * a)) + t * (cLx c x * rexp (-fgg F k * a)) ≤ c * (rexp (-(t * x)) * rexp (-fgg F k * a))
  simp only [← mul_assoc, ← add_mul]; refine mul_le_mul_of_nonneg_right ?_ (exp_pos _).le
  --> ⊢ (1 - t) * c + t * cLx c x ≤ c * rexp (-(t * x))
  have y0 := mul_nonneg t0 x0
  --> y0 : 0 ≤ t * x
  have l := add_one_le_exp (-(t * x))
  --> l : -(t * x) + 1 ≤ rexp (-(t * x))
  have u : exp (-(t * x)) ≤ 1 - t * x + (t * x) ^ 2 := by
    generalize t * x = y at *
    --> y : ℝ;  y0 : 0 ≤ y;  l : -y + 1 ≤ rexp (-y)  ⊢ rexp (-y) ≤ 1 - y + y ^ 2
    rw [exp_neg]; refine (inv_anti₀ (by positivity) (add_one_le_exp y)).trans ?_
    --> ⊢ (y + 1)⁻¹ ≤ 1 - y + y ^ 2
    rw [inv_le_iff_one_le_mul₀ (by positivity)]; /-> ⊢ 1 ≤ (1 - y + y ^ 2) * (y + 1) -/ nlinarith [pow_nonneg y0 3]
  have v := mul_nonneg (mul_nonneg y0 x0) (sub_nonneg.2 t1)
  --> v : 0 ≤ t * x * x * (1 - t)
  simp only [cLx, Nat.cast_zero, Nat.cast_one]
  --> ⊢ (1 - t) * c + t * (c * (1 - x) + min c 0 * (x * x)) ≤ c * rexp (-(t * x))
  rcases le_total c 0 with hc | hc
  --> hc : c ≤ 0
  · rw [min_eq_left hc]; /-> ⊢ (1 - t) * c + t * (c * (1 - x) + c * (x * x)) ≤ c * rexp (-(t * x)) -/ nlinarith [mul_le_mul_of_nonpos_left u hc, mul_nonpos_of_nonpos_of_nonneg hc v]
  --> hc : 0 ≤ c
  · rw [min_eq_right hc]; /-> ⊢ (1 - t) * c + t * (c * (1 - x) + 0 * (x * x)) ≤ c * rexp (-(t * x)) -/ nlinarith [mul_le_mul_of_nonneg_left l hc]
theorem ctail (H : Cell.Facts) {F} (hF : F < 6) {a s : ℝ} (h : a ≤ s) : cLT F a ≤ cL0 F s := by
  refine sum_le_sum fun k hk => ?_
  --> k : ℕ;  hk : k ∈ range (gn F)
  --> ⊢ (if fgg F k = 0 then fgc F k else min (fgc F k) 0 * rexp (-fgg F k * a)) ≤ fgc F k * rexp (-fgg F k * s)
  have g : 0 ≤ fgg F k := by simpa using H.1 F hF k (mem_range.1 hk)
  split_ifs with e
  --> e : fgg F k = 0  ⊢ fgc F k ≤ fgc F k * rexp (-fgg F k * s)
  · simp [e]
  --> e : ¬fgg F k = 0  ⊢ min (fgc F k) 0 * rexp (-fgg F k * a) ≤ fgc F k * rexp (-fgg F k * s)
  · exact (mul_le_mul_of_nonpos_left (exp_le_exp.2 (by nlinarith : -fgg F k * s ≤ _)) (min_le_right _ _)).trans (mul_le_mul_of_nonneg_right (min_le_left _ _) (exp_pos _).le)
theorem prod0 {a c p q : ℝ} (ha : 0 < a) (h : 1 ≤ a * c) (hp : a ≤ p) (hq : c ≤ q) : 0 < p ∧ 1 ≤ p * q :=
  ⟨ha.trans_le hp, h.trans (mul_le_mul hp hq (by nlinarith) (by linarith))⟩
theorem prod1 {a b c d t p q : ℝ} (ha : 0 < a) (hb : 0 < b) (h : 1 ≤ a * c) (g : 1 ≤ b * d) (t0 : 0 ≤ t) (t1 : t ≤ 1)
    (hp : (1 - t) * a + t * b ≤ p) (hq : (1 - t) * c + t * d ≤ q) : 0 < p ∧ 1 ≤ p * q := by
  have t2 := sub_nonneg.2 t1
  --> t2 : 0 ≤ 1 - t
  have k : 2 ≤ a * d + b * c := le_of_mul_le_mul_left (by nlinarith [sq_nonneg (a - b), mul_le_mul_of_nonneg_left h (sq_nonneg b), mul_le_mul_of_nonneg_left g (sq_nonneg a)]) (mul_pos ha hb)
  refine prod0 (by rcases le_total a b with e | e <;> nlinarith) ?_ hp hq
  --> ⊢ 1 ≤ ((1 - t) * a + t * b) * ((1 - t) * c + t * d)
  nlinarith [mul_le_mul_of_nonneg_left k (mul_nonneg t0 t2), mul_le_mul_of_nonneg_left h (sq_nonneg (1 - t)), mul_le_mul_of_nonneg_left g (sq_nonneg t)]
theorem ck_le (H : Cell.Facts) {r : ℝ} (hr : 0 ≤ r) : 1 / r ≤ cL0 0 (r ^ 2) + 0.00000003 * (1 / r ^ 2) := by
  obtain ⟨-, h0, h1, -⟩ := H.2.1
  --> h0 : 0 ≤ cLT 0 0;  h1 : 1 ≤ √(gr0 190800) * cLT 0 (gr0 190800)
  have h2 := H.2.2.1
  --> h2 : ∀ j < 190800, 1 ≤ √(gr0 j) * (cL0 0 (gr0 j) + 3e-8 * ((2 - gr0 j / gr0 (j + 1)) / gr0 (j + 1))) ∧ 1 ≤ √(gr0 (j + 1)) * (cL1 0 (gr0 j) (gr0 (j + 1)) + 3e-8 / gr0 (j + 1))
  have c0 := h0.trans (ctail H (F := 0) (by omega) (sq_nonneg r))
  --> c0 : 0 ≤ cL0 0 (r ^ 2)
  rcases hr.eq_or_lt with rfl | hr
  --> hr : 0 ≤ 0;  c0 : 0 ≤ cL0 0 (0 ^ 2)  ⊢ 1 / 0 ≤ cL0 0 (0 ^ 2) + 3e-8 * (1 / 0 ^ 2)
  · simpa using c0
  --> hr : 0 < r
  have gp (j) : 0 < gr0 j := by unfold gr0; /-> ⊢ 0 < 9e-16 * rexp (↑j / 4000) -/ positivity
  rcases le_total r 0.00000003 with h | h
  --> h : r ≤ 3e-8
  · refine le_add_of_nonneg_of_le c0 ?_
    --> ⊢ 1 / r ≤ 3e-8 * (1 / r ^ 2)
    rw [show 1 / r = r * (1 / r ^ 2) by field_simp]; /-> ⊢ r * (1 / r ^ 2) ≤ 3e-8 * (1 / r ^ 2) -/ gcongr
  --> h : 3e-8 ≤ r
  rw [div_le_iff₀' hr]
  --> ⊢ 1 ≤ r * (cL0 0 (r ^ 2) + 3e-8 * (1 / r ^ 2))
  rcases cover gr0 190800 (s := r ^ 2) (by simp [gr0]; norm_num at h ⊢; nlinarith) with g | ⟨j, hj, t, t0, t1, l, -, e⟩
  --> g : gr0 190800 ≤ r ^ 2
  · exact (prod0 (sqrt_pos.2 (gp _)) h1 (sqrt_le_iff.2 ⟨hr.le, g⟩) (le_add_of_le_of_nonneg (ctail H (by omega) g) (by positivity))).2
  --> j : ℕ;  hj : j < 190800;  t : ℝ;  t0 : 0 ≤ t;  t1 : t ≤ 1;  l : gr0 j < gr0 (j + 1)
  --> e : r ^ 2 = (1 - t) * gr0 j + t * gr0 (j + 1)
  have c := chord H (F := 0) (by omega) l t0 t1 e
  --> c : (1 - t) * cL0 0 (gr0 j) + t * cL1 0 (gr0 j) (gr0 (j + 1)) ≤ cL0 0 (r ^ 2)
  have ha := gp j; have hb := gp (j + 1)
  --> ha : 0 < gr0 j;  hb : 0 < gr0 (j + 1)
  refine (prod1 (sqrt_pos.2 ha) (sqrt_pos.2 hb) (h2 j hj).1 (h2 j hj).2 t0 t1 ?_ ?_).2
  --> ⊢ (1 - t) * √(gr0 j) + t * √(gr0 (j + 1)) ≤ r
  · rw [← sqrt_sq hr.le, e]; /-> ⊢ (1 - t) * √(gr0 j) + t * √(gr0 (j + 1)) ≤ √((1 - t) * gr0 j + t * gr0 (j + 1)) -/ exact strictConcaveOn_sqrt.concaveOn.2 ha.le hb.le (sub_nonneg.2 t1) t0 (by ring)
  --> ⊢ (1 - t) * (cL0 0 (gr0 j) + 3e-8 * ((2 - gr0 j / gr0 (j + 1)) / gr0 (j + 1))) + t * (cL1 0 (gr0 j) (gr0 (j + 1)) + 3e-8 / gr0 (j + 1)) ≤ cL0 0 (r ^ 2) + 3e-8 * (1 / r ^ 2)
  · generalize gr0 j = a at *; generalize gr0 (j + 1) = b at *
    --> a : ℝ;  ha : 0 < a;  b : ℝ;  hb : 0 < b;  l : a < b;  e : r ^ 2 = (1 - t) * a + t * b
    --> c : (1 - t) * cL0 0 a + t * cL1 0 a b ≤ cL0 0 (r ^ 2)
    --> ⊢ (1 - t) * (cL0 0 a + 3e-8 * ((2 - a / b) / b)) + t * (cL1 0 a b + 3e-8 / b) ≤ cL0 0 (r ^ 2) + 3e-8 * (1 / r ^ 2)
    have k : 1 / r ^ 2 - (2 - r ^ 2 / b) / b = (1 / r - r / b) ^ 2 := by field_simp; /-> ⊢ b ^ 2 - r ^ 2 * (2 * b - r ^ 2) = (b - r ^ 2) ^ 2 -/ ring
    have m : (2 - r ^ 2 / b) / b = (1 - t) * ((2 - a / b) / b) + t / b := by rw [e]; field_simp; /-> ⊢ 2 * b - ((1 - t) * a + t * b) = (1 - t) * (2 * b - a) + t * b -/ ring
    linear_combination c + 0.00000003 * (sq_nonneg (1 / r - r / b) - k - m)
theorem wk_le (H : Cell.Facts) {r : ℝ} (hr : 0 < r) : 0 < wk r ∧ 1 ≤ wk r * (1 / r + cL0 2 (r ^ 2)) := by
  obtain ⟨-, -, -, h0, h1⟩ := H.2.1
  --> h0 : 0 < cLT 1 (gr1 166000);  h1 : 1 ≤ cLT 1 (gr1 166000) * cLT 2 (gr1 166000)
  have h2 := H.2.2.2.1
  --> h2 : ∀ j < 166000, 0 < cL0 1 (gr1 j) ∧ 0 < cL1 1 (gr1 j) (gr1 (j + 1)) ∧ 1 ≤ cL0 1 (gr1 j) * (cL0 2 (gr1 j) + (3 - gr1 j / gr1 (j + 1)) / (2 * √(gr1 (j + 1)))) ∧ 1 ≤ cL1 1 (gr1 j) (gr1 (j + 1)) * (cL1 2 (gr1 j) (gr1 (j + 1)) + 1 / √(gr1 (j + 1)))
  rw [show wk r = cL0 1 (r ^ 2) by simp [wk, cL0, gn, fgc, fgg]]
  --> ⊢ 0 < cL0 1 (r ^ 2) ∧ 1 ≤ cL0 1 (r ^ 2) * (1 / r + cL0 2 (r ^ 2))
  rcases cover gr1 166000 (s := r ^ 2) (by simp [gr1, sq_nonneg]) with g | ⟨j, hj, t, t0, t1, l, hb, e⟩
  --> g : gr1 166000 ≤ r ^ 2
  · exact prod0 h0 h1 (ctail H (by omega) g) (le_add_of_nonneg_of_le (by positivity) (ctail H (by omega) g))
  --> j : ℕ;  hj : j < 166000;  t : ℝ;  t0 : 0 ≤ t;  t1 : t ≤ 1;  l : gr1 j < gr1 (j + 1)
  --> hb : r ^ 2 < gr1 (j + 1);  e : r ^ 2 = (1 - t) * gr1 j + t * gr1 (j + 1)
  obtain ⟨a1, a2, a3, a4⟩ := h2 j hj
  --> a1 : 0 < cL0 1 (gr1 j);  a2 : 0 < cL1 1 (gr1 j) (gr1 (j + 1))
  --> a3 : 1 ≤ cL0 1 (gr1 j) * (cL0 2 (gr1 j) + (3 - gr1 j / gr1 (j + 1)) / (2 * √(gr1 (j + 1))))
  --> a4 : 1 ≤ cL1 1 (gr1 j) (gr1 (j + 1)) * (cL1 2 (gr1 j) (gr1 (j + 1)) + 1 / √(gr1 (j + 1)))
  refine prod1 a1 a2 a3 a4 t0 t1 (chord H (by omega) l t0 t1 e) ?_
  --> ⊢ (1 - t) * (cL0 2 (gr1 j) + (3 - gr1 j / gr1 (j + 1)) / (2 * √(gr1 (j + 1)))) + t * (cL1 2 (gr1 j) (gr1 (j + 1)) + 1 / √(gr1 (j + 1))) ≤ 1 / r + cL0 2 (r ^ 2)
  have c := chord H (F := 2) (by omega) l t0 t1 e
  --> c : (1 - t) * cL0 2 (gr1 j) + t * cL1 2 (gr1 j) (gr1 (j + 1)) ≤ cL0 2 (r ^ 2)
  replace hb := (sq_nonneg r).trans_lt hb
  --> hb : 0 < gr1 (j + 1)
  clear a1 a2 a3 a4 h0 h1 h2
  generalize gr1 j = a at *; generalize gr1 (j + 1) = b at *
  --> a b : ℝ;  hb : 0 < b;  l : a < b;  e : r ^ 2 = (1 - t) * a + t * b
  --> c : (1 - t) * cL0 2 a + t * cL1 2 a b ≤ cL0 2 (r ^ 2)
  --> ⊢ (1 - t) * (cL0 2 a + (3 - a / b) / (2 * √b)) + t * (cL1 2 a b + 1 / √b) ≤ 1 / r + cL0 2 (r ^ 2)
  obtain ⟨u, hu, rfl⟩ : ∃ u, 0 < u ∧ u ^ 2 = b := ⟨√b, sqrt_pos.2 hb, sq_sqrt hb.le⟩
  --> ⊢ (1 - t) * (cL0 2 a + (3 - a / u ^ 2) / (2 * √(u ^ 2))) + t * (cL1 2 a (u ^ 2) + 1 / √(u ^ 2)) ≤ 1 / r + cL0 2 (r ^ 2)
  rw [sqrt_sq hu.le]
  --> ⊢ (1 - t) * (cL0 2 a + (3 - a / u ^ 2) / (2 * u)) + t * (cL1 2 a (u ^ 2) + 1 / u) ≤ 1 / r + cL0 2 (r ^ 2)
  have k : 1 / r - (3 - r ^ 2 / u ^ 2) / (2 * u) = (r - u) ^ 2 * (r + 2 * u) / (2 * r * u ^ 3) := by field_simp; /-> ⊢ u ^ 3 * 2 - r * (3 * u ^ 2 - r ^ 2) = (r - u) ^ 2 * (r + u * 2) -/ ring
  have m : (3 - r ^ 2 / u ^ 2) / (2 * u) = (1 - t) * ((3 - a / u ^ 2) / (2 * u)) + t / u := by rw [e]; field_simp; /-> ⊢ 3 * u ^ 2 - ((1 - t) * a + t * u ^ 2) = (1 - t) * (3 * u ^ 2 - a) + t * u ^ 2 * 2 -/ ring
  have p : 0 ≤ (r - u) ^ 2 * (r + 2 * u) / (2 * r * u ^ 3) := by positivity
  linear_combination c + p - k - m
def lpv (A p : ℕ) (s : ℝ) := lpc A p * (lpA A p + lpB A p) * exp (-kap A p * s) + -lpc A p * lpB A p * exp (-(kap A p * 31 / 32) * s)
theorem atom_le (H : Cell.Facts) {A} (hA : A < 3) {s : ℝ} (hs : 0 ≤ s) : 0 ≤ vat A s + ∑ p ∈ range 50, lpv A p s := by
  have e : cL0 (A + 3) s = vat A s + ∑ p ∈ range 50, lpv A p s := by
    rw [cL0, show gn (A + 3) = 43 + 50 + 50 by simp [gn], sum_range_add, sum_range_add, add_assoc, ← sum_add_distrib]
    --> ⊢ ∑ x ∈ range 43, fgc (A + 3) x * rexp (-fgg (A + 3) x * s) + ∑ x ∈ range 50, (fgc (A + 3) (43 + x) * rexp (-fgg (A + 3) (43 + x) * s) + fgc (A + 3) (43 + 50 + x) * rexp (-fgg (A + 3) (43 + 50 + x) * s)) = vat A s + ∑ p ∈ range 50, lpv A p s
    refine congrArg₂ _ (sc fun k hk => by simp [fgc, fgg, agc, agg, hk]) (sc fun k hk => ?_)
    --> k : ℕ;  hk : k < 50
    --> ⊢ fgc (A + 3) (43 + k) * rexp (-fgg (A + 3) (43 + k) * s) + fgc (A + 3) (43 + 50 + k) * rexp (-fgg (A + 3) (43 + 50 + k) * s) = lpv A k s
    simp [fgc, fgg, agc, agg, lpv, show 43 + k < 93 by omega, show ¬ 93 + k < 43 by omega]
  rw [← e]
  --> ⊢ 0 ≤ cL0 (A + 3) s
  have h1 := (H.2.2.2.2.2.1 A hA).1; have h2 := H.2.2.2.2.1
  --> h1 : 0 ≤ cLT (A + 3) (gr2 51000)
  --> h2 : ∀ j < 51000, ∀ A < 3, 0 ≤ cL0 (A + 3) (gr2 j) ∧ 0 ≤ cL1 (A + 3) (gr2 j) (gr2 (j + 1))
  rcases cover gr2 51000 (s := s) (by simpa [gr2] using hs) with g | ⟨j, hj, t, t0, t1, l, -, e⟩
  --> g : gr2 51000 ≤ s
  · exact h1.trans (ctail H (by omega) g)
  --> j : ℕ;  hj : j < 51000;  t : ℝ;  t0 : 0 ≤ t;  t1 : t ≤ 1;  l : gr2 j < gr2 (j + 1)
  --> e : s = (1 - t) * gr2 j + t * gr2 (j + 1)
  exact (add_nonneg (mul_nonneg (sub_nonneg.2 t1) (h2 j hj A hA).1) (mul_nonneg t0 (h2 j hj A hA).2)).trans (chord H (by omega) l t0 t1 e)
theorem lp_pos (H : Cell.Facts) {A p} (hA : A < 3) (hp : p < 50) : 0 < kap A p ∧ kap A p ≤ osw A p ∧ 0 ≤ lpc A p := by
  have h := H.2.2.2.2.2.2.1 A hA p hp; have s := sx_pos (lps A p)
  --> h : 0 < lpk A p ∧ lpk A p ≤ 1 ∧ 0 ≤ lpc A p;  s : 0 < sx (lps A p)
  simp only [osw, kap, Nat.cast_zero, Nat.cast_one, Nat.cast_ofNat] at h ⊢
  --> ⊢ 0 < lpk A p * sx (lps A p) ∧ lpk A p * sx (lps A p) ≤ 2 * sx (lps A p) - lpk A p * sx (lps A p) ∧ 0 ≤ lpc A p
  exact ⟨mul_pos h.1 s, by nlinarith [h.2.1], h.2.2⟩
theorem kin_le (H : Cell.Facts) (x : Space) : ∑ A ∈ range 3, ∑ p ∈ range 50, lpc A p * exp (-kap A p * ‖x - ctr A‖ ^ 2) ≤ 0.9999964 := by
  have c (A) : -5 ≤ cz A ∧ cz A ≤ 99 / 8 - 5 := by unfold cz; /-> ⊢ (-5 ≤ if A = 0 then -4.683 else if A = 1 then 0.888 else 7.307) ∧ (if A = 0 then -4.683 else if A = 1 then 0.888 else 7.307) ≤ 99 / 8 - 5 -/ split_ifs <;> norm_num
  obtain ⟨j, hj, h⟩ : ∃ j : ℕ, j < 100 ∧ ∀ A, |j / 8 - 5 - cz A| - 0.07 ≤ |x 2 - cz A| := by
    rcases le_total (x 2) (-5) with a | a
    --> a : x.ofLp 2 ≤ -5
    · exact ⟨0, by omega, fun A => by rw [sub_le_iff_le_add, abs_le]; push_cast; /-> A : ℕ  ⊢ -(|x.ofLp 2 - cz A| + 7e-2) ≤ 0 / 8 - 5 - cz A ∧ 0 / 8 - 5 - cz A ≤ |x.ofLp 2 - cz A| + 7e-2 -/ constructor <;> linarith [c A, neg_abs_le (x 2 - cz A)]⟩
    --> a : -5 ≤ x.ofLp 2
    rcases le_total (99 / 8 - 5) (x 2) with b | b
    --> b : 99 / 8 - 5 ≤ x.ofLp 2
    · exact ⟨99, by omega, fun A => by rw [sub_le_iff_le_add, abs_le]; push_cast; /-> A : ℕ  ⊢ -(|x.ofLp 2 - cz A| + 7e-2) ≤ 99 / 8 - 5 - cz A ∧ 99 / 8 - 5 - cz A ≤ |x.ofLp 2 - cz A| + 7e-2 -/ constructor <;> linarith [c A, le_abs_self (x 2 - cz A)]⟩
    --> b : x.ofLp 2 ≤ 99 / 8 - 5
    have p : 0 ≤ 8 * x 2 + 81 / 2 := by linarith
    refine ⟨⌊8 * x 2 + 81 / 2⌋₊, (Nat.floor_lt p).2 (by push_cast; linarith), fun A => ?_⟩
    --> A : ℕ  ⊢ |↑⌊8 * x.ofLp 2 + 81 / 2⌋₊ / 8 - 5 - cz A| - 7e-2 ≤ |x.ofLp 2 - cz A|
    rw [sub_le_iff_le_add, abs_le]
    --> ⊢ -(|x.ofLp 2 - cz A| + 7e-2) ≤ … ∧ ↑⌊8 * x.ofLp 2 + 81 / 2⌋₊ / 8 - 5 - cz A ≤ |x.ofLp 2 - cz A| + 7e-2
    constructor <;> linarith [Nat.floor_le p, Nat.lt_floor_add_one (8 * x 2 + 81 / 2), le_abs_self (x 2 - cz A), neg_abs_le (x 2 - cz A)]
  refine le_trans (sum_le_sum fun A hA => sum_le_sum fun p hp => ?_) (H.2.2.2.2.2.2.2.1 j hj)
  --> A : ℕ;  hA : A ∈ range 3;  p : ℕ;  hp : p ∈ range 50
  --> ⊢ … ≤ lpc A p * rexp (-kap A p * max (|↑j / 8 - 5 - cz A| - 7e-2) 0 ^ 2)
  obtain ⟨k, -, l⟩ := lp_pos H (mem_range.1 hA) (mem_range.1 hp)
  --> k : 0 < kap A p;  l : 0 ≤ lpc A p
  refine mul_le_mul_of_nonneg_left (exp_le_exp.2 (mul_le_mul_of_nonpos_left ?_ (by linarith))) l
  --> ⊢ max (|↑j / 8 - 5 - cz A| - 7e-2) 0 ^ 2 ≤ ‖x - ctr A‖ ^ 2
  push_cast
  refine (pow_le_pow_left₀ (le_max_right _ _) (max_le (h A) (abs_nonneg _)) 2).trans ?_
  --> ⊢ |x.ofLp 2 - cz A| ^ 2 ≤ ‖x - ctr A‖ ^ 2
  rw [nsq, sq_abs]; /-> ⊢ (x.ofLp 2 - cz A) ^ 2 ≤ x.ofLp 0 ^ 2 + x.ofLp 1 ^ 2 + (x.ofLp 2 - cz A) ^ 2 -/ linarith [sq_nonneg (x 0), sq_nonneg (x 1)]
def Loc (G : Space → ℝ) (L : ℝ) := ∃ H : Space → ℝ, Integrable H ∧ (∀ᵐ x, H x ≤ G x) ∧ 0 ≤ (∫ x, H x) + L
theorem Loc.mono {G G' L L'} (h : Loc G L) {c : ℝ} (hc : 0 ≤ c) (g : ∀ x, c * G x ≤ G' x) (e : c * L = L') : Loc G' L' := by
  obtain ⟨H, a, b, d⟩ := h
  --> H : Space → ℝ;  a : Integrable H volume;  b : ∀ᵐ (x : Space), H x ≤ G x
  --> d : 0 ≤ (∫ (x : Space), H x) + L
  exact ⟨fun x => c * H x, a.const_mul c, b.mono fun x hx => (mul_le_mul_of_nonneg_left hx hc).trans (g x), by rw [integral_const_mul, ← e, ← mul_add]; /-> ⊢ 0 ≤ c * ((∫ (a : Space), H a) + L) -/ positivity⟩
theorem Loc.sum {G : ℕ → Space → ℝ} {L : ℕ → ℝ} (n) (h : ∀ i < n, Loc (G i) (L i)) : Loc (fun x => ∑ i ∈ range n, G i x) (∑ i ∈ range n, L i) := by
  induction n with
  --> h : ∀ i < 0, Loc (G i) (L i)  ⊢ Loc (fun x => ∑ i ∈ range 0, G i x) (∑ i ∈ range 0, L i)
  | zero => exact ⟨fun _ => 0, by simp, by simp, by simp⟩
  | succ n ih =>
    --> ih : (∀ i < n, Loc (G i) (L i)) → Loc (fun x => ∑ i ∈ range n, G i x) (∑ i ∈ range n, L i)
    --> h : ∀ i < n + 1, Loc (G i) (L i)
    --> ⊢ Loc (fun x => ∑ i ∈ range (n + 1), G i x) (∑ i ∈ range (n + 1), L i)
    obtain ⟨H, a, b, c⟩ := ih fun i hi => h i (by omega)
    --> H : Space → ℝ;  a : Integrable H volume;  b : ∀ᵐ (x : Space), H x ≤ (fun x => ∑ i ∈ range n, G i x) x
    --> c : 0 ≤ (∫ (x : Space), H x) + ∑ i ∈ range n, L i
    obtain ⟨K, d, e, f⟩ := h n (by omega)
    --> K : Space → ℝ;  d : Integrable K volume;  e : ∀ᵐ (x : Space), K x ≤ G n x
    --> f : 0 ≤ (∫ (x : Space), K x) + L n
    simp only [sum_range_succ]
    --> ⊢ Loc (fun x => ∑ i ∈ range n, G i x + G n x) (∑ i ∈ range n, L i + L n)
    exact ⟨fun x => H x + K x, a.add d, (b.and e).mono fun x hx => add_le_add hx.1 hx.2, by rw [integral_add a d]; /-> ⊢ 0 ≤ ∫ (a : Space), H a ∂volume + ∫ (a : Space), K a ∂volume + (∑ i ∈ range n, L i + L n) -/ linarith⟩
theorem loc_piece (f : V) {κ ω : ℝ} (hκ : 0 ≤ κ) (hω : 0 < ω) (c : Space) (n : ℕ) :
    Loc (fun x => exp (-κ * ‖x - c‖ ^ 2) * (gradSq f.f x / 2 - (ω * (n + 3 / 2) - 3 / 2 * κ - (ω ^ 2 - κ ^ 2) / 2 * ‖x - c‖ ^ 2) * (f.f x * f.f x)))
      (∑ m ∈ shellsBelow n, ω * (n - m 0 - m 1 - m 2) * (∫ x, oscillatorState (fun _ => ω) c m x * (exp (-(κ / 2) * ‖x - c‖ ^ 2) * f.f x)) ^ 2) := by
  obtain ⟨g, eg⟩ : ∃ g : Space → ℝ, ∀ x, exp (-(κ / 2) * ‖x - c‖ ^ 2) * f.f x = g x := ⟨_, fun _ => rfl⟩
  have hg : Trial g := funext eg ▸ f.trial.tempered_mul (tgauss (g := κ / 2) (by positivity) c)
  have hT (k) : Trial fun x => (x k - c k) * g x * g x := hg.tempered_mul (Tempered.mul (by fun_prop) hg.tempered)
  have hV : Weight fun x : Space => ω ^ 2 / 2 * ‖x - c‖ ^ 2 := by fun_prop
  have o := oscillator_shells hω c n hg
  --> o : (ω * (↑n + 3 / 2) * ∫ (x : Space), g x ^ 2) - ∑ m ∈ shellsBelow n, ω * (↑n - ↑(m 0) - ↑(m 1) - ↑(m 2)) * (∫ (x : Space), oscillatorState (fun x => ω) c m x * g x) ^ 2 ≤ form₁ (fun x => ω ^ 2 / 2 * ‖x - c‖ ^ 2) g g
  rw [form₁_self hV hg] at o
  --> o : … ≤ (∫ (x : Space), gradSq g x) / 2 + ∫ (x : Space), ω ^ 2 / 2 * ‖x - c‖ ^ 2 * g x ^ 2
  have i1 : Integrable fun x => gradSq g x / 2 + ω ^ 2 / 2 * ‖x - c‖ ^ 2 * g x ^ 2 - ω * (n + 3 / 2) * g x ^ 2 := by fun_prop
  have i2 (k) (_ : k ∈ univ) : Integrable fun x => pd (unit k) (fun x => (x k - c k) * g x * g x) x := (Rapid.pd (hT k) _).integrable
  have i3 := (integrable_finsetSum _ i2).const_mul (κ / 2)
  --> i3 : Integrable (fun x => κ / 2 * ∑ i, pd (unit i) (fun x => (x.ofLp i - c.ofLp i) * g x * g x) x) volume
  refine ⟨_, i1.add i3, f.trial.ae_differentiableAt.mono fun x hx => le_of_eq ?_, ?_⟩
  --> x : Space;  hx : DifferentiableAt ℝ (fun x => TV.f f x) x
  --> ⊢ ((fun x => gradSq g x / 2 + ω ^ 2 / 2 * ‖x - c‖ ^ 2 * g x ^ 2 - ω * (↑n + 3 / 2) * g x ^ 2) + fun x => κ / 2 * ∑ i, pd (unit i) (fun x => (x.ofLp i - c.ofLp i) * g x * g x) x) x = … x
  · have d0 : DifferentiableAt ℝ (fun y : Space => -(κ / 2) * ‖y - c‖ ^ 2) x := ((differentiableAt_id.sub_const c).norm_sq ℝ).const_mul _
    have dg : DifferentiableAt ℝ g x := funext eg ▸ d0.exp.mul hx
    have p1 (k) : pd (unit k) g x = exp (-(κ / 2) * ‖x - c‖ ^ 2) * (pd (unit k) f.f x - κ * (x k - c k) * f.f x) := by
      rw [← funext eg, pd_mul d0.exp hx, pd_exp d0, pd_const_mul, pd_norm_sq]; /-> ⊢ rexp (-(κ / 2) * ‖x - c‖ ^ 2) * (-(κ / 2) * (2 * (x.ofLp k - c.ofLp k))) * TV.f f x + rexp (-(κ / 2) * ‖x - c‖ ^ 2) * pd (unit k) (fun x => TV.f f x) x = … -/ ring
    have p2 (k) : pd (unit k) (fun x => (x k - c k) * g x * g x) x = g x ^ 2 + 2 * (x k - c k) * g x * pd (unit k) g x := by
      rw [pd_mul (by fun_prop) dg, pd_mul (by fun_prop) dg, pd_sub (by fun_prop) (by fun_prop), pd_coord, pd_const]; simp; /-> ⊢ (g x + (x.ofLp k - c.ofLp k) * pd (unit k) g x) * g x + (x.ofLp k - c.ofLp k) * g x * pd (unit k) g x = … -/ ring
    simp only [Pi.add_apply, p2]
    --> ⊢ … + κ / 2 * ∑ x_1, (g x ^ 2 + 2 * (x.ofLp x_1 - c.ofLp x_1) * g x * pd (unit x_1) g x) = …
    simp only [gradSq, p1, Fin.sum_univ_three, ← eg x]
    rw [show -κ * ‖x - c‖ ^ 2 = -(κ / 2) * ‖x - c‖ ^ 2 + -(κ / 2) * ‖x - c‖ ^ 2 by ring, exp_add]
    generalize exp (-(κ / 2) * ‖x - c‖ ^ 2) = E
    --> E : ℝ  ⊢ (long)
    simp only [EuclideanSpace.real_norm_sq_eq, Fin.sum_univ_three, PiLp.sub_apply]; ring
  --> ⊢ 0 ≤ (∫ (x : Space), ((fun x => gradSq g x / 2 + ω ^ 2 / 2 * ‖x - c‖ ^ 2 * g x ^ 2 - ω * (↑n + 3 / 2) * g x ^ 2) + fun x => κ / 2 * ∑ i, pd (unit i) (fun x => (x.ofLp i - c.ofLp i) * g x * g x) x) x) + ∑ m ∈ shellsBelow n, …
  · simp only [Pi.add_apply]
    --> ⊢ 0 ≤ (∫ (x : Space), … + κ / 2 * ∑ x_1, pd (unit x_1) (fun x => (x.ofLp x_1 - c.ofLp x_1) * g x * g x) x) + …
    rw [integral_add i1 i3, integral_const_mul, integral_finsetSum _ i2, integral_sub (by fun_prop) (by fun_prop), integral_add (by fun_prop) (by fun_prop), integral_div, integral_const_mul]
    --> ⊢ 0 ≤ ((((∫ (a : Space), gradSq g a) / 2 + ∫ (a : Space), ω ^ 2 / 2 * ‖a - c‖ ^ 2 * g a ^ 2) - ω * (↑n + 3 / 2) * ∫ (a : Space), g a ^ 2) + κ / 2 * ∑ i, ∫ (a : Space), pd (unit i) (fun x => (x.ofLp i - c.ofLp i) * g x * g x) a) + …
    simp only [integral_pd (hT _), sum_const_zero, eg]; /-> ⊢ 0 ≤ … + κ / 2 * 0 + ∑ x ∈ shellsBelow n, ω * (↑n - ↑(x 0) - ↑(x 1) - ↑(x 2)) * (∫ (x_1 : Space), oscillatorState (fun x => ω) c x x_1 * g x_1) ^ 2 -/ linarith
theorem mode_f {A} (hA : A < 3) (p i j k) (x : Space) (y : ℝ) :
    oscillatorState (fun _ => osw A p) (ctr A) ![i, j, k] x * (exp (-(kap A p / 2) * ‖x - ctr A‖ ^ 2) * y) = y * (mode A p i j k).f x := by
  have t (s t u : Finset ℕ) (a b c : ℕ → ℝ) (R : ℝ) : (∑ i ∈ s, a i) * (∑ j ∈ t, b j) * (∑ k ∈ u, c k) * R = ∑ i ∈ s, ∑ j ∈ t, ∑ k ∈ u, a i * b j * c k * R := by
    simp only [← sum_mul, ← mul_sum]
  have e : -sx (lps A p) * ‖x - ctr A‖ ^ 2 = -(osw A p / 2) * x 0 ^ 2 + -(osw A p / 2) * x 1 ^ 2 + -(osw A p / 2) * (x 2 - cz A) ^ 2 + -(kap A p / 2) * ‖x - ctr A‖ ^ 2 := by
    rw [nsq, osw]; push_cast; /-> ⊢ -sx (lps A p) * (x.ofLp 0 ^ 2 + x.ofLp 1 ^ 2 + (x.ofLp 2 - cz A) ^ 2) = -((2 * sx (lps A p) - kap A p) / 2) * x.ofLp 0 ^ 2 + -((2 * sx (lps A p) - kap A p) / 2) * x.ofLp 1 ^ 2 + -((2 * sx (lps A p) - kap A p) / 2) * (x.ofLp 2 - cz A) ^ 2 + -(kap A p / 2) * (x.ofLp 0 ^ 2 + x.ofLp 1 ^ 2 + (x.ofLp 2 - cz A) ^ 2) -/ ring
  rw [show oscillatorState (fun _ => osw A p) (ctr A) ![i, j, k] x = oscillatorMode (osw A p) 0 i (x 0) * oscillatorMode (osw A p) 0 j (x 1) * oscillatorMode (osw A p) (cz A) k (x 2) by
    simp [oscillatorState, Fin.prod_univ_three, ctr]]
  --> ⊢ oscillatorMode (osw A p) 0 i (x.ofLp 0) * oscillatorMode (osw A p) 0 j (x.ofLp 1) * oscillatorMode (osw A p) (cz A) k (x.ofLp 2) * … = y * TV.f (mode A p i j k) x
  simp only [oscillatorMode_eq]; rw [t]
  --> ⊢ ∑ i_1 ∈ range (i + 1), ∑ j_1 ∈ range (j + 1), ∑ k_1 ∈ range (k + 1), qm_oscillator (osw A p) i i_1 * ((x.ofLp 0 - 0) ^ i_1 * rexp (-(osw A p / 2) * (x.ofLp 0 - 0) ^ 2)) * (qm_oscillator (osw A p) j j_1 * ((x.ofLp 1 - 0) ^ j_1 * rexp (-(osw A p / 2) * (x.ofLp 1 - 0) ^ 2))) * (qm_oscillator (osw A p) k k_1 * ((x.ofLp 2 - cz A) ^ k_1 * rexp (-(osw A p / 2) * (x.ofLp 2 - cz A) ^ 2))) * … = y * TV.f (mode A p i j k) x
  simp only [mode, lc_f, pr_f, osc_eq, osc_raw, mul_sum, show lps A p % 3 = A by unfold lps; omega, e, exp_add, sub_zero]
  exact sc fun _ _ => sc fun _ _ => sc fun _ _ => by ring
theorem hform_eq (f : V) : hform f = 0.9999964 * ((∫ x, gradSq f.f x) / 2) + ∫ x, vpot x * f.f x ^ 2 := by
  rw [hform, kin_apply, form₁_self (by fun_prop) f.trial]; /-> ⊢ 0.9999964 * ((∫ (x : Space), gradSq (fun x => TV.f f x) x) / 2 + ∫ (x : Space), 0 * TV.f f x ^ 2) + ∫ (x : Space), vpot x * (TV.f f x * TV.f f x) = … -/ simp [sq]
theorem hform_pos (H : Cell.Facts) (G : Prim.Facts) (f : V) : 0 ≤ hform f + LamF (ip f) := by
  obtain ⟨K, a, b, c⟩ : Loc (fun x => ∑ A ∈ range 3, ∑ p ∈ range 50, (lpc A p * exp (-kap A p * ‖x - ctr A‖ ^ 2) * (gradSq f.f x / 2) - lpv A p (‖x - ctr A‖ ^ 2) * f.f x ^ 2)) (LamF (ip f)) := by
    refine Loc.sum 3 fun A hA => Loc.sum 50 fun p hp => ?_
    --> A : ℕ;  hA : A < 3;  p : ℕ;  hp : p < 50
    --> ⊢ Loc (fun x => … - …) (LamP A p fun i j k => (ip f) (mode A p i j k) ^ 2)
    obtain ⟨k, o, l⟩ := lp_pos H hA hp
    --> k : 0 < kap A p;  o : kap A p ≤ osw A p;  l : 0 ≤ lpc A p
    refine (loc_piece f k.le (k.trans_le o) (ctr A) (lpn A p)).mono l (fun x => ?_) ?_
    --> x : Space
    --> ⊢ lpc A p * (rexp (-kap A p * ‖x - ctr A‖ ^ 2) * (gradSq (TV.f f) x / 2 - (osw A p * (↑(lpn A p) + 3 / 2) - 3 / 2 * kap A p - (osw A p ^ 2 - kap A p ^ 2) / 2 * ‖x - ctr A‖ ^ 2) * (TV.f f x * TV.f f x))) ≤ …
    · generalize ‖x - ctr A‖ ^ 2 = s
      --> s : ℝ
      --> ⊢ lpc A p * (rexp (-kap A p * s) * (gradSq (TV.f f) x / 2 - (… - (osw A p ^ 2 - kap A p ^ 2) / 2 * s) * (TV.f f x * TV.f f x))) ≤ lpc A p * rexp (-kap A p * s) * (gradSq (TV.f f) x / 2) - lpv A p s * TV.f f x ^ 2
      have b0 : 0 ≤ lpB A p := div_nonneg (mul_nonneg (by nlinarith) (by norm_num)) k.le
      have b1 : (osw A p ^ 2 - kap A p ^ 2) / 2 = lpB A p * kap A p / 32 := by rw [lpB]; push_cast; field_simp; /-> ⊢ (osw A p ^ 2 - kap A p ^ 2) * 32 = (osw A p ^ 2 - kap A p ^ 2) * 2 * 16 -/ ring
      rw [lpv, b1, lpA, show -(kap A p * 31 / 32) * s = -kap A p * s + kap A p / 32 * s by ring, exp_add]
      --> ⊢ lpc A p * (rexp (-kap A p * s) * (gradSq (TV.f f) x / 2 - (… - lpB A p * kap A p / 32 * s) * (TV.f f x * TV.f f x))) ≤ … - (lpc A p * (osw A p * (↑(lpn A p) + 1.5) - 1.5 * kap A p + lpB A p) * rexp (-kap A p * s) + -lpc A p * lpB A p * (rexp (-kap A p * s) * rexp (kap A p / 32 * s))) * TV.f f x ^ 2
      linear_combination mul_le_mul_of_nonneg_left (add_one_le_exp (kap A p / 32 * s)) (by positivity : 0 ≤ lpc A p * lpB A p * exp (-kap A p * s) * f.f x ^ 2)
    --> ⊢ lpc A p * ∑ m ∈ shellsBelow (lpn A p), osw A p * (↑(lpn A p) - ↑(m 0) - ↑(m 1) - ↑(m 2)) * (∫ (x : Space), oscillatorState (fun x => osw A p) (ctr A) m x * (rexp (-(kap A p / 2) * ‖x - ctr A‖ ^ 2) * TV.f f x)) ^ 2 = LamP A p …
    · simp only [sum_shellsBelow, mode_f hA, LamP, mul_sum, ip_apply]
      exact sc fun _ _ => sc fun _ _ => sc fun _ _ => by simp [lwt]; /-> x✝⁴ : x✝⁵ < lpn A p;  x✝² : x✝³ < lpn A p - x✝⁵;  x✝ : x✝¹ < lpn A p - x✝⁵ - x✝³  ⊢ lpc A p * (osw A p * (↑(lpn A p) - ↑x✝⁵ - ↑x✝³ - ↑x✝¹) * (∫ (x : Space), TV.f f x * TV.f (mode A p x✝⁵ x✝³ x✝¹) x) ^ 2) = lpc A p * (osw A p * (↑(lpn A p) - (↑x✝⁵ + ↑x✝³ + ↑x✝¹))) * (∫ (x : Space), TV.f f x * TV.f (mode A p x✝⁵ x✝³ x✝¹) x) ^ 2 -/ ring
  have i1 : Integrable fun x => 0.9999964 * (gradSq f.f x / 2) := by fun_prop
  have i2 : Integrable fun x => vpot x * f.f x ^ 2 := ((tvpot G).weight.mul_rapid (f.rapid.pow 2)).integrable
  rw [hform_eq, ← integral_div, ← integral_const_mul, ← integral_add i1 i2]
  --> ⊢ 0 ≤ (∫ (a : Space), 0.9999964 * (gradSq (TV.f f) a / 2) + vpot a * TV.f f a ^ 2) + LamF (ip f)
  refine c.trans (add_le_add (integral_mono_ae a (i1.add i2) (b.mono fun x hx => hx.trans ?_)) le_rfl)
  --> x : Space
  --> hx : K x ≤ (fun x => ∑ A ∈ range 3, ∑ p ∈ range 50, (lpc A p * rexp (-kap A p * ‖x - ctr A‖ ^ 2) * (gradSq (TV.f f) x / 2) - lpv A p (‖x - ctr A‖ ^ 2) * TV.f f x ^ 2)) x
  --> ⊢ (fun x => ∑ A ∈ range 3, ∑ p ∈ range 50, (lpc A p * rexp (-kap A p * ‖x - ctr A‖ ^ 2) * (gradSq (TV.f f) x / 2) - lpv A p (‖x - ctr A‖ ^ 2) * TV.f f x ^ 2)) x ≤ (fun a => …) x
  have v := sum_nonneg fun A hA => atom_le H (mem_range.1 hA) (sq_nonneg ‖x - ctr A‖)
  --> v : 0 ≤ ∑ i ∈ range 3, (vat i (‖x - ctr i‖ ^ 2) + ∑ p ∈ range 50, lpv i p (‖x - ctr i‖ ^ 2))
  simp only [sum_sub_distrib, ← sum_mul, vpot, sum_add_distrib] at v ⊢
  --> v : 0 ≤ ∑ x_1 ∈ range 3, vat x_1 (‖x - ctr x_1‖ ^ 2) + ∑ x_1 ∈ range 3, ∑ p ∈ range 50, lpv x_1 p (‖x - ctr x_1‖ ^ 2)
  --> ⊢ (∑ i ∈ range 3, ∑ i_1 ∈ range 50, lpc i i_1 * rexp (-kap i i_1 * ‖x - ctr i‖ ^ 2)) * (gradSq (TV.f f) x / 2) - (∑ i ∈ range 3, ∑ i_1 ∈ range 50, lpv i i_1 (‖x - ctr i‖ ^ 2)) * TV.f f x ^ 2 ≤ 0.9999964 * (gradSq (TV.f f) x / 2) + (∑ A ∈ range 3, vat A (‖x - ctr A‖ ^ 2)) * TV.f f x ^ 2
  have g : 0 ≤ gradSq f.f x / 2 := by unfold gradSq; /-> ⊢ 0 ≤ (∑ k, pd (unit k) (TV.f f) x ^ 2) / 2 -/ positivity
  linarith [mul_le_mul_of_nonneg_right (kin_le H x) g, mul_nonneg v (sq_nonneg (f.f x))]
end Be
end
end

-- Module Lin
section
noncomputable section
namespace Be
open QM Finset MeasureTheory Numerics
open scoped RealInnerProductSpace
section
variable {M : Type} [AddCommGroup M] [Module ℝ M]
inductive Lin : ((M →ₗ[ℝ] M →ₗ[ℝ] ℝ) → ℝ) → Prop
  | base (f g : M) : Lin fun B => B f g
  | add {Φ Ψ} : Lin Φ → Lin Ψ → Lin fun B => Φ B + Ψ B
  | mul {Φ} (c : ℝ) : Lin Φ → Lin fun B => c * Φ B
theorem Lin.sub {Φ Ψ : (M →ₗ[ℝ] M →ₗ[ℝ] ℝ) → ℝ} (h : Lin Φ) (g : Lin Ψ) : Lin fun B => Φ B - Ψ B := by
  simpa [sub_eq_add_neg] using h.add (g.mul (-1))
theorem Lin.sum {Φ : ℕ → (M →ₗ[ℝ] M →ₗ[ℝ] ℝ) → ℝ} (n) (h : ∀ i, Lin (Φ i)) : Lin fun B => ∑ i ∈ range n, Φ i B := by
  induction n with
  --> ⊢ Lin fun B => ∑ i ∈ range 0, Φ i B
  | zero => simpa using Lin.base (0 : M) 0
  --> ih : Lin fun B => ∑ i ∈ range n, Φ i B  ⊢ Lin fun B => ∑ i ∈ range (n + 1), Φ i B
  | succ n ih => simpa only [sum_range_succ] using ih.add (h n)
theorem Lin.pg (n A) (u : ℕ → M) : Lin fun B => pg B n A u := Lin.sum n fun i => Lin.sum n fun j => (Lin.base _ _).mul _
theorem dual_basis {n} {A : ℕ → ℕ → ℝ} {e : ℕ → ℝ} (he : ∀ i < n, 0 < e i) (h : psd n fun i j => A i j - dl i j * e i) (u : ℕ → M) :
    ∃ ξ : ℕ → M, ∀ a < n, u a = lc n (A a) ξ := by
  have ext {N : Type} [Zero N] (v : Fin n → N) : ∃ x : ℕ → N, ∀ i : Fin n, x i = v i := ⟨fun i => if h : i < n then v ⟨i, h⟩ else 0, by simp⟩
  let B : Matrix (Fin n) (Fin n) ℝ := .of fun i j => A i j
  have hB : B.det ≠ 0 := fun d => by
    --> d : B.det = 0  ⊢ False
    obtain ⟨v, v0, hv⟩ := Matrix.exists_mulVec_eq_zero_iff.2 d
    --> v : Fin n → ℝ;  v0 : v ≠ 0;  hv : B.mulVec v = 0
    obtain ⟨x, hx⟩ := ext v
    --> x : ℕ → ℝ;  hx : ∀ (i : Fin n), x ↑i = v i
    obtain ⟨i, hi⟩ := Function.ne_iff.1 v0
    --> i : Fin n;  hi : v i ≠ 0 i
    have p : 0 < ∑ i : Fin n, e i * v i ^ 2 := sum_pos' (fun i _ => mul_nonneg (he i i.2).le (sq_nonneg _)) ⟨i, mem_univ _, mul_pos (he i i.2) (sq_pos_iff.2 hi)⟩
    have q : 0 ≤ ∑ i ∈ range n, ∑ j ∈ range n, x i * (A i j - dl i j * e i) * x j := h x
    have r (i : Fin n) : ∑ j ∈ range n, x i * (A i j - dl i j * e i) * x j = -(e i * v i ^ 2) := by
      have a : ∑ j ∈ range n, A i j * x j = 0 := by rw [sum_range]; simp only [hx]; /-> ⊢ ∑ x, A ↑i ↑x * v x = 0 -/ exact congrFun hv i
      simp only [show ∀ j, x i * (A i j - dl i j * e i) * x j = x i * (A i j * x j) - dl i j * (x i * e i * x j) from fun _ => by ring, sum_sub_distrib, ← mul_sum, a, sum_dl i.2]
      --> ⊢ x ↑i * 0 - x ↑i * e ↑i * x ↑i = -(e ↑i * v i ^ 2)
      rw [hx]; /-> ⊢ v i * 0 - v i * e ↑i * v i = -(e ↑i * v i ^ 2) -/ ring
    rw [sum_range] at q; simp only [r, sum_neg_distrib] at q; /-> q : 0 ≤ -∑ x, e ↑x * v x ^ 2 -/ linarith
  obtain ⟨ξ, hξ⟩ := ext fun i => ∑ j, B⁻¹ i j • u j
  --> ξ : ℕ → M;  hξ : ∀ (i : Fin n), ξ ↑i = ∑ j, B⁻¹ i j • u ↑j
  refine ⟨ξ, fun a ha => ?_⟩
  --> a : ℕ;  ha : a < n
  have m (j) : ∑ i : Fin n, A a i * B⁻¹ i j = (1 : Matrix (Fin n) (Fin n) ℝ) ⟨a, ha⟩ j := by rw [← B.mul_nonsing_inv hB.isUnit]; /-> ⊢ ∑ i, A a ↑i * B⁻¹ i j = (B * B⁻¹) ⟨a, ha⟩ j -/ rfl
  rw [lc, sum_range]; simp only [hξ, smul_sum, smul_smul]; rw [sum_comm]; /-> ⊢ u a = ∑ y, ∑ x, (A a ↑x * B⁻¹ x y) • u ↑y -/ simp [← sum_smul, m, Matrix.one_apply]
theorem pg_gap (l : M →ₗ[ℝ] ℝ) {n} {A : ℕ → ℕ → ℝ} (h : psd n A) (u) : 0 ≤ pg (ov l) n A u := by rw [pg_ov]; /-> ⊢ 0 ≤ qf n n A (fun x => l (u x)) fun x => l (u x) -/ exact h _
theorem dom {N n} {A : ℕ → ℕ → ℕ → ℕ → ℝ} {B : ℕ → ℕ → ℕ → ℝ} {w : ℕ → ℕ → ℝ} (s : ℕ → ℕ) (hN : ∑ c ∈ range n, s c ≤ N)
    (h : ∀ c < n, ∀ i < s c, ∀ b < n, ∀ j < s b, |A c i b j - if c = b then B c i j else 0| ≤ w c i * w b j) (x : ℕ → ℕ → ℝ) :
    ∑ c ∈ range n, ∑ i ∈ range (s c), ∑ b ∈ range n, ∑ j ∈ range (s b), x c i * A c i b j * x b j ≤
      ∑ c ∈ range n, qf (s c) (s c) (fun i j => B c i j + dl i j * (N * w c i ^ 2)) (x c) (x c) := by
  have a : ∑ c ∈ range n, ∑ i ∈ range (s c), ∑ b ∈ range n, ∑ j ∈ range (s b), x c i * A c i b j * x b j ≤
      ∑ c ∈ range n, ∑ i ∈ range (s c), ∑ b ∈ range n, ∑ j ∈ range (s b), (dl c b * (x c i * B c i j * x b j) + |x c i| * w c i * (|x b j| * w b j)) := by
    gcongr with c hc i hi b hb j hj
    --> c : ℕ;  hc : c ∈ range n;  i : ℕ;  hi : i ∈ range (s c);  b : ℕ;  hb : b ∈ range n;  j : ℕ
    --> hj : j ∈ range (s b)
    --> ⊢ x c i * A c i b j * x b j ≤ dl c b * (x c i * B c i j * x b j) + |x c i| * w c i * (|x b j| * w b j)
    have k := mul_le_mul_of_nonneg_left (h c (mem_range.1 hc) i (mem_range.1 hi) b (mem_range.1 hb) j (mem_range.1 hj)) (abs_nonneg (x c i * x b j))
    --> k : |x c i * x b j| * |A c i b j - if c = b then B c i j else 0| ≤ |x c i * x b j| * (w c i * w b j)
    rw [← abs_mul] at k; replace k := (le_abs_self _).trans k
    --> k : x c i * x b j * (A c i b j - if c = b then B c i j else 0) ≤ |x c i * x b j| * (w c i * w b j)
    rw [abs_mul] at k; unfold dl; /-> k : x c i * x b j * (A c i b j - if c = b then B c i j else 0) ≤ |x c i| * |x b j| * (w c i * w b j)  ⊢ x c i * A c i b j * x b j ≤ (if c = b then 1 else 0) * (x c i * B c i j * x b j) + |x c i| * w c i * (|x b j| * w b j) -/ split_ifs at k ⊢ <;> linarith
  have b := sq_sum_le_card_mul_sum_sq (s := (range n).sigma fun c => range (s c)) (f := fun p => |x p.1 p.2| * w p.1 p.2)
  --> b : (∑ i ∈ (range n).sigma fun c => range (s c), |x i.fst i.snd| * w i.fst i.snd) ^ 2 ≤ ↑(#((range n).sigma fun c => range (s c))) * ∑ i ∈ (range n).sigma fun c => range (s c), (|x i.fst i.snd| * w i.fst i.snd) ^ 2
  replace b := b.trans (mul_le_mul_of_nonneg_right (Nat.cast_le.2 (by simpa using hN : _ ≤ N)) (by positivity))
  --> b : (∑ i ∈ (range n).sigma fun c => range (s c), |x i.fst i.snd| * w i.fst i.snd) ^ 2 ≤ ↑N * ∑ i ∈ (range n).sigma fun c => range (s c), (|x i.fst i.snd| * w i.fst i.snd) ^ 2
  simp only [sum_sigma] at b; rw [sq] at b
  --> b : (∑ x_1 ∈ range n, ∑ x_2 ∈ range (s x_1), |x x_1 x_2| * w x_1 x_2) * ∑ x_1 ∈ range n, ∑ x_2 ∈ range (s x_1), |x x_1 x_2| * w x_1 x_2 ≤ ↑N * ∑ x_1 ∈ range n, ∑ x_2 ∈ range (s x_1), (|x x_1 x_2| * w x_1 x_2) ^ 2
  simp only [sum_add_distrib, ← mul_sum, ← sum_mul] at a
  --> a : … ≤ ∑ x_1 ∈ range n, ∑ x_2 ∈ range (s x_1), ∑ x_3 ∈ range n, dl x_1 x_3 * ∑ i ∈ range (s x_3), x x_1 x_2 * B x_1 x_2 i * x x_3 i + (∑ i ∈ range n, ∑ i_1 ∈ range (s i), |x i i_1| * w i i_1) * ∑ i ∈ range n, ∑ i_1 ∈ range (s i), |x i i_1| * w i i_1
  refine (a.trans (add_le_add le_rfl b)).trans (le_of_eq ?_)
  --> ⊢ ∑ x_1 ∈ range n, ∑ x_2 ∈ range (s x_1), ∑ x_3 ∈ range n, dl x_1 x_3 * ∑ i ∈ range (s x_3), x x_1 x_2 * B x_1 x_2 i * x x_3 i + ↑N * ∑ x_1 ∈ range n, ∑ x_2 ∈ range (s x_1), (|x x_1 x_2| * w x_1 x_2) ^ 2 = …
  rw [mul_sum, ← sum_add_distrib]; refine sc fun c hc => ?_
  --> c : ℕ;  hc : c < n
  --> ⊢ ∑ x_1 ∈ range (s c), ∑ x_2 ∈ range n, dl c x_2 * ∑ i ∈ range (s x_2), x c x_1 * B c x_1 i * x x_2 i + ↑N * ∑ x_1 ∈ range (s c), (|x c x_1| * w c x_1) ^ 2 = …
  rw [mul_sum, ← sum_add_distrib]; refine sc fun i hi => ?_
  --> i : ℕ;  hi : i < s c
  --> ⊢ ∑ x_1 ∈ range n, dl c x_1 * ∑ i_1 ∈ range (s x_1), x c i * B c i i_1 * x x_1 i_1 + ↑N * (|x c i| * w c i) ^ 2 = ∑ j ∈ range (s c), x c i * … i j * x c j
  rw [sum_dl hc, show (N : ℝ) * (|x c i| * w c i) ^ 2 = x c i * (N * w c i ^ 2) * x c i by rw [mul_pow, sq_abs]; /-> ⊢ ↑N * (x c i ^ 2 * w c i ^ 2) = x c i * (↑N * w c i ^ 2) * x c i -/ ring,
    ← sum_dl hi fun j => x c i * (N * w c i ^ 2) * x c j, ← sum_add_distrib]
  --> ⊢ ∑ x_1 ∈ range (s c), (x c i * B c i x_1 * x c x_1 + dl i x_1 * (x c i * (↑N * w c i ^ 2) * x c x_1)) = …
  exact sc fun j _ => by ring
end
variable {ψ : Config 13 → ℝ}
theorem Lin.one {Φ : (V →ₗ[ℝ] V →ₗ[ℝ] ℝ) → ℝ} (h : Lin Φ) (P : Pauli 7 ψ) (R : Rapid ψ) : ∃ (q : (Space → ℝ) → ℝ) (Q : Fin 13 → ℝ),
    (∀ f : V, q f.f = Φ (ov (ip f))) ∧ (∀ i, (Slice.one i).Lifts ψ q (Q i)) ∧ ∑ i, Q i = Φ (gam (Fock.embed 7 ψ)) := by
  induction h with
  | base f g =>
    --> f g : V
    --> ⊢ ∃ q Q, (∀ (f_1 : V), q (TV.f f_1) = (fun B => (B f) g) (ov (ip f_1))) ∧ … ∧ ∑ i, Q i = (fun B => (B f) g) (gam (Fock.embed 7 ψ))
    refine ⟨_, _, fun u => ?_, fun i => (Slice.one i).lifts_overlaps R f.trial.tempered.weight g.trial.tempered.weight, ?_⟩
    --> u : V
    --> ⊢ (∫ (y : Space), TV.f f y * TV.f u y) * ∫ (y : Space), TV.f g y * TV.f u y = (fun B => (B f) g) (ov (ip u))
    · simp only [ov_apply, ip_comm u]; /-> ⊢ (∫ (y : Space), TV.f f y * TV.f u y) * ∫ (y : Space), TV.f g y * TV.f u y = (ip f) u * (ip g) u -/ simp only [ip_apply]
    --> ⊢ (∑ i, (Slice.one i).rdm ψ (fun x => TV.f f x) fun x => TV.f g x) = (fun B => (B f) g) (gam (Fock.embed 7 ψ))
    · simp only [gam_apply, Slice.one_rdm]; rw [sum_by_spin 7, sum_range]
      --> ⊢ (∑ i, ∑ i with spin 7 i = ↑i, rdm₁ ψ i (fun x => TV.f f x) fun x => TV.f g x) = ∑ s, ⟪((an s) f) (Fock.embed 7 ψ), ((an s) g) (Fock.embed 7 ψ)⟫
      exact sum_congr rfl fun s _ => (Fock.inner_destroy₁ s P R f.rapid g.rapid).symm
  | add _ _ a b =>
    --> a✝¹ : Lin Φ✝;  a✝ : Lin Ψ✝
    --> a : ∃ q Q, (∀ (f : V), q (TV.f f) = Φ✝ (ov (ip f))) ∧ (∀ (i : Fin 13), (Slice.one i).Lifts ψ q (Q i)) ∧ ∑ i, Q i = Φ✝ (gam (Fock.embed 7 ψ))
    --> b : ∃ q Q, (∀ (f : V), q (TV.f f) = Ψ✝ (ov (ip f))) ∧ (∀ (i : Fin 13), (Slice.one i).Lifts ψ q (Q i)) ∧ ∑ i, Q i = Ψ✝ (gam (Fock.embed 7 ψ))
    --> ⊢ ∃ q Q, (∀ (f : V), q (TV.f f) = (fun B => Φ✝ B + Ψ✝ B) (ov (ip f))) ∧ … ∧ ∑ i, Q i = (fun B => Φ✝ B + Ψ✝ B) (gam (Fock.embed 7 ψ))
    obtain ⟨q, Q, a1, a2, a3⟩ := a; obtain ⟨r, S, b1, b2, b3⟩ := b
    --> q : (Space → ℝ) → ℝ;  Q : Fin 13 → ℝ;  a1 : ∀ (f : V), q (TV.f f) = Φ✝ (ov (ip f))
    --> a2 : ∀ (i : Fin 13), (Slice.one i).Lifts ψ q (Q i);  a3 : ∑ i, Q i = Φ✝ (gam (Fock.embed 7 ψ))
    --> r : (Space → ℝ) → ℝ;  S : Fin 13 → ℝ;  b1 : ∀ (f : V), r (TV.f f) = Ψ✝ (ov (ip f))
    --> b2 : ∀ (i : Fin 13), (Slice.one i).Lifts ψ r (S i);  b3 : ∑ i, S i = Ψ✝ (gam (Fock.embed 7 ψ))
    exact ⟨_, _, fun f => by simp only [a1, b1], fun i => (a2 i).add (b2 i), by rw [sum_add_distrib, a3, b3]⟩
  | mul c _ a =>
    --> c : ℝ;  a✝ : Lin Φ✝
    --> a : ∃ q Q, (∀ (f : V), q (TV.f f) = Φ✝ (ov (ip f))) ∧ (∀ (i : Fin 13), (Slice.one i).Lifts ψ q (Q i)) ∧ ∑ i, Q i = Φ✝ (gam (Fock.embed 7 ψ))
    --> ⊢ ∃ q Q, (∀ (f : V), q (TV.f f) = (fun B => c * Φ✝ B) (ov (ip f))) ∧ … ∧ ∑ i, Q i = (fun B => c * Φ✝ B) (gam (Fock.embed 7 ψ))
    obtain ⟨q, Q, a1, a2, a3⟩ := a
    --> q : (Space → ℝ) → ℝ;  Q : Fin 13 → ℝ;  a1 : ∀ (f : V), q (TV.f f) = Φ✝ (ov (ip f))
    --> a2 : ∀ (i : Fin 13), (Slice.one i).Lifts ψ q (Q i);  a3 : ∑ i, Q i = Φ✝ (gam (Fock.embed 7 ψ))
    exact ⟨_, _, fun f => by simp only [a1], fun i => (a2 i).const_mul c, by rw [← mul_sum, a3]⟩
def Lf2 (ψ : Config 13 → ℝ) (Φ : (V2 →ₗ[ℝ] V2 →ₗ[ℝ] ℝ) → ℝ) := ∃ (q : (Config 2 → ℝ) → ℝ) (Q : Fin 13 → Fin 13 → ℝ),
    (∀ u : TV (Config 2), q u.f = Φ (ov (ip u ∘ₗ ev))) ∧ (∀ i j (h : i ≠ j), (Slice.several ![i, j] (Slice.injective_pair h)).Lifts ψ q (Q i j)) ∧
    ∑ i, ∑ j ∈ Iio i, (Q i j + Q j i) = Φ (Gam (Fock.embed 7 ψ))
theorem Lf2.add {Φ Ψ} (a : Lf2 ψ Φ) (b : Lf2 ψ Ψ) : Lf2 ψ fun B => Φ B + Ψ B := by
  obtain ⟨q, Q, a1, a2, a3⟩ := a; obtain ⟨r, S, b1, b2, b3⟩ := b
  --> q : (Config 2 → ℝ) → ℝ;  Q : Fin 13 → Fin 13 → ℝ
  --> a1 : ∀ (u : TV (Config 2)), q u.f = Φ (ov (ip u ∘ₗ ev))
  --> a2 : ∀ (i j : Fin 13) (h : i ≠ j), (Slice.several ![i, j] ⋯).Lifts ψ q (Q i j)
  --> a3 : ∑ i, ∑ j < i, (Q i j + Q j i) = Φ (Gam (Fock.embed 7 ψ));  r : (Config 2 → ℝ) → ℝ
  --> S : Fin 13 → Fin 13 → ℝ;  b1 : ∀ (u : TV (Config 2)), r u.f = Ψ (ov (ip u ∘ₗ ev))
  --> b2 : ∀ (i j : Fin 13) (h : i ≠ j), (Slice.several ![i, j] ⋯).Lifts ψ r (S i j)
  --> b3 : ∑ i, ∑ j < i, (S i j + S j i) = Ψ (Gam (Fock.embed 7 ψ))
  exact ⟨_, fun i j => Q i j + S i j, fun f => by simp only [a1, b1], fun i j h => (a2 i j h).add (b2 i j h), by simp only [← a3, ← b3, sum_add_distrib]; /-> ⊢ ∑ x, ∑ x_1 < x, Q x x_1 + ∑ x, ∑ x_1 < x, S x x_1 + (∑ x, ∑ x_1 < x, Q x_1 x + ∑ x, ∑ x_1 < x, S x_1 x) = ∑ x, ∑ x_1 < x, Q x x_1 + ∑ x, ∑ x_1 < x, Q x_1 x + (∑ x, ∑ x_1 < x, S x x_1 + ∑ x, ∑ x_1 < x, S x_1 x) -/ ring⟩
theorem Lin.two {Φ} (h : Lin Φ) (P : Pauli 7 ψ) (R : Rapid ψ) : Lf2 ψ Φ := by
  have z : Lf2 ψ fun _ => 0 := ⟨fun _ => 0, fun _ _ => 0, fun _ => rfl, fun _ _ _ => .zero, by simp⟩
  --> z : Lf2 ψ fun x => 0
  induction h with
  --> a✝¹ : Lin Φ✝;  a✝ : Lin Ψ✝;  a : Lf2 ψ Φ✝;  b : Lf2 ψ Ψ✝  ⊢ Lf2 ψ fun B => Φ✝ B + Ψ✝ B
  | add _ _ a b => exact a.add b
  | mul c _ a =>
    --> c : ℝ;  a✝ : Lin Φ✝;  a : Lf2 ψ Φ✝  ⊢ Lf2 ψ fun B => c * Φ✝ B
    obtain ⟨q, Q, a1, a2, a3⟩ := a
    --> q : (Config 2 → ℝ) → ℝ;  Q : Fin 13 → Fin 13 → ℝ
    --> a1 : ∀ (u : TV (Config 2)), q u.f = Φ✝ (ov (ip u ∘ₗ ev))
    --> a2 : ∀ (i j : Fin 13) (h : i ≠ j), (Slice.several ![i, j] ⋯).Lifts ψ q (Q i j)
    --> a3 : ∑ i, ∑ j < i, (Q i j + Q j i) = Φ✝ (Gam (Fock.embed 7 ψ))
    exact ⟨_, fun i j => c * Q i j, fun f => by simp only [a1], fun i j h => (a2 i j h).const_mul c, by simp only [← mul_add, ← mul_sum, a3]⟩
  | base u v =>
    --> u v : V2  ⊢ Lf2 ψ fun B => (B u) v
    induction u using TensorProduct.induction_on with
    --> ⊢ Lf2 ψ fun B => (B 0) v
    | zero => simpa only [map_zero, LinearMap.zero_apply] using z
    --> x✝ y✝ : TensorProduct ℝ V V;  a : Lf2 ψ fun B => (B x✝) v;  b : Lf2 ψ fun B => (B y✝) v
    --> ⊢ Lf2 ψ fun B => (B (x✝ + y✝)) v
    | add _ _ a b => simpa only [map_add, LinearMap.add_apply] using a.add b
    | tmul f f' =>
    --> f f' : V  ⊢ Lf2 ψ fun B => (B (f ⊗ₜ[ℝ] f')) v
    induction v using TensorProduct.induction_on with
    --> ⊢ Lf2 ψ fun B => (B (f ⊗ₜ[ℝ] f')) 0
    | zero => simpa only [map_zero] using z
    --> x✝ y✝ : TensorProduct ℝ V V;  a : Lf2 ψ fun B => (B (f ⊗ₜ[ℝ] f')) x✝
    --> b : Lf2 ψ fun B => (B (f ⊗ₜ[ℝ] f')) y✝  ⊢ Lf2 ψ fun B => (B (f ⊗ₜ[ℝ] f')) (x✝ + y✝)
    | add _ _ a b => simpa only [map_add] using a.add b
    | tmul g g' =>
    --> g g' : V  ⊢ Lf2 ψ fun B => (B (f ⊗ₜ[ℝ] f')) (g ⊗ₜ[ℝ] g')
    refine ⟨fun u => (∫ y, (ev (f ⊗ₜ f')).f y * u y) * ∫ y, (ev (g ⊗ₜ g')).f y * u y, fun i j => rdm₂ ψ i j (ev (f ⊗ₜ f')).f (ev (g ⊗ₜ g')).f, fun u => ?_, fun i j h => ?_, ?_⟩
    --> u : TV (Config 2)
    --> ⊢ (fun u => (∫ (y : Config 2), (ev (f ⊗ₜ[ℝ] f')).f y * u y) * ∫ (y : Config 2), (ev (g ⊗ₜ[ℝ] g')).f y * u y) u.f = (fun B => (B (f ⊗ₜ[ℝ] f')) (g ⊗ₜ[ℝ] g')) (ov (ip u ∘ₗ ev))
    · simp only [ov_apply, LinearMap.comp_apply, ip_comm u]; /-> ⊢ (∫ (y : Config 2), (ev (f ⊗ₜ[ℝ] f')).f y * u.f y) * ∫ (y : Config 2), (ev (g ⊗ₜ[ℝ] g')).f y * u.f y = (ip (ev (f ⊗ₜ[ℝ] f'))) u * (ip (ev (g ⊗ₜ[ℝ] g'))) u -/ simp only [ip_apply]
    --> i j : Fin 13;  h : i ≠ j
    --> ⊢ (Slice.several ![i, j] ⋯).Lifts ψ (fun u => (∫ (y : Config 2), (ev (f ⊗ₜ[ℝ] f')).f y * u y) * ∫ (y : Config 2), (ev (g ⊗ₜ[ℝ] g')).f y * u y) ((fun i j => rdm₂ ψ i j (ev (f ⊗ₜ[ℝ] f')).f (ev (g ⊗ₜ[ℝ] g')).f) i j)
    · simpa only [Slice.pair_rdm] using (Slice.several ![i, j] (Slice.injective_pair h)).lifts_overlaps R (ev (f ⊗ₜ f')).trial.tempered.weight (ev (g ⊗ₜ g')).trial.tempered.weight
    --> ⊢ ∑ i, ∑ j < i, ((fun i j => rdm₂ ψ i j (ev (f ⊗ₜ[ℝ] f')).f (ev (g ⊗ₜ[ℝ] g')).f) i j + (fun i j => rdm₂ ψ i j (ev (f ⊗ₜ[ℝ] f')).f (ev (g ⊗ₜ[ℝ] g')).f) j i) = (fun B => (B (f ⊗ₜ[ℝ] f')) (g ⊗ₜ[ℝ] g')) (Gam (Fock.embed 7 ψ))
    · simp only [Gam_apply, an2_tmul]; rw [sum_pairs_by_spin 7 fun i j => rdm₂ ψ i j _ _, sum_range]
      --> ⊢ ∑ i, ∑ t ∈ range 2, ∑ i with spin 7 i = ↑i, ∑ j with spin 7 j = t ∧ j ≠ i, … = ∑ s, ∑ t, ⟪((an t) f') (((an s) f) (Fock.embed 7 ψ)), ((an t) g') (((an s) g) (Fock.embed 7 ψ))⟫
      refine sum_congr rfl fun s _ => ?_
      --> s : Fin 2;  x✝ : s ∈ univ  ⊢ ∑ t ∈ range 2, ∑ i with spin 7 i = ↑s, … = …
      rw [sum_range, ev_tmul, ev_tmul]
      --> ⊢ (∑ i, ∑ i_1 with spin 7 i_1 = ↑s, ∑ j with spin 7 j = ↑i ∧ j ≠ i_1, rdm₂ ψ i_1 j (fun y => TV.f f (y 0) * TV.f f' (y 1)) fun y => TV.f g (y 0) * TV.f g' (y 1)) = …
      exact sum_congr rfl fun t _ => (Fock.inner_destroy₂ s t P R f.rapid f'.rapid g.rapid g'.rapid).symm
end Be
end
end

-- Module Step
section
noncomputable section
namespace Be
open QM Finset MeasureTheory Numerics
open scoped RealInnerProductSpace
open Real
theorem kk_two (s : ℝ) : cL0 2 s = 0.003 - kk 0 s := by
  rw [cL0, show gn 2 = 4 + 1 from rfl, sum_range_succ, add_comm, sub_eq_add_neg, kk, ← sum_neg_distrib]
  --> ⊢ fgc 2 4 * rexp (-fgg 2 4 * s) + ∑ x ∈ range 4, fgc 2 x * rexp (-fgg 2 x * s) = 3e-3 + ∑ x ∈ range 4, -(kam x * (rexp (-s / (2 * kwd x + 0)) / √(2 * kwd x + 0) ^ 3))
  refine congrArg₂ _ (by simp [fgc, fgg]) (sc fun k hk => ?_)
  --> k : ℕ;  hk : k < 4
  --> ⊢ fgc 2 k * rexp (-fgg 2 k * s) = -(kam k * (rexp (-s / (2 * kwd k + 0)) / √(2 * kwd k + 0) ^ 3))
  simp [fgc, fgg, hk]; /-> ⊢ -kam k / (√2 * √(kwd k)) ^ 3 * rexp (-((kwd k)⁻¹ * 2⁻¹ * s)) = -(kam k * (rexp (-s / (2 * kwd k)) / (√2 * √(kwd k)) ^ 3)) -/ ring_nf
theorem vat_eq (H : Cell.Facts) (A) (s : ℝ) : vat A s = vshift A - zn A * cL0 0 s + clq A * kk (clw A) s := by
  have z : ckg 0 = 0 := by simpa using H.2.1.1
  rw [vat, show 43 = 39 + 4 from rfl, sum_range_add, kk, mul_sum]
  --> ⊢ ∑ x ∈ range 39, vc A x * rexp (-vg A x * s) + ∑ x ∈ range 4, vc A (39 + x) * rexp (-vg A (39 + x) * s) = vshift A - zn A * cL0 0 s + ∑ i ∈ range 4, clq A * (kam i * (rexp (-s / (2 * kwd i + clw A)) / √(2 * kwd i + clw A) ^ 3))
  refine congrArg₂ _ ?_ (sc fun k hk => by simp [vc, vg]; /-> k : ℕ;  hk : k < 4  ⊢ clq A * kam k / √(2 * kwd k + clw A) ^ 3 * rexp (-((2 * kwd k + clw A)⁻¹ * s)) = clq A * (kam k * (rexp (-s / (2 * kwd k + clw A)) / √(2 * kwd k + clw A) ^ 3)) -/ ring_nf)
  --> ⊢ ∑ x ∈ range 39, vc A x * rexp (-vg A x * s) = vshift A - zn A * cL0 0 s
  rw [cL0, show gn 0 = 39 from rfl, mul_sum, eq_sub_iff_add_eq, ← sum_add_distrib, sum_eq_single_of_mem 0 (by simp)]
  --> ⊢ vc A 0 * rexp (-vg A 0 * s) + zn A * (fgc 0 0 * rexp (-fgg 0 0 * s)) = vshift A
  · simp [vc, vg, fgc, fgg, z]
  --> ⊢ ∀ b ∈ range 39, b ≠ 0 → vc A b * rexp (-vg A b * s) + zn A * (fgc 0 b * rexp (-fgg 0 b * s)) = 0
  · intro k hk h; simp [vc, vg, fgc, fgg, mem_range.1 hk, h]; /-> k : ℕ;  hk : k ∈ range 39;  h : k ≠ 0  ⊢ -(zn A * ckc k * rexp (-(ckg k * s))) + zn A * (ckc k * rexp (-(ckg k * s))) = 0 -/ ring
def vone (y : Space) := vpot y + odel - ∑ A ∈ range 3, zn A * 0.00000003 * (1 / ‖y - ctr A‖ ^ 2)
def vtwo (y : Config 2) := 1 / ‖y 0 - y 1‖ + cL0 2 (‖y 0 - y 1‖ ^ 2)
theorem zn_pos (A) : 0 ≤ zn A := by unfold zn; /-> ⊢ 0 ≤ if A = 0 then 7.0 else 4.0 -/ split_ifs <;> norm_num
theorem pot_le (H : Cell.Facts) (x : Config 13) :
    nuclearRepulsion nuclei + e01 + ∑ i, vone (x i) + ∑ i, ∑ j ∈ Iio i, vtwo ![x i, x j] ≤ (molecule 13 7 nuclei).potential x := by
  have P : PosKernel fun x y : Space × ℝ => kk (|x.2| + |y.2|) (‖x.1 - y.1‖ ^ 2) := by
    unfold kk; refine PosKernel.sum fun k hk => ?_
    --> k : ℕ;  hk : k ∈ range 4
    --> ⊢ PosKernel fun x y => kam k * (rexp (-‖x.1 - y.1‖ ^ 2 / (2 * kwd k + (|x.2| + |y.2|))) / √(2 * kwd k + (|x.2| + |y.2|)) ^ 3)
    obtain ⟨a, b⟩ := H.2.2.2.2.2.2.2.2.1 k (mem_range.1 hk)
    --> a : 0 < kwd k;  b : 0 ≤ kam k
    have e (a b) : kwd k + a + (kwd k + b) = 2 * kwd k + (a + b) := by ring
    simpa only [e, Nat.cast_ofNat] using (posKernel_cloud_overlap (X := Space × ℝ) Prod.fst (s := fun x => kwd k + |x.2|) fun x => by positivity).const_mul b
  have o := P.onsager (fun i => (x i, 0)) (range 3) clq fun A => (ctr A, clw A)
  --> o : ∑ i, (∑ a ∈ range 3, clq a * kk (|(x i, 0).2| + |(ctr a, clw a).2|) (‖(x i, 0).1 - (ctr a, clw a).1‖ ^ 2) - kk (|(x i, 0).2| + |(x i, 0).2|) (‖(x i, 0).1 - (x i, 0).1‖ ^ 2) / 2) - (∑ a ∈ range 3, ∑ b ∈ range 3, clq a * kk (|(ctr a, clw a).2| + |(ctr b, clw b).2|) (‖(ctr a, clw a).1 - (ctr b, clw b).1‖ ^ 2) * clq b) / 2 ≤ ∑ i, ∑ j < i, kk (|(x i, 0).2| + |(x j, 0).2|) (‖(x i, 0).1 - (x j, 0).1‖ ^ 2)
  have w (A) (hA : A ∈ range 3) : |clw A| = clw A := abs_of_nonneg (by simpa using (H.2.2.2.2.2.1 A (mem_range.1 hA)).2)
  have d (A B) : ‖ctr A - ctr B‖ ^ 2 = (cz A - cz B) ^ 2 := by rw [nsq]; /-> ⊢ (ctr A).ofLp 0 ^ 2 + (ctr A).ofLp 1 ^ 2 + ((ctr A).ofLp 2 - cz B) ^ 2 = (cz A - cz B) ^ 2 -/ simp [ctr]
  simp +contextual only [w, d, abs_zero, zero_add, sub_self, norm_zero, zero_pow two_ne_zero] at o
  --> o : ∑ x_1, (∑ x_2 ∈ range 3, clq x_2 * kk (clw x_2) (‖x x_1 - ctr x_2‖ ^ 2) - kk 0 0 / 2) - (∑ x ∈ range 3, ∑ x_1 ∈ range 3, clq x * kk (clw x + clw x_1) ((cz x - cz x_1) ^ 2) * clq x_1) / 2 ≤ ∑ x_1, ∑ x_2 < x_1, kk 0 (‖x x_1 - x x_2‖ ^ 2)
  have n : nuclei = [(zn 0, ctr 0), (zn 1, ctr 1), (zn 2, ctr 2)] := by norm_num [nuclei, zn, ctr, cz]
  have v (y : Space) : vone y ≤ (∑ A ∈ range 3, vshift A + odel) + ∑ A ∈ range 3, clq A * kk (clw A) (‖y - ctr A‖ ^ 2) - (nuclei.map fun n => n.1 / ‖y - n.2‖).sum := by
    have c (A) := mul_le_mul_of_nonneg_left (ck_le H (norm_nonneg (y - ctr A))) (zn_pos A)
    --> c : ∀ (A : ℕ), zn A * (1 / ‖y - ctr A‖) ≤ zn A * (cL0 0 (‖y - ctr A‖ ^ 2) + 3e-8 * (1 / ‖y - ctr A‖ ^ 2))
    simp only [n, vone, vpot, vat_eq H, sum_range_succ, sum_range_zero, List.map, List.sum_cons, List.sum_nil]
    linear_combination c 0 + c 1 + c 2
  have s := sum_le_sum fun i (_ : i ∈ univ) => v (x i)
  --> s : ∑ i, vone (x i) ≤ ∑ i, (∑ A ∈ range 3, vshift A + odel + ∑ A ∈ range 3, clq A * kk (clw A) (‖x i - ctr A‖ ^ 2) - (List.map (fun n => n.1 / ‖x i - n.2‖) nuclei).sum)
  have t : ∑ i : Fin 13, ∑ _j ∈ Iio i, (0.003 : ℝ) = 0.234 := by
    simp only [sum_const, ← sum_smul, Fin.card_Iio]; rw [show ∑ i : Fin 13, (i : ℕ) = 78 by decide]; /-> ⊢ 78 • 3e-3 = 0.234 -/ norm_num
  have u (c : ℝ) : ∑ _i : Fin 13, c = 13 * c := by simp
  simp only [molecule, coulomb, vtwo, kk_two, e01, Matrix.cons_val_zero, Matrix.cons_val_one, sum_add_distrib, sum_sub_distrib, t, u, Nat.cast_zero, Nat.cast_ofNat] at s o ⊢
  --> s : ∑ i, vone (x i) ≤ 13 * (∑ A ∈ range 3, vshift A + odel) + ∑ x_1, ∑ A ∈ range 3, clq A * kk (clw A) (‖x x_1 - ctr A‖ ^ 2) - ∑ x_1, (List.map (fun n => n.1 / ‖x x_1 - n.2‖) nuclei).sum
  --> o : ∑ x_1, … - 13 * (kk 0 0 / 2) - … ≤ …  ⊢ (long)
  linarith
theorem lower_step (H : Cell.Facts) (G : Prim.Facts) {Φ Ψ} (hΦ : Lin Φ) (hΨ : Lin Ψ) (h1 : ∀ f : V, Φ (ov (ip f)) ≤ hform f + odel * ip f f)
    (h2 : ∀ u : TV (Config 2), ∃ g : V2, Ψ (ov (ip u ∘ₗ ev)) ≤ 2 * ip u (ev g) - ∫ y : Config 2, wk ‖y 0 - y 1‖ * ((ev g).f y * (ev g).f y))
    {E} (h : ∀ X ∈ Deg 14, ⟪X, X⟫ = 1 → E ≤ nuclearRepulsion nuclei + e01 + Φ (gam X) + Ψ (Gam X) / 2) : E ≤ quantity := by
  refine (regular_molecule 13 7 nuclei).le_groundEnergy_iff_states.2 fun ψ hψ => ?_
  --> ψ : (Fin 13 → Space) → ℝ;  hψ : (molecule 13 7 nuclei).IsState ψ
  --> ⊢ E ≤ (molecule 13 7 nuclei).energy ψ
  have T : Test ψ := ⟨hψ.1, hψ.2.1⟩
  have R := T.rapid
  --> R : Rapid ψ
  have I {w : Config 13 → ℝ} (hw : Weight w) : Integrable fun x => w x * ψ x ^ 2 := (hw.mul_rapid (R.pow 2)).integrable
  refine (h _ (deg_embed 7 ψ) (by rw [Fock.inner_embed hψ.2.2.1 R R]; simpa only [sq] using hψ.2.2.2)).trans ?_
  --> ⊢ nuclearRepulsion nuclei + e01 + Φ (gam (Fock.embed 7 ψ)) + Ψ (Gam (Fock.embed 7 ψ)) / 2 ≤ (molecule 13 7 nuclei).energy ψ
  obtain ⟨q, Q, q1, q2, q3⟩ := hΦ.one hψ.2.2.1 R
  --> q : (Space → ℝ) → ℝ;  Q : Fin 13 → ℝ;  q1 : ∀ (f : V), q (TV.f f) = Φ (ov (ip f))
  --> q2 : ∀ (i : Fin 13), (Slice.one i).Lifts ψ q (Q i);  q3 : ∑ i, Q i = Φ (gam (Fock.embed 7 ψ))
  obtain ⟨r, S, r1, r2, r3⟩ := hΨ.two hψ.2.2.1 R
  --> r : (Config 2 → ℝ) → ℝ;  S : Fin 13 → Fin 13 → ℝ
  --> r1 : ∀ (u : TV (Config 2)), r u.f = Ψ (ov (ip u ∘ₗ ev))
  --> r2 : ∀ (i j : Fin 13) (h : i ≠ j), (Slice.several ![i, j] ⋯).Lifts ψ r (S i j)
  --> r3 : ∑ i, ∑ j < i, (S i j + S j i) = Ψ (Gam (Fock.embed 7 ψ))
  have wv := (tvpot G).weight
  --> wv : Weight vpot
  have w1 : Weight vone := by unfold vone; /-> ⊢ Weight fun y => vpot y + odel - ∑ A ∈ range 3, zn A * 3e-8 * (1 / ‖y - ctr A‖ ^ 2) -/ fun_prop
  have d : Tempered fun y : Config 2 => y 0 - y 1 := by fun_prop
  have w2 : Weight vtwo := by
    have : Tempered fun x : Space => cL0 2 (‖x‖ ^ 2) := Tempered.sum _ fun k hk => (Tempered.const _).mul (by
      --> k : ℕ;  hk : k ∈ range (gn 2)  ⊢ Tempered fun x => rexp (-fgg 2 k * ‖x‖ ^ 2)
      simpa only [sub_zero] using tgauss (g := fgg 2 k) (by simpa using H.1 2 (by omega) k (mem_range.1 hk)) 0)
    exact Weight.add (by fun_prop) (this.comp d).weight
  have a1 (i) : Q i ≤ (∫ x, gradSqOf i ψ x) / 2 + ∫ x, vone (x i) * ψ x ^ 2 := by
    have k (u : Space → ℝ) (t : Test u) : q u ≤ (∫ y, gradSq u y) / 2 + ∫ y, vone y * u y ^ 2 := by
      refine ((q1 (.mk u t.trial)).trans_le (h1 _)).trans ?_
      --> ⊢ hform (TV.mk u ⋯) + odel * (ip (TV.mk u ⋯)) (TV.mk u ⋯) ≤ …
      have e (y) : vone y * u y ^ 2 = vpot y * u y ^ 2 + odel * (u y * u y) - ∑ A ∈ range 3, zn A * 0.00000003 * (1 / ‖y - ctr A‖ ^ 2 * u y ^ 2) := by
        simp only [vone, sum_range_succ, sum_range_zero]; /-> ⊢ (vpot y + odel - (0 + zn 0 * 3e-8 * (1 / ‖y - ctr 0‖ ^ 2) + zn 1 * 3e-8 * (1 / ‖y - ctr 1‖ ^ 2) + zn 2 * 3e-8 * (1 / ‖y - ctr 2‖ ^ 2))) * u y ^ 2 = … - (0 + zn 0 * 3e-8 * (1 / ‖y - ctr 0‖ ^ 2 * u y ^ 2) + zn 1 * 3e-8 * (1 / ‖y - ctr 1‖ ^ 2 * u y ^ 2) + zn 2 * 3e-8 * (1 / ‖y - ctr 2‖ ^ 2 * u y ^ 2)) -/ ring
      simp only [e, hform_eq, ip_apply, mk_f]
      --> ⊢ (0.9999964 * ((∫ (x : Space), gradSq u x) / 2) + ∫ (x : Space), vpot x * u x ^ 2) + odel * ∫ (x : Space), u x * u x ≤ (∫ (x : Space), gradSq u x) / 2 + ∫ (y : Space), vpot y * u y ^ 2 + odel * (u y * u y) - ∑ A ∈ range 3, zn A * 3e-8 * (1 / ‖y - ctr A‖ ^ 2 * u y ^ 2)
      rw [integral_sub (by fun_prop) (integrable_finsetSum _ fun _ _ => by fun_prop), integral_add (by fun_prop) (by fun_prop), integral_finsetSum _ fun _ _ => by fun_prop]
      --> ⊢ … ≤ (∫ (x : Space), gradSq u x) / 2 + (((∫ (a : Space), vpot a * u a ^ 2) + ∫ (a : Space), odel * (u a * u a)) - ∑ i ∈ range 3, ∫ (a : Space), zn i * 3e-8 * (1 / ‖a - ctr i‖ ^ 2 * u a ^ 2))
      simp only [integral_const_mul, sum_range_succ, sum_range_zero, show zn 0 = 7 by norm_num [zn], show zn 1 = 4 by norm_num [zn], show zn 2 = 4 by norm_num [zn]]
      --> ⊢ … ≤ (∫ (x : Space), gradSq u x) / 2 + (((∫ (x : Space), vpot x * u x ^ 2) + odel * ∫ (x : Space), u x * u x) - (((0 + 7 * 3e-8 * ∫ (a : Space), 1 / ‖a - ctr 0‖ ^ 2 * u a ^ 2) + 4 * 3e-8 * ∫ (a : Space), 1 / ‖a - ctr 1‖ ^ 2 * u a ^ 2) + 4 * 3e-8 * ∫ (a : Space), 1 / ‖a - ctr 2‖ ^ 2 * u a ^ 2))
      linarith [hardy t (ctr 0), hardy t (ctr 1), hardy t (ctr 2)]
    simpa using (q2 i).le (((lifts_gradSq T i (.const 1)).div_const 2).add ((Slice.one i).lifts_mean R w1)) fun x => by
      --> x : Config 13
      --> ⊢ (q fun y => ψ ((Slice.one i).put x y)) ≤ (∫ (y : Space), 1 * gradSq (fun y => ψ ((Slice.one i).put x y)) y) / 2 + ∫ (y : Space), vone y * (fun y => ψ ((Slice.one i).put x y)) y ^ 2
      simpa only [one_mul] using k _ ((Slice.one i).test T x)
  have gt {i j : Fin 13} (h : i ≠ j) (x) : (Slice.several ![i, j] (Slice.injective_pair h)).get x = ![x i, x j] := by
    funext a; /-> a : Fin (Nat.succ 0).succ  ⊢ (Slice.several ![i, j] ⋯).get x a = ![x i, x j] a -/ fin_cases a <;> rfl
  have a2 (i j) (h : i ≠ j) : S i j ≤ ∫ x, vtwo ![x i, x j] * ψ x ^ 2 := by
    have k (u : TV (Config 2)) : r u.f ≤ ∫ y, vtwo y * u.f y ^ 2 := by
      obtain ⟨g, hg⟩ := h2 u
      --> g : V2
      --> hg : Ψ (ov (ip u ∘ₗ ev)) ≤ 2 * (ip u) (ev g) - ∫ (y : Config 2), wk ‖y 0 - y 1‖ * ((ev g).f y * (ev g).f y)
      refine ((r1 u).trans_le hg).trans ?_
      --> ⊢ 2 * (ip u) (ev g) - ∫ (y : Config 2), wk ‖y 0 - y 1‖ * ((ev g).f y * (ev g).f y) ≤ …
      generalize ev g = v
      --> v : TV (Config 2)
      --> ⊢ 2 * (ip u) v - ∫ (y : Config 2), wk ‖y 0 - y 1‖ * (v.f y * v.f y) ≤ ∫ (y : Config 2), vtwo y * u.f y ^ 2
      have i1 : Integrable fun y => 2 * (u.f y * v.f y) := by fun_prop
      have i2 : Integrable fun y : Config 2 => wk ‖y 0 - y 1‖ * (v.f y * v.f y) := wint (twk.comp d).weight v v
      rw [ip_apply, ← integral_const_mul, ← integral_sub i1 i2]
      --> ⊢ ∫ (a : Config 2), 2 * (u.f a * v.f a) - wk ‖a 0 - a 1‖ * (v.f a * v.f a) ≤ …
      refine integral_mono_ae (i1.sub i2) (w2.mul_rapid (u.rapid.pow 2)).integrable (ae_distinct.mono fun y hy => ?_)
      --> y : Config 2;  hy : ∀ (i j : Fin 2), i ≠ j → y i ≠ y j
      --> ⊢ (fun a => 2 * (u.f a * v.f a) - wk ‖a 0 - a 1‖ * (v.f a * v.f a)) y ≤ (fun y => vtwo y * u.f y ^ 2) y
      obtain ⟨a, b⟩ := wk_le H (norm_pos_iff.2 (sub_ne_zero.2 (hy 0 1 (by decide))))
      --> a : 0 < wk ‖y 0 - y 1‖;  b : 1 ≤ wk ‖y 0 - y 1‖ * (1 / ‖y 0 - y 1‖ + cL0 2 (‖y 0 - y 1‖ ^ 2))
      refine le_of_mul_le_mul_left ?_ a
      --> ⊢ wk ‖y 0 - y 1‖ * … ≤ wk ‖y 0 - y 1‖ * (fun y => vtwo y * u.f y ^ 2) y
      simp only [vtwo]
      --> ⊢ wk ‖y 0 - y 1‖ * (2 * (u.f y * v.f y) - wk ‖y 0 - y 1‖ * (v.f y * v.f y)) ≤ wk ‖y 0 - y 1‖ * ((1 / ‖y 0 - y 1‖ + cL0 2 (‖y 0 - y 1‖ ^ 2)) * u.f y ^ 2)
      linear_combination mul_le_mul_of_nonneg_right b (sq_nonneg (u.f y)) + sq_nonneg (u.f y - wk ‖y 0 - y 1‖ * v.f y)
    simpa only [gt h] using (r2 i j h).le (Slice.lifts_mean _ R w2) fun x => k (.mk _ (Slice.test _ T x).trial)
  have j1 (i : Fin 13) (_ : i ∈ univ) : Integrable fun x : Config 13 => vone (x i) * ψ x ^ 2 := I (w1.comp (Slice.one i).onto)
  have j2 (i j : Fin 13) (h : j ∈ Iio i) : Integrable fun x : Config 13 => vtwo ![x i, x j] * ψ x ^ 2 := by
    have h := (mem_Iio.1 h).ne'
    --> h : i ≠ j
    simpa only [gt h] using I (w2.comp (Slice.several ![i, j] (Slice.injective_pair h)).onto)
  have j3 (i) (_ : i ∈ univ) := integrable_finsetSum _ (j2 i)
  --> j3 : ∀ i ∈ univ, Integrable (fun a => ∑ i_1 < i, vtwo ![a i, a i_1] * ψ a ^ 2) volume
  have j0 := I (Weight.const (nuclearRepulsion nuclei + e01))
  --> j0 : Integrable (fun x => (nuclearRepulsion nuclei + e01) * ψ x ^ 2) volume
  have wm : Weight (molecule 13 7 nuclei).potential := by apply Weight.molecule
  have m := integral_mono ((j0.add (integrable_finsetSum _ j1)).add (integrable_finsetSum _ j3)) (I wm) fun x => by
    --> x : Config 13
    --> ⊢ (((fun x => (nuclearRepulsion nuclei + e01) * ψ x ^ 2) + fun a => ∑ i, vone (a i) * ψ a ^ 2) + fun a => ∑ i, ∑ i_1 < i, vtwo ![a i, a i_1] * ψ a ^ 2) x ≤ (molecule 13 7 nuclei).potential x * ψ x ^ 2
    simpa only [Pi.add_apply, ← sum_mul, ← add_mul] using mul_le_mul_of_nonneg_right (pot_le H x) (sq_nonneg (ψ x))
  --> m : ∫ (x : Config 13), (((fun x => (nuclearRepulsion nuclei + e01) * ψ x ^ 2) + fun a => ∑ i, vone (a i) * ψ a ^ 2) + fun a => ∑ i, ∑ i_1 < i, vtwo ![a i, a i_1] * ψ a ^ 2) x ≤ ∫ (x : Config 13), (molecule 13 7 nuclei).potential x * ψ x ^ 2
  rw [integral_add' (j0.add (integrable_finsetSum _ j1)) (integrable_finsetSum _ j3), integral_add' j0 (integrable_finsetSum _ j1), integral_finsetSum _ j1, integral_finsetSum _ j3, integral_const_mul, hψ.2.2.2] at m
  --> m : ((nuclearRepulsion nuclei + e01) * 1 + ∑ i, ∫ (a : Config 13), vone (a i) * ψ a ^ 2) + ∑ i, ∫ (a : Config 13), … ≤ …
  simp only [integral_finsetSum _ (j2 _)] at m
  --> m : … + ∑ x, ∑ i < x, ∫ (a : Config 13), vtwo ![a x, a i] * ψ a ^ 2 ≤ …
  have b1 := sum_le_sum fun i (_ : i ∈ univ) => a1 i
  --> b1 : ∑ i, Q i ≤ ∑ i, ((∫ (x : Config 13), gradSqOf i ψ x) / 2 + ∫ (x : Fin 13 → Space), vone (x i) * ψ x ^ 2)
  have b2 : ∑ i, ∑ j ∈ Iio i, (S i j + S j i) ≤ ∑ i, ∑ j ∈ Iio i, 2 * ∫ x, vtwo ![x i, x j] * ψ x ^ 2 := sum_le_sum fun i _ => sum_le_sum fun j h => by
    --> i : Fin 13;  x✝ : i ∈ univ;  j : Fin 13;  h : j ∈ Iio i
    --> ⊢ S i j + S j i ≤ 2 * ∫ (x : Fin 13 → Space), vtwo ![x i, x j] * ψ x ^ 2
    have e (a b : Space) : vtwo ![a, b] = vtwo ![b, a] := by simp [vtwo, norm_sub_rev]
    have b := a2 j i (mem_Iio.1 h).ne
    --> b : S j i ≤ ∫ (x : Fin 13 → Space), vtwo ![x j, x i] * ψ x ^ 2
    simp only [fun x : Config 13 => e (x j) (x i)] at b; /-> b : S j i ≤ ∫ (x : Fin 13 → Space), vtwo ![x i, x j] * ψ x ^ 2 -/ linarith [a2 i j (mem_Iio.1 h).ne']
  rw [energy_eq wm T.trial, ← q3, ← r3]
  --> ⊢ nuclearRepulsion nuclei + e01 + ∑ i, Q i + (∑ i, ∑ j < i, (S i j + S j i)) / 2 ≤ ∑ i, (∫ (x : Config 13), gradSqOf i ψ x) / (2 * (molecule 13 7 nuclei).mass i) + ∫ (x : Fin 13 → Space), (molecule 13 7 nuclei).potential x * ψ x ^ 2
  simp only [← mul_sum] at b2; rw [sum_add_distrib] at b1
  --> b1 : ∑ i, Q i ≤ ∑ x, (∫ (x_1 : Config 13), gradSqOf x ψ x_1) / 2 + ∑ x, ∫ (x_1 : Fin 13 → Space), vone (x_1 x) * ψ x_1 ^ 2
  --> b2 : ∑ i, ∑ j < i, (S i j + S j i) ≤ 2 * ∑ i, ∑ i_1 < i, ∫ (x : Fin 13 → Space), vtwo ![x i, x i_1] * ψ x ^ 2
  simp only [show ∀ i, (molecule 13 7 nuclei).mass i = 1 from fun _ => rfl, mul_one]; /-> ⊢ … ≤ ∑ x, (∫ (x_1 : Config 13), gradSqOf x ψ x_1) / 2 + … -/ linarith
end Be
end
end

-- Module Cyl
def Cyl.Facts : Prop :=
  (∀ «m» : ℕ, «m» < (11 : ℕ) → (((Numerics.«sL» «m») ≤ (Numerics.«sT» «m»)) ∧ ((Numerics.«sT» «m») ≤ (Numerics.«sU» «m»)))) ∧
  (∀ «m» : ℕ, «m» < (11 : ℕ) → (∀ «i» : ℕ, «i» < (Numerics.«sU» «m») → (((«m» + ((100 : ℕ) * (((Numerics.«gd» «m» «i») + «m») % (2 : ℕ)))) ≤ … (the rest restates the numerics in Lean)
section
noncomputable section
namespace Be
open QM Finset MeasureTheory Numerics
open scoped RealInnerProductSpace
theorem lv_eq (A p c a i j k : ℕ) : lv A p c a i j k = lv_raw A p c a i j k := by
  refine ite_eq_right_iff.2 fun ⟨ha, hb, h0, h1, h2, h3, h4, hg⟩ => ?_
  --> x✝ : ((A * 50 + p) * 21 + c) * 682 + a < 2148300 ∧ (i * lv_s1 (((A * 50 + p) * 21 + c) * 682 + a) + j) * lv_s2 (((A * 50 + p) * 21 + c) * 682 + a) + k < lv_sz (((A * 50 + p) * 21 + c) * 682 + a) ∧ p < 50 ∧ c < 21 ∧ a < 682 ∧ j < lv_s1 (((A * 50 + p) * 21 + c) * 682 + a) ∧ k < lv_s2 (((A * 50 + p) * 21 + c) * 682 + a) ∧ i + j + k < lpn A p
  --> ha : ((A * 50 + p) * 21 + c) * 682 + a < 2148300
  --> hb : (i * lv_s1 (((A * 50 + p) * 21 + c) * 682 + a) + j) * lv_s2 (((A * 50 + p) * 21 + c) * 682 + a) + k < lv_sz (((A * 50 + p) * 21 + c) * 682 + a)
  --> h0 : p < 50;  h1 : c < 21;  h2 : a < 682;  h3 : j < lv_s1 (((A * 50 + p) * 21 + c) * 682 + a)
  --> h4 : k < lv_s2 (((A * 50 + p) * 21 + c) * 682 + a);  hg : i + j + k < lpn A p
  --> ⊢ lv_tab (lv_off (((A * 50 + p) * 21 + c) * 682 + a) + ((i * lv_s1 (((A * 50 + p) * 21 + c) * 682 + a) + j) * lv_s2 (((A * 50 + p) * 21 + c) * 682 + a) + k)) = lv_raw A p c a i j k
  simp only [lv_tab, find_eq lv_sz lv_off lv_find (fun _ => by rw [lv_off]; rfl) (fun _ _ _ => by rw [lv_find]) ha hb, Nat.add_sub_cancel_left, fdiv _ h0, fmod _ h0, fdiv _ h1, fmod _ h1, fdiv _ h2, fmod _ h2, fdiv _ h3, fmod _ h3, fdiv _ h4, fmod _ h4]
  --> ⊢ (if i + j + k < lpn A p then lv_raw A p c a i j k else 0) = lv_raw A p c a i j k
  exact if_pos hg
theorem oS_eq {m i j : ℕ} (ha : m < 11) (hb : i <  sU (m)) (hc : j < sU (m)) : oS_tab (oS_off m + i) j = oS m i j := by
  simp only [oS_tab, find_eq oS_sz oS_off oS_find (fun _ => by rw [oS_off]; rfl) (fun _ _ _ => by rw [oS_find]) ha hb, Nat.add_sub_cancel_left, if_pos hc]
theorem oH_eq {m i j : ℕ} (ha : m < 11) (hb : i <  sU (m)) (hc : j < sU (m)) : oH_tab (oH_off m + i) j = oH m i j := by
  simp only [oH_tab, find_eq oH_sz oH_off oH_find (fun _ => by rw [oH_off]; rfl) (fun _ _ _ => by rw [oH_find]) ha hb, Nat.add_sub_cancel_left, if_pos hc]
theorem Lb_eq {m i j : ℕ} (ha : m < 11) (hb : i <  sL (m)) (hc : j < sL (m)) : Lb_tab (Lb_off m + i) j = Lb m i j := by
  simp only [Lb_tab, find_eq Lb_sz Lb_off Lb_find (fun _ => by rw [Lb_off]; rfl) (fun _ _ _ => by rw [Lb_find]) ha hb, Nat.add_sub_cancel_left, if_pos hc]
theorem oLS_eq {m k i : ℕ} (ha : m < 11) (hb : k <  sU (m)) (hc : i < sL (m)) : oLS_tab (oLS_off m + k) i = oLS m k i := by
  simp only [oLS_tab, find_eq oLS_sz oLS_off oLS_find (fun _ => by rw [oLS_off]; rfl) (fun _ _ _ => by rw [oLS_find]) ha hb, Nat.add_sub_cancel_left, if_pos hc]
theorem oR1_eq {m k a : ℕ} (ha : m < 11) (hb : k <  sU (m)) (hc : a < sU (m)) : oR1_tab (oR1_off m + k) a = oR1 m k a := by
  simp only [oR1_tab, find_eq oR1_sz oR1_off oR1_find (fun _ => by rw [oR1_off]; rfl) (fun _ _ _ => by rw [oR1_find]) ha hb, Nat.add_sub_cancel_left, if_pos hc]
theorem oRR_eq {m k l : ℕ} (ha : m < 11) (hb : k <  sU (m)) (hc : l < sU (m)) : oRR_tab (oRR_off m + k) l = oRR m k l := by
  simp only [oRR_tab, find_eq oRR_sz oRR_off oRR_find (fun _ => by rw [oRR_off]; rfl) (fun _ _ _ => by rw [oRR_find]) ha hb, Nat.add_sub_cancel_left, if_pos hc]
theorem oN2_eq {m k l : ℕ} (ha : m < 11) (hb : k <  sU (m)) (hc : l < sU (m)) : oN2_tab (oN2_off m + k) l = oN2 m k l := by
  simp only [oN2_tab, find_eq oN2_sz oN2_off oN2_find (fun _ => by rw [oN2_off]; rfl) (fun _ _ _ => by rw [oN2_find]) ha hb, Nat.add_sub_cancel_left, if_pos hc]
theorem oU_eq {m a k : ℕ} (ha : m < 11) (hb : a <  sT (m)) (hc : k < sU (m)) : oU_tab (oU_off m + a) k = oU m a k := by
  simp only [oU_tab, find_eq oU_sz oU_off oU_find (fun _ => by rw [oU_off]; rfl) (fun _ _ _ => by rw [oU_find]) ha hb, Nat.add_sub_cancel_left, if_pos hc]
theorem oW1_eq {m a k : ℕ} (ha : m < 11) (hb : a <  sT (m)) (hc : k < sU (m)) : oW1_tab (oW1_off m + a) k = oW1 m a k := by
  simp only [oW1_tab, find_eq oW1_sz oW1_off oW1_find (fun _ => by rw [oW1_off]; rfl) (fun _ _ _ => by rw [oW1_find]) ha hb, Nat.add_sub_cancel_left, if_pos hc]
theorem oN1_eq {m a b : ℕ} (ha : m < 11) (hb : a <  sT (m)) (hc : b < sT (m)) : oN1_tab (oN1_off m + a) b = oN1 m a b := by
  simp only [oN1_tab, find_eq oN1_sz oN1_off oN1_find (fun _ => by rw [oN1_off]; rfl) (fun _ _ _ => by rw [oN1_find]) ha hb, Nat.add_sub_cancel_left, if_pos hc]
theorem NN_eq {m a b : ℕ} (ha : m < 11) (hb : a <  sT (m)) (hc : b < sT (m)) : NN_tab (NN_off m + a) b = NN m a b := by
  simp only [NN_tab, find_eq NN_sz NN_off NN_find (fun _ => by rw [NN_off]; rfl) (fun _ _ _ => by rw [NN_find]) ha hb, Nat.add_sub_cancel_left, if_pos hc]
theorem ndl_eq : ndl = dl := by ext i j; simp [ndl, dl]
theorem am_lt {c} (h : c < 21) : am c < 11 := by unfold am; /-> ⊢ (c + 1) / 2 < 11 -/ omega
def Mat (u v : ℕ → ℕ → V) (n k : ℕ → ℕ) (A : ℕ → ℕ → ℕ → ℝ) :=
  ∀ c < 21, ∀ b < 21, ∀ i < n (am c), ∀ j < k (am b), ip (u c i) (v b j) = dl c b * A (am c) i j
def SY (n : ℕ → ℕ) (y : ℕ → ℕ → ℝ) (u : ℕ → ℕ → V) : V := ∑ c ∈ range 21, lc (n (am c)) (y c) (u c)
section
variable {u u' v : ℕ → ℕ → V} {n k n' k' : ℕ → ℕ} {A A' : ℕ → ℕ → ℕ → ℝ}
theorem Mat.symm (h : Mat u v n k A) : Mat v u k n fun m j i => A m i j := fun c hc b hb i hi j hj => by
  --> ⊢ (ip (v c i)) (u b j) = dl c b * (fun m j i => A m i j) (am c) i j
  rw [ip_comm, h b hb c hc j hj i hi, dl_comm]; /-> ⊢ dl c b * A (am b) j i = dl c b * (fun m j i => A m i j) (am c) i j -/ by_cases e : c = b <;> simp [dl, e]
theorem Mat.add (h : Mat u v n k A) (g : Mat u' v n k A') : Mat (fun c i => u c i + u' c i) v n k fun m i j => A m i j + A' m i j := fun c hc b hb i hi j hj => by
  --> ⊢ (ip ((fun c i => u c i + u' c i) c i)) (v b j) = dl c b * (fun m i j => A m i j + A' m i j) (am c) i j
  simp only [map_add, LinearMap.add_apply, h c hc b hb i hi j hj, g c hc b hb i hi j hj, mul_add]
theorem Mat.smul (h : Mat u v n k A) (r : ℝ) : Mat (fun c i => r • u c i) v n k fun m i j => r * A m i j := fun c hc b hb i hi j hj => by
  --> ⊢ (ip ((fun c i => r • u c i) c i)) (v b j) = dl c b * (fun m i j => r * A m i j) (am c) i j
  simp only [map_smul, LinearMap.smul_apply, h c hc b hb i hi j hj, smul_eq_mul]; /-> ⊢ r * (dl c b * A (am c) i j) = dl c b * (r * A (am c) i j) -/ ring
theorem Mat.comb (h : Mat u v n k A) (n') {r : ℕ → ℕ} (hr : ∀ m < 11, r m ≤ n m) (C : ℕ → ℕ → ℕ → ℝ) :
    Mat (fun c a => lc (r (am c)) (C (am c) a) (u c)) v n' k fun m a j => ∑ i ∈ range (r m), C m a i * A m i j := fun c hc b hb a _ j hj => by
  --> ⊢ (ip ((fun c a => lc (r (am c)) (C (am c) a) (u c)) c a)) (v b j) = dl c b * (fun m a j => ∑ i ∈ range (r m), C m a i * A m i j) (am c) a j
  simp only [lc_left, mul_sum]; /-> ⊢ ∑ i ∈ range (r (am c)), C (am c) a i * (ip (u c i)) (v b j) = ∑ i ∈ range (r (am c)), dl c b * (C (am c) a i * A (am c) i j) -/ exact sc fun i hi => by rw [h c hc b hb i (hi.trans_le (hr _ (am_lt hc))) j hj]; /-> i : ℕ;  hi : i < r (am c)  ⊢ C (am c) a i * (dl c b * A (am c) i j) = dl c b * (C (am c) a i * A (am c) i j) -/ ring
theorem Mat.le (h : Mat u v n k A) (hn : ∀ m < 11, n' m ≤ n m) (hk : ∀ m < 11, k' m ≤ k m) : Mat u v n' k' A := fun c hc b hb i hi j hj =>
  h c hc b hb i (hi.trans_le (hn _ (am_lt hc))) j (hj.trans_le (hk _ (am_lt hb)))
theorem Mat.to (h : Mat u v n k A) (e : ∀ m < 11, ∀ i < n m, ∀ j < k m, A' m i j = A m i j) : Mat u v n k A' := fun c hc b hb i hi j hj => by
  --> ⊢ (ip (u c i)) (v b j) = dl c b * A' (am c) i j
  rw [h c hc b hb i hi j hj]; by_cases g : c = b
  --> g : c = b  ⊢ dl c b * A (am c) i j = dl c b * A' (am c) i j
  · subst g; /-> hb : c < 21;  hj : j < k (am c)  ⊢ dl c c * A (am c) i j = dl c c * A' (am c) i j -/ rw [e _ (am_lt hc) i hi j hj]
  --> g : ¬c = b  ⊢ dl c b * A (am c) i j = dl c b * A' (am c) i j
  · simp [dl, g]
theorem Mat.sym (h : Mat u u n n A) {m i j} (hm : m < 11) (hi : i < n m) (hj : j < n m) : A m i j = A m j i := by
  obtain ⟨c, hc, rfl⟩ : ∃ c < 21, am c = m := ⟨2 * m, by omega, by unfold am; /-> ⊢ (2 * m + 1) / 2 = m -/ omega⟩
  --> ⊢ A (am c) i j = A (am c) j i
  simpa [dl] using (h c hc c hc i hi j hj).symm.trans (h.symm c hc c hc i hi j hj)
theorem Mat.quad (h : Mat u v n n A) (y) : ip (SY n y u) (SY n y v) = ∑ c ∈ range 21, qf (n (am c)) (n (am c)) (A (am c)) (y c) (y c) := by
  rw [SY, map_sum, LinearMap.sum_apply]; refine sc fun c hc => ?_
  --> c : ℕ;  hc : c < 21
  --> ⊢ (ip (lc (n (am c)) (y c) (u c))) (SY n y v) = qf (n (am c)) (n (am c)) (A (am c)) (y c) (y c)
  rw [SY, map_sum, sum_eq_single_of_mem c (mem_range.2 hc)]
  --> ⊢ (ip (lc (n (am c)) (y c) (u c))) (lc (n (am c)) (y c) (v c)) = qf (n (am c)) (n (am c)) (A (am c)) (y c) (y c)
  · rw [lc_bil]; /-> ⊢ qf (n (am c)) (n (am c)) (fun i j => (ip (u c i)) (v c j)) (y c) (y c) = … -/ exact sc fun i hi => sc fun j hj => by simp [h c hc c hc i hi j hj, dl]
  --> ⊢ ∀ b ∈ range 21, b ≠ c → (ip (lc (n (am c)) (y c) (u c))) (lc (n (am b)) (y b) (v b)) = 0
  · intro b hb e; rw [lc_bil]; /-> b : ℕ;  hb : b ∈ range 21;  e : b ≠ c  ⊢ qf (n (am c)) (n (am b)) (fun i j => (ip (u c i)) (v b j)) (y c) (y b) = 0 -/ exact sz fun i hi => sz fun j hj => by simp [h c hc b (mem_range.1 hb) i hi j hj, dl, e.symm]
end
def cy (s d c z : ℕ) : V := lc (d + 1) (aR d c) fun j => pr s (d - j) j z
def XV (k c i : ℕ) : V := cy (gs (am c) i) (vd (am c) i k) c (vz (am c) i k)
def XX (c i : ℕ) : V := cy (gs (am c) i) (gd (am c) i) c (gz (am c) i)
theorem XX_eq : XX = XV 0 := by funext c i; /-> c i : ℕ  ⊢ XX c i = XV 0 c i -/ simp [XX, XV, vd, vz]
def Q4 (s : ℕ → ℕ) (x : ℕ → ℕ → ℝ) (A : ℕ → ℕ → ℕ → ℕ → ℝ) := ∑ c ∈ range 21, ∑ i ∈ range (s (am c)), ∑ b ∈ range 21, ∑ j ∈ range (s (am b)), x c i * A c i b j * x b j
theorem Q4_sum {s x n} {r : ℕ → ℝ} {A : ℕ → ℕ → ℕ → ℕ → ℕ → ℝ} (h : ∀ t < n, r t = Q4 s x (A t)) :
    ∑ t ∈ range n, r t = Q4 s x fun c i b j => ∑ t ∈ range n, A t c i b j := by
  rw [sc h]; simp only [Q4, mul_sum, sum_mul]
  --> ⊢ ∑ i ∈ range n, ∑ c ∈ range 21, ∑ i_1 ∈ range (s (am c)), ∑ b ∈ range 21, ∑ j ∈ range (s (am b)), x c i_1 * A i c i_1 b j * x b j = ∑ x_1 ∈ range 21, ∑ x_2 ∈ range (s (am x_1)), ∑ x_3 ∈ range 21, ∑ x_4 ∈ range (s (am x_3)), ∑ i ∈ range n, x x_1 x_2 * A i x_1 x_2 x_3 x_4 * x x_3 x_4
  iterate 3 (rw [sum_comm]; refine sc fun _ _ => ?_)
  --> x✝⁴ : x✝⁵ < 21;  x✝² : x✝³ < s (am x✝⁵);  x✝ : x✝¹ < 21
  --> ⊢ ∑ x_1 ∈ range n, ∑ j ∈ range (s (am x✝¹)), x x✝⁵ x✝³ * A x_1 x✝⁵ x✝³ x✝¹ j * x x✝¹ j = ∑ x_1 ∈ range (s (am x✝¹)), ∑ i ∈ range n, x x✝⁵ x✝³ * A i x✝⁵ x✝³ x✝¹ x_1 * x x✝¹ x_1
  exact sum_comm
theorem Q4_mul {s x r A} {w : ℝ} (h : r = Q4 s x A) : w * r = Q4 s x fun c i b j => w * A c i b j := by
  simp only [h, Q4, mul_sum]; /-> ⊢ ∑ x_1 ∈ range 21, ∑ x_2 ∈ range (s (am x_1)), ∑ x_3 ∈ range 21, ∑ i ∈ range (s (am x_3)), w * (x x_1 x_2 * A x_1 x_2 x_3 i * x x_3 i) = ∑ x_1 ∈ range 21, ∑ x_2 ∈ range (s (am x_1)), ∑ x_3 ∈ range 21, ∑ x_4 ∈ range (s (am x_3)), x x_1 x_2 * (w * A x_1 x_2 x_3 x_4) * x x_3 x_4 -/ exact sc fun _ _ => sc fun _ _ => sc fun _ _ => sc fun _ _ => by ring
theorem Q4_SY (l : V →ₗ[ℝ] ℝ) (s v w) : l (SY s v XX) * l (SY s w XX) = Q4 s (fun c i => l (XX c i)) fun c i b j => v c i * w b j := by
  simp only [SY, lc, map_sum, map_smul, smul_eq_mul, sum_mul]; simp only [mul_sum]
  --> ⊢ ∑ x ∈ range 21, ∑ x_1 ∈ range (s (am x)), ∑ x_2 ∈ range 21, ∑ i ∈ range (s (am x_2)), v x x_1 * l (XX x x_1) * (w x_2 i * l (XX x_2 i)) = …
  exact sc fun _ _ => sc fun _ _ => sc fun _ _ => sc fun _ _ => by ring
theorem SY_lc {s n w} {u : ℕ → V} {v : ℕ → ℕ → ℕ → ℝ} (h : ∀ i < n, u i = SY s (v i) XX) : lc n w u = SY s (fun c a => ∑ i ∈ range n, w i * v i c a) XX := by
  rw [lc_congr' h]; simp only [SY, lc, smul_sum, sum_smul, smul_smul]; rw [sum_comm]; /-> ⊢ ∑ y ∈ range 21, ∑ x ∈ range n, ∑ x_1 ∈ range (s (am y)), (w x * v x y x_1) • XX y x_1 = ∑ c ∈ range 21, ∑ x ∈ range (s (am c)), ∑ i ∈ range n, (w i * v i c x) • XX c x -/ exact sc fun _ _ => sum_comm
section
variable (F : Cyl.Facts) (G : Prim.Facts)
def vw (w : ℕ) : V →ₗ[ℝ] V →ₗ[ℝ] ℝ := wf (fun p => vpot p ^ w) ((tvpot G).pow w).weight
def HX (c i : ℕ) : V := (lc 5 (lco (am c) i) fun k => XV k c i) + Mul vpot (tvpot G) (XV 0 c i)
theorem vw_zero (f g) : ip f g = vw G 0 f g := by simp [vw, wf_apply, ip_apply]
theorem vw_l (w f g) : vw G w (Mul vpot (tvpot G) f) g = vw G (w + 1) f g := by simp only [vw, wf_apply, Mul_f]; congr 1; ext; /-> x✝ : Space  ⊢ vpot x✝ ^ w * (vpot x✝ * TV.f f x✝ * TV.f g x✝) = vpot x✝ ^ (w + 1) * (TV.f f x✝ * TV.f g x✝) -/ ring
theorem vw_r (w f g) : vw G w f (Mul vpot (tvpot G) g) = vw G (w + 1) f g := by simp only [vw, wf_apply, Mul_f]; congr 1; ext; /-> x✝ : Space  ⊢ vpot x✝ ^ w * (TV.f f x✝ * (vpot x✝ * TV.f g x✝)) = vpot x✝ ^ (w + 1) * (TV.f f x✝ * TV.f g x✝) -/ ring
include F
theorem cI_eq {w c b i j} (hw : w < 3) (hc : c < 21) (hb : b < 21) (hi : i < sU (am c)) (hj : j < sU (am b)) (k l) :
    vw G w (XV k c i) (XV l b j) = dl c b * cI w (am c) i k j l := by
  have e (s d z u e y) : vw G w (cy s d c z) (cy u e b y) = ang d c e b * zsym w s u ((d + e) / 2) z y := by
    simp only [cy, lc_bil, qf, ang, sum_mul]
    --> ⊢ ∑ x ∈ range (d + 1), ∑ x_1 ∈ range (e + 1), aR d c x * ((vw G w) (pr s (d - x) x z)) (pr u (e - x_1) x_1 y) * aR e b x_1 = ∑ x ∈ range (d + 1), ∑ i ∈ range (e + 1), aR d c x * (ddf (d - x + (e - i)) * ddf (x + i)) * aR e b i * zsym w s u ((d + e) / 2) z y
    refine sc fun j hj => sc fun k hk => ?_
    --> hj✝ : j✝ < sU (am b);  hj : j < d + 1;  hk : k < e + 1
    --> ⊢ aR d c j * ((vw G w) (pr s (d - j) j z)) (pr u (e - k) k y) * aR e b k = aR d c j * (ddf (d - j + (e - k)) * ddf (j + k)) * aR e b k * zsym w s u ((d + e) / 2) z y
    rw [vw, wf_apply, prim_int G hw, show d - j + j + (e - k + k) = d + e by omega]; /-> ⊢ aR d c j * (ddf (d - j + (e - k)) * ddf (j + k) * zsym w s u ((d + e) / 2) z y) * aR e b k = … -/ ring
  have v {c i} (hc : c < 21) (hi : i < sU (am c)) (k) : vd (am c) i k < 13 := by
    have := (F.2.1 _ (am_lt hc) i hi).2; unfold vd; /-> this : gd (am c) i < 11  ⊢ (if k = 1 then gd (am c) i + 2 else if k = 3 then gd (am c) i - 2 else gd (am c) i) < 13 -/ split_ifs <;> omega
  rw [XV, XV, e, F.2.2.1 _ (v hc hi k) c hc _ (v hb hj l) b hb, ndl_eq, cI]; /-> ⊢ dl c b * af (am c) (vd (am c) i k) (vd (am b) j l) * zsym w (gs (am c) i) (gs (am b) j) ((vd (am c) i k + vd (am b) j l) / 2) (vz (am c) i k) (vz (am b) j l) = dl c b * (af (am c) (vd (am c) i k) (vd (am c) j l) * zsym w (gs (am c) i) (gs (am c) j) ((vd (am c) i k + vd (am c) j l) / 2) (vz (am c) i k) (vz (am c) j l)) -/ by_cases g : c = b <;> simp [dl, g]
theorem hI_eq {w c b i j} (hw : w < 2) (hc : c < 21) (hb : b < 21) (hi : i < sU (am c)) (hj : j < sU (am b)) (l) :
    vw G w (HX G c i) (XV l b j) = dl c b * hI w (am c) i j l := by
  simp only [HX, map_add, LinearMap.add_apply, lc_left, vw_l, cI_eq F G (w := w) (by omega) hc hb hi hj, cI_eq F G (w := w + 1) (by omega) hc hb hi hj,
    hI, mul_add, mul_sum, mul_left_comm (dl c b)]
theorem HX_eq {c i} (hc : c < 21) (hi : i < sU (am c)) (f) : ip (HX G c i) f = 0.9999964 * kin (XX c i) f + vw G 1 (XX c i) f := by
  obtain ⟨h1, h2⟩ := F.2.1 _ (am_lt hc) i hi
  --> h1 : am c + 100 * ((gd (am c) i + am c) % 2) ≤ gd (am c) i;  h2 : gd (am c) i < 11
  obtain ⟨u, v⟩ := (F.2.2.2.1 _ h2 c hc).resolve_left (by omega)
  --> u : ∀ i_1 < gd (am c) i + 2 + 1, ((∑ j ∈ range (gd (am c) i + 1), if j = i_1 then aR (gd (am c) i) c j else 0) + ∑ j ∈ range (gd (am c) i + 1), if j + 2 = i_1 then aR (gd (am c) i) c j else 0) = aR (gd (am c) i + 2) c i_1
  --> v : ∀ i_1 < gd (am c) i - 2 + 1, ((∑ j ∈ range (gd (am c) i + 1), if j = i_1 then aR (gd (am c) i) c j * (↑(gd (am c) i - j) * (↑(gd (am c) i - j) - 1)) else 0) + ∑ j ∈ range (gd (am c) i + 1), if j - 2 = i_1 then aR (gd (am c) i) c j * (↑j * (↑j - 1)) else 0) = (↑(gd (am c) i) ^ 2 - ↑(am c) ^ 2) * aR (gd (am c) i - 2) c i_1
  rw [HX, map_add, LinearMap.add_apply, vw_zero G (Mul _ _ _), vw_l, ← XX_eq, add_left_inj, lc_left]
  --> ⊢ ∑ i_1 ∈ range 5, lco (am c) i i_1 * (ip (XV i_1 c i)) f = 0.9999964 * (kin (XX c i)) f
  simp only [XX, XV, lco, vd, vz]
  generalize gd (am c) i = d at *; generalize gs (am c) i = s; generalize gz (am c) i = z
  --> d : ℕ;  h1 : am c + 100 * ((d + am c) % 2) ≤ d;  h2 : d < 11
  --> u : ∀ i < d + 2 + 1, ((∑ j ∈ range (d + 1), if j = i then aR d c j else 0) + ∑ j ∈ range (d + 1), if j + 2 = i then aR d c j else 0) = aR (d + 2) c i
  --> v : ∀ i < d - 2 + 1, ((∑ j ∈ range (d + 1), if j = i then aR d c j * (↑(d - j) * (↑(d - j) - 1)) else 0) + ∑ j ∈ range (d + 1), if j - 2 = i then aR d c j * (↑j * (↑j - 1)) else 0) = (↑d ^ 2 - ↑(am c) ^ 2) * aR (d - 2) c i
  --> s z : ℕ
  --> ⊢ ∑ i ∈ range 5, (-0.4999982 * if i = 0 then -2 * sx s * (2 * ↑(d + z) + 3) else if i < 3 then 4 * sx s ^ 2 else if i = 3 then ↑d ^ 2 - ↑(am c) ^ 2 else ↑z * (↑z - 1)) * (ip (cy s (if i = 1 then d + 2 else if i = 3 then d - 2 else d) c (if i = 2 then z + 2 else if i = 4 then z - 2 else z))) f = 0.9999964 * (kin (cy s d c z)) f
  have a : cy s (d + 2) c z = (lc (d + 1) (aR d c) fun j => pr s (d - j + 2) j z) + lc (d + 1) (aR d c) fun j => pr s (d - j) (j + 2) z := by
    rw [lc_push (d + 1) (d + 2 + 1) _ (fun j => j) _ (fun j => pr s (d + 2 - j) j z) fun j hj => .inr ⟨by omega, by congr 1; /-> j : ℕ;  hj : j < d + 1  ⊢ d - j + 2 = d + 2 - j -/ omega⟩,
      lc_push (d + 1) (d + 2 + 1) _ (fun j => j + 2) _ (fun j => pr s (d + 2 - j) j z) fun j hj => .inr ⟨by omega, by congr 1; omega⟩, lc_add]
    --> ⊢ cy s (d + 2) c z = lc (d + 2 + 1) (fun i => (∑ j ∈ range (d + 1), if j = i then aR d c j else 0) + ∑ j ∈ range (d + 1), if j + 2 = i then aR d c j else 0) fun j => pr s (d + 2 - j) j z
    exact (lc_congr u).symm
  have b : ((d : ℝ) ^ 2 - (am c : ℝ) ^ 2) • cy s (d - 2) c z = (lc (d + 1) (fun j => aR d c j * (((d - j : ℕ) : ℝ) * (((d - j : ℕ) : ℝ) - 1))) fun j => pr s (d - j - 2) j z) +
      lc (d + 1) (fun j => aR d c j * (j * (j - 1))) fun j => pr s (d - j) (j - 2) z := by
    have t (n : ℕ) (r : ℝ) : r * (n * (n - 1)) = 0 ∨ 2 ≤ n := by rcases n with _ | _ | n <;> simp
    rw [lc_push (d + 1) (d - 2 + 1) (fun j => aR d c j * (((d - j : ℕ) : ℝ) * (((d - j : ℕ) : ℝ) - 1))) (fun j => j) (fun j => pr s (d - j - 2) j z) (fun j => pr s (d - 2 - j) j z) fun j hj => (t (d - j) _).imp_right fun h => ⟨by omega, by congr 1; /-> j : ℕ;  hj : j < d + 1;  h : 2 ≤ d - j  ⊢ d - j - 2 = d - 2 - j -/ omega⟩,
      lc_push (d + 1) (d - 2 + 1) (fun j => aR d c j * (j * (j - 1))) (fun j => j - 2) (fun j => pr s (d - j) (j - 2) z) (fun j => pr s (d - 2 - j) j z) fun j hj => (t j _).imp_right fun h => ⟨by omega, by congr 1; omega⟩, lc_add, lc_congr v]
    --> ⊢ … = lc (d - 2 + 1) (fun i => (↑d ^ 2 - ↑(am c) ^ 2) * aR (d - 2) c i) fun j => pr s (d - 2 - j) j z
    simp only [cy, lc, smul_sum, smul_smul]
  have k : kin (cy s d c z) f = -1 / 2 * (-2 * sx s * (2 * (d + z) + 3) * ip (cy s d c z) f + 4 * sx s ^ 2 * ip (cy s (d + 2) c z) f + 4 * sx s ^ 2 * ip (cy s d c (z + 2)) f +
      ip (((d : ℝ) ^ 2 - (am c : ℝ) ^ 2) • cy s (d - 2) c z) f + z * (z - 1) * ip (cy s d c (z - 2)) f) := by
    rw [a, b]; simp only [cy, map_add, LinearMap.add_apply, lc_left, mul_sum, ← sum_add_distrib]
    refine sc fun j hj => ?_
    --> j : ℕ;  hj : j < d + 1  ⊢ (long)
    simp only [kin_pr, Lpr, show d - j + j = d by omega, map_add, map_smul, LinearMap.add_apply, LinearMap.smul_apply, smul_eq_mul, Nat.cast_add]; ring
  rw [k]; simp [sum_range_succ]; ring
theorem matS (G : Prim.Facts) : Mat XX XX sU sU fun m i j => oS_tab (oS_off m + i) j :=
  Mat.to (A := oS) (fun c hc b hb i hi j hj => by rw [vw_zero G, XX_eq, cI_eq F G (by omega) hc hb hi hj, oS]) fun _ a _ b _ c => oS_eq a b c
theorem mode_eq {A p i j k} (hA : A < 3) (hp : p < 50) (h : i + j + k < lpn A p) : mode A p i j k = SY sL (fun c a => lv A p c a i j k) XX := by
  simp only [lv_eq, lv_raw]
  --> ⊢ mode A p i j k = SY sL (fun c a => ∑ x ∈ range (i + 1), osc A p i x * ∑ y ∈ range (j + 1), osc A p j y * ∑ z ∈ range (k + 1), osc A p k z * cv (lps A p) x y z c a) XX
  refine SY_lc fun x hx => SY_lc fun y hy => SY_lc fun z hz => ?_
  --> x : ℕ;  hx : x < i + 1;  y : ℕ;  hy : y < j + 1;  z : ℕ;  hz : z < k + 1
  --> ⊢ pr (lps A p) x y z = SY sL (cv (lps A p) x y z) XX
  obtain ⟨a, b⟩ := F.2.2.2.2.2.1 A hA p hp x (by omega) y (by omega) z (by omega)
  --> a : x + y < 11
  --> b : ∀ c < 21, aT (x + y) y c = 0 ∨ look (am c) (lps A p) (x + y) z < sL (am c) ∧ gs (am c) (look (am c) (lps A p) (x + y) z) = lps A p ∧ gd (am c) (look (am c) (lps A p) (x + y) z) = x + y ∧ gz (am c) (look (am c) (lps A p) (x + y) z) = z
  have e : pr (lps A p) x y z = lc 21 (aT (x + y) y) fun c => cy (lps A p) (x + y) c z := by
    simp only [cy]; /-> ⊢ pr (lps A p) x y z = lc 21 (aT (x + y) y) fun c => lc (x + y + 1) (aR (x + y) c) fun j => pr (lps A p) (x + y - j) j z -/ rw [lc_lc, lc_congr (F.2.2.2.2.1 _ a y (by omega)), ndl_eq, lc_dl (by omega), Nat.add_sub_cancel]
  rw [e]; refine sum_congr rfl fun c hc => ?_
  --> c : ℕ;  hc : c ∈ range 21
  --> ⊢ aT (x + y) y c • (fun c => cy (lps A p) (x + y) c z) c = lc (sL (am c)) (cv (lps A p) x y z c) (XX c)
  rcases b c (mem_range.1 hc) with b | ⟨b1, b2, b3, b4⟩
  --> b : aT (x + y) y c = 0
  · simp [lc, cv, b]
  --> b1 : look (am c) (lps A p) (x + y) z < sL (am c)
  --> b2 : gs (am c) (look (am c) (lps A p) (x + y) z) = lps A p
  --> b3 : gd (am c) (look (am c) (lps A p) (x + y) z) = x + y
  --> b4 : gz (am c) (look (am c) (lps A p) (x + y) z) = z
  · rw [lc, sum_eq_single_of_mem _ (mem_range.2 b1) fun i _ h => by simp [cv, h.symm]]; /-> ⊢ … = cv (lps A p) x y z c (look (am c) (lps A p) (x + y) z) • XX c (look (am c) (lps A p) (x + y) z) -/ simp [cv, XX, b2, b3, b4]
theorem Lam_le (l : V →ₗ[ℝ] ℝ) : LamF l ≤ ∑ c ∈ range 21, pg (ov l) (sL (am c)) (Lbv (am c)) (XX c) := by
  have e : LamF l = Q4 sL (fun c i => l (XX c i)) fun c a b e => ∑ A ∈ range 3, ∑ p ∈ range 50, LamP A p fun i j k => lv A p c a i j k * lv A p b e i j k := by
    unfold LamF LamP
    --> ⊢ ∑ A ∈ range 3, ∑ p ∈ range 50, ∑ i ∈ range (lpn A p), ∑ j ∈ range (lpn A p - i), ∑ k ∈ range (lpn A p - i - j), lwt A p (i + j + k) * (fun i j k => l (mode A p i j k) ^ 2) i j k = Q4 sL (fun c i => l (XX c i)) fun c a b e => ∑ A ∈ range 3, ∑ p ∈ range 50, ∑ i ∈ range (lpn A p), ∑ j ∈ range (lpn A p - i), ∑ k ∈ range (lpn A p - i - j), lwt A p (i + j + k) * (fun i j k => lv A p c a i j k * lv A p b e i j k) i j k
    refine Q4_sum fun A hA => Q4_sum fun p hp => Q4_sum fun i hi => Q4_sum fun j hj => Q4_sum fun k hk => Q4_mul ?_
    --> A : ℕ;  hA : A < 3;  p : ℕ;  hp : p < 50;  i : ℕ;  hi : i < lpn A p;  j : ℕ;  hj : j < lpn A p - i
    --> k : ℕ;  hk : k < lpn A p - i - j  ⊢ … = Q4 sL (fun c i => l (XX c i)) fun c a b e => …
    simp only; /-> ⊢ l (mode A p i j k) ^ 2 = Q4 sL (fun c i => l (XX c i)) fun c a b e => lv A p c a i j k * lv A p b e i j k -/ rw [sq, mode_eq F hA hp (by omega), Q4_SY]
  have z {A p c a} (h : gs (am c) a ≠ lps A p) (i j k) : lv A p c a i j k = 0 := by simp [lv_eq, lv_raw, cv, h]
  have t (c a b e) : (∑ A ∈ range 3, ∑ p ∈ range 50, LamP A p fun i j k => lv A p c a i j k * lv A p b e i j k) = Lt c a b e := by
    rw [Lt]; split_ifs with h
    --> h : gs (am c) a = gs (am b) e
    --> ⊢ … = ∑ A ∈ range 3, ∑ p ∈ range 50, if gs (am c) a = lps A p then ∑ i ∈ range (lpn A p), ∑ j ∈ range (lpn A p - i), ∑ k ∈ range (lpn A p - i - j), lwt A p (i + j + k) * (lv A p c a i j k * lv A p b e i j k) else 0
    · refine sc fun A _ => sc fun p _ => ?_
      --> A : ℕ;  x✝¹ : A < 3;  p : ℕ;  x✝ : p < 50  ⊢ (LamP A p …) = …
      split_ifs with g
      --> g : gs (am c) a = lps A p
      --> ⊢ (LamP A p fun i j k => lv A p c a i j k * lv A p b e i j k) = ∑ i ∈ range (lpn A p), ∑ j ∈ range (lpn A p - i), ∑ k ∈ range (lpn A p - i - j), lwt A p (i + j + k) * (lv A p c a i j k * lv A p b e i j k)
      · rfl
      --> g : ¬gs (am c) a = lps A p  ⊢ (LamP A p fun i j k => lv A p c a i j k * lv A p b e i j k) = 0
      · simp [LamP, z g]
    --> h : ¬gs (am c) a = gs (am b) e
    --> ⊢ (∑ A ∈ range 3, ∑ p ∈ range 50, LamP A p fun i j k => lv A p c a i j k * lv A p b e i j k) = 0
    · refine sz fun A _ => sz fun p _ => ?_
      --> A : ℕ;  x✝¹ : A < 3;  p : ℕ;  x✝ : p < 50
      --> ⊢ (LamP A p fun i j k => lv A p c a i j k * lv A p b e i j k) = 0
      by_cases g : gs (am c) a = lps A p
      --> g : gs (am c) a = lps A p
      · simp [LamP, z (g ▸ Ne.symm h)]
      --> g : ¬gs (am c) a = lps A p
      · simp [LamP, z g]
  simp only [t] at e; rw [e]
  --> e : LamF l = Q4 sL (fun c i => l (XX c i)) fun c a b e => Lt c a b e
  --> ⊢ (Q4 sL (fun c i => l (XX c i)) fun c a b e => Lt c a b e) ≤ …
  refine (dom (N := 5000) (B := fun c i j => Lbv (am c) i j - dl i j * ((5000 : ℕ) * dw (am c) i ^ 2)) (w := fun c => dw (am c)) (fun c => sL (am c))
    ((sum_le_sum fun c hc => (F.1 _ (am_lt (mem_range.1 hc))).1).trans F.2.2.2.2.2.2.1.1) (by simpa only [ndl_eq, Nat.cast_ofNat] using F.2.2.2.2.2.2.2.1) _).trans ?_
  --> ⊢ (∑ c ∈ range 21, qf (sL (am c)) (sL (am c)) (fun i j => Lbv (am c) i j - dl i j * (↑5000 * dw (am c) i ^ 2) + dl i j * (↑5000 * dw (am c) i ^ 2)) (fun i => l (XX c i)) fun i => l (XX c i)) ≤ …
  simp only [sub_add_cancel, pg_ov, le_refl]
theorem one_core (G : Prim.Facts) (pos : ∀ f, 0 ≤ hform f + LamF (ip f)) (f : V) (y) :
    2 * ip f (SY sT y XX) - ∑ c ∈ range 21, qf (sT (am c)) (sT (am c)) (NNv (am c)) (y c) (y c) ≤
      hform f + odel * ip f f + ∑ c ∈ range 21, pg (ov (ip f)) (sL (am c)) (Lbv (am c)) (XX c) := by
  obtain ⟨K, hK⟩ : ∃ K : V →ₗ[ℝ] V →ₗ[ℝ] ℝ, ∀ g f, K g f = 0.9999964 * kin g f + vw G 1 g f +
      ∑ c ∈ range 21, ∑ i ∈ range (sL (am c)), ∑ j ∈ range (sL (am c)), Lbv (am c) i j * (ip g (XX c j) * ip f (XX c i)) :=
    ⟨(0.9999964 : ℝ) • kin + vw G 1 + ∑ c ∈ range 21, ∑ i ∈ range (sL (am c)), ∑ j ∈ range (sL (am c)),
      Lbv (am c) i j • (LinearMap.mul ℝ ℝ).compl₁₂ (ip.flip (XX c j)) (ip.flip (XX c i)), fun _ _ => by simp⟩
  have K0 (f) : K f f = hform f + ∑ c ∈ range 21, pg (ov (ip f)) (sL (am c)) (Lbv (am c)) (XX c) := by
    rw [hK]; /-> ⊢ 0.9999964 * (kin f) f + ((vw G 1) f) f + ∑ c ∈ range 21, ∑ i ∈ range (sL (am c)), ∑ j ∈ range (sL (am c)), Lbv (am c) i j * ((ip f) (XX c j) * (ip f) (XX c i)) = … -/ exact congrArg₂ _ (by simp [hform, vw, wf_apply]) (sc fun _ _ => sc fun _ _ => sc fun _ _ => by rw [ov_apply]; /-> x✝⁵ : ℕ;  x✝⁴ : x✝⁵ < 21;  x✝³ : ℕ;  x✝² : x✝³ < sL (am x✝⁵);  x✝¹ : ℕ;  x✝ : x✝¹ < sL (am x✝⁵)  ⊢ Lbv (am x✝⁵) x✝³ x✝¹ * ((ip f) (XX x✝⁵ x✝¹) * (ip f) (XX x✝⁵ x✝³)) = Lbv (am x✝⁵) x✝³ x✝¹ * ((ip f) (XX x✝⁵ x✝³) * (ip f) (XX x✝⁵ x✝¹)) -/ ring)
  have K1 (f g) : K f g = K g f := by
    rw [hK, hK, kin_comm, vw, wf_comm]; refine congrArg _ (sc fun c hc => sum_comm.trans (sc fun i hi => sc fun j hj => ?_))
    --> c : ℕ;  hc : c < 21;  i : ℕ;  hi : i < sL (am c);  j : ℕ;  hj : j < sL (am c)
    --> ⊢ Lbv (am c) j i * ((ip f) (XX c i) * (ip g) (XX c j)) = Lbv (am c) i j * ((ip g) (XX c j) * (ip f) (XX c i))
    rw [Lbv, Lbv, Lb_eq (am_lt hc) hi hj, Lb_eq (am_lt hc) hj hi, Lb, Lb, max_comm, min_comm, ndl_eq, dl_comm, mul_comm (ip f _)]
    --> ⊢ (Lt (2 * am c) (max i j) (2 * am c) (min i j) + dl i j * (5000 * dw (am c) j ^ 2)) * ((ip g) (XX c j) * (ip f) (XX c i)) = (Lt (2 * am c) (max i j) (2 * am c) (min i j) + dl i j * (5000 * dw (am c) i ^ 2)) * ((ip g) (XX c j) * (ip f) (XX c i))
    by_cases e : i = j <;> simp [dl, e]
  have S := matS F G
  --> S : Mat XX XX sU sU fun m i j => oS_tab (oS_off m + i) j
  have TU (m h) := (F.1 m h).2
  --> TU : ∀ m < 11, sT m ≤ sU m
  have LU (m h) := (F.1 m h).1.trans (TU m h)
  --> LU : ∀ m < 11, sL m ≤ sU m
  let LS := fun m k i => oLS_tab (oLS_off m + k) i
  let U := fun m k i => oU_tab (oU_off m + k) i
  let KX := fun c k => HX G c k + lc (sL (am c)) (LS (am c) k) (XX c)
  have K2 {c k} (hc : c < 21) (hk : k < sU (am c)) (f) : K (XX c k) f = ip (KX c k) f := by
    simp only [KX]; rw [hK, map_add, LinearMap.add_apply, HX_eq F G hc hk, lc_left, add_right_inj, sum_eq_single_of_mem c (mem_range.2 hc)]
    --> ⊢ ∑ i ∈ range (sL (am c)), ∑ j ∈ range (sL (am c)), Lbv (am c) i j * ((ip (XX c k)) (XX c j) * (ip f) (XX c i)) = ∑ i ∈ range (sL (am c)), LS (am c) k i * (ip (XX c i)) f
    · refine sc fun i hi => ?_
      --> i : ℕ;  hi : i < sL (am c)  ⊢ … = LS (am c) k i * (ip (XX c i)) f
      simp only [LS]; rw [oLS_eq (am_lt hc) hk hi, oLS, sum_mul]
      --> ⊢ … = ∑ i_1 ∈ range (sL (am c)), Lb_tab (Lb_off (am c) + i) i_1 * oS_tab (oS_off (am c) + k) i_1 * (ip (XX c i)) f
      exact sc fun j hj => by simp [S c hc c hc k hk j (hj.trans_le (LU _ (am_lt hc))), dl, Lbv, ip_comm f, mul_assoc]
    --> ⊢ ∀ b ∈ range 21, b ≠ c → ∑ i ∈ range (sL (am b)), ∑ j ∈ range (sL (am b)), Lbv (am b) i j * ((ip (XX c k)) (XX b j) * (ip f) (XX b i)) = 0
    · exact fun b hb e => sz fun i _ => sz fun j hj => by simp [S c hc b (mem_range.1 hb) k hk j (hj.trans_le (LU _ (am_lt (mem_range.1 hb)))), dl, e.symm]
  have H : Mat (HX G) XX sU sU fun m i j => oH_tab (oH_off m + i) j :=
    Mat.to (A := oH) (fun c hc b hb i hi j hj => by rw [vw_zero G, XX_eq, hI_eq F G (by omega) hc hb hi hj, oH]) fun _ a _ b _ c => oH_eq a b c
  have HH : Mat (HX G) (HX G) sU sU fun m k l => ∑ t ∈ range 5, lco m l t * hI 0 m k l t + hI 1 m k l 0 := fun c hc b hb i hi j hj => by
    --> c : ℕ;  hc : c < 21;  b : ℕ;  hb : b < 21;  i : ℕ;  hi : i < sU (am c);  j : ℕ;  hj : j < sU (am b)
    --> ⊢ (ip (HX G c i)) (HX G b j) = dl c b * (fun m k l => ∑ t ∈ range 5, lco m l t * hI 0 m k l t + hI 1 m k l 0) (am c) i j
    rw [vw_zero G, HX.eq_1 G b, map_add, lc_right, vw_r]
    --> ⊢ ∑ i_1 ∈ range 5, lco (am b) j i_1 * ((vw G 0) (HX G c i)) (XV i_1 b j) + ((vw G (0 + 1)) (HX G c i)) (XV 0 b j) = …
    simp only [hI_eq F G (w := 0) (by omega) hc hb hi hj, hI_eq F G (w := 0 + 1) (by omega) hc hb hi hj]
    --> ⊢ ∑ x ∈ range 5, lco (am b) j x * (dl c b * hI 0 (am c) i j x) + dl c b * hI (0 + 1) (am c) i j 0 = dl c b * (∑ t ∈ range 5, lco (am c) j t * hI 0 (am c) i j t + hI 1 (am c) i j 0)
    by_cases e : c = b <;> simp [dl, e]
  have R1 : Mat KX XX sU sU fun m i j => oR1_tab (oR1_off m + i) j := (H.add (S.symm.comb sU LU LS)).to fun _ a _ b _ c => oR1_eq a b c
  have RR : Mat KX KX sU sU oRf := (HH.symm.add (H.symm.comb sU LU LS)).symm.add (R1.symm.comb sU LU LS)
  have N2 := (R1.symm.add (RR.smul (1 / odel))).to (A' := fun m l k => oN2_tab (oN2_off m + k) l) fun m a l b k c => by
    --> m : ℕ;  a : m < 11;  l : ℕ;  b : l < sU m;  k : ℕ;  c : k < sU m
    --> ⊢ oN2_tab (oN2_off m + k) l = oR1_tab (oR1_off m + k) l + 1 / odel * oRf m l k
    rw [oN2_eq a c b, oN2, oRR_eq a b c, oRR_eq a c b, oRR, oRR, RR.sym a c b]; /-> ⊢ (oR1_tab (oR1_off m + k) l + 1 / odel * if l ≤ k then if l ≤ k then oRf m l k else 0 else if k ≤ l then oRf m l k else 0) = … -/ split_ifs <;> first | omega | rfl
  --> N2 : Mat (fun c i => XX c i + (1 / odel) • KX c i) KX sU sU fun m l k => oN2_tab (oN2_off m + k) l
  have W1 := ((N2.comb sT (fun _ _ => le_rfl) U).add ((R1.symm.le TU fun _ _ => le_rfl).smul (-2 / odel))).to (A' := fun m a k => oW1_tab (oW1_off m + a) k) fun m a l b k c => by
    --> m : ℕ;  a : m < 11;  l : ℕ;  b : l < sT m;  k : ℕ;  c : k < sU m
    --> ⊢ oW1_tab (oW1_off m + l) k = ∑ i ∈ range (sU m), U m l i * oN2_tab (oN2_off m + k) i + -2 / odel * oR1_tab (oR1_off m + k) l
    rw [oW1_eq a b c, oW1]
  --> W1 : Mat (fun c i => (lc (sU (am c)) (U (am c) i) fun i => XX c i + (1 / odel) • KX c i) + (-2 / odel) • XX c i) KX sT sU fun m a k => oW1_tab (oW1_off m + a) k
  have N1 := ((W1.symm.comb sT (fun _ _ => le_rfl) U).to (A' := fun m a k => oN1_tab (oN1_off m + a) k) fun _ a _ b _ c => oN1_eq a b c).quad y
  --> N1 : (ip (SY sT y fun c a => lc (sU (am c)) (U (am c) a) (KX c))) (SY sT y fun c i => (lc (sU (am c)) (U (am c) i) fun i => XX c i + (1 / odel) • KX c i) + (-2 / odel) • XX c i) = ∑ c ∈ range 21, qf (sT (am c)) (sT (am c)) (fun a k => oN1_tab (oN1_off (am c) + a) k) (y c) (y c)
  have S1 := (S.le TU TU).quad y
  --> S1 : (ip (SY sT y XX)) (SY sT y XX) = ∑ c ∈ range 21, qf (sT (am c)) (sT (am c)) (fun i j => oS_tab (oS_off (am c) + i) j) (y c) (y c)
  have K3 (f) : K (SY sT y fun c a => lc (sU (am c)) (U (am c) a) (XX c)) f = ip (SY sT y fun c a => lc (sU (am c)) (U (am c) a) (KX c)) f := by
    simp only [SY, map_sum, LinearMap.sum_apply, lc_left]
    --> ⊢ ∑ x ∈ range 21, ∑ x_1 ∈ range (sT (am x)), y x x_1 * ∑ i ∈ range (sU (am x)), U (am x) x_1 i * (K (XX x i)) f = ∑ x ∈ range 21, ∑ x_1 ∈ range (sT (am x)), y x x_1 * ∑ i ∈ range (sU (am x)), U (am x) x_1 i * (ip (KX x i)) f
    exact sc fun c hc => sc fun _ _ => congrArg _ (sc fun k hk => by rw [K2 hc hk])
  clear_value KX
  have w : (SY sT y fun c a => (lc (sU (am c)) (U (am c) a) fun i => XX c i + (1 / odel) • KX c i) + (-2 / odel) • XX c a) =
      (SY sT y fun c a => lc (sU (am c)) (U (am c) a) (XX c)) + (1 / odel) • (SY sT y fun c a => lc (sU (am c)) (U (am c) a) (KX c)) + (-2 / odel) • SY sT y XX := by
    simp only [SY, lc, smul_add, sum_add_distrib, smul_sum, smul_comm (1 / odel), smul_comm (-2 / odel)]
  rw [w] at N1; clear w
  --> N1 : … (((SY sT y fun c a => lc (sU (am c)) (U (am c) a) (XX c)) + (1 / odel) • SY sT y fun c a => lc (sU (am c)) (U (am c) a) (KX c)) + (-2 / odel) • SY sT y XX) = …
  generalize (SY sT y fun c a => lc (sU (am c)) (U (am c) a) (XX c)) = g at *
  --> g : V;  N1 : … ((g + …) + (-2 / odel) • SY sT y XX) = …
  --> K3 : ∀ (f : V), (K g) f = (ip (SY sT y fun c a => lc (sU (am c)) (U (am c) a) (KX c))) f
  generalize (SY sT y fun c a => lc (sU (am c)) (U (am c) a) (KX c)) = h at *
  --> h : V;  N1 : (ip h) (g + (1 / odel) • h + (-2 / odel) • SY sT y XX) = …
  --> K3 : ∀ (f : V), (K g) f = (ip h) f
  generalize SY sT y XX = X at *
  --> X : V
  --> S1 : (ip X) X = ∑ c ∈ range 21, qf (sT (am c)) (sT (am c)) (fun i j => oS_tab (oS_off (am c) + i) j) (y c) (y c)
  --> N1 : (ip h) (g + (1 / odel) • h + (-2 / odel) • X) = …  ⊢ 2 * (ip f) X - … ≤ …
  have n : ip h (g + (1 / odel) • h + (-2 / odel) • X) + ip X X / odel ≤ ∑ c ∈ range 21, qf (sT (am c)) (sT (am c)) (NNv (am c)) (y c) (y c) := by
    rw [N1, S1, sum_div, ← sum_add_distrib]; refine sum_le_sum fun c hc => ?_
    --> c : ℕ;  hc : c ∈ range 21
    --> ⊢ qf (sT (am c)) (sT (am c)) (fun a k => oN1_tab (oN1_off (am c) + a) k) (y c) (y c) + qf (sT (am c)) (sT (am c)) (fun i j => oS_tab (oS_off (am c) + i) j) (y c) (y c) / odel ≤ …
    have hm := am_lt (mem_range.1 hc)
    --> hm : am c < 11
    rw [← add_halves (qf _ _ (fun a k => oN1_tab _ _) _ _)]; nth_rw 1 [qf_tr]
    --> ⊢ qf (sT (am c)) (sT (am c)) (fun i j => oN1_tab (oN1_off (am c) + j) i) (y c) (y c) / 2 + … / 2 + … ≤ …
    simp only [qf, sum_div, ← sum_add_distrib]
    --> ⊢ ∑ x ∈ range (sT (am c)), ∑ x_1 ∈ range (sT (am c)), (y c x * oN1_tab (oN1_off (am c) + x_1) x * y c x_1 / 2 + y c x * oN1_tab (oN1_off (am c) + x) x_1 * y c x_1 / 2 + y c x * oS_tab (oS_off (am c) + x) x_1 * y c x_1 / odel) ≤ ∑ i ∈ range (sT (am c)), ∑ j ∈ range (sT (am c)), y c i * NNv (am c) i j * y c j
    refine sum_le_sum fun a ha => sum_le_sum fun b hb => ?_
    --> a : ℕ;  ha : a ∈ range (sT (am c));  b : ℕ;  hb : b ∈ range (sT (am c))
    --> ⊢ y c a * oN1_tab (oN1_off (am c) + b) a * y c b / 2 + y c a * oN1_tab (oN1_off (am c) + a) b * y c b / 2 + y c a * oS_tab (oS_off (am c) + a) b * y c b / odel ≤ y c a * NNv (am c) a b * y c b
    rw [NNv, NN_eq hm (mem_range.1 ha) (mem_range.1 hb), NN, ndl]
    --> ⊢ … ≤ y c a * ((oN1_tab (oN1_off (am c) + a) b + oN1_tab (oN1_off (am c) + b) a) / 2 + oS_tab (oS_off (am c) + a) b / odel + ↑(if a = b then 1 else 0) * (2 * oe (am c) a)) * y c b
    have e := F.2.2.2.2.2.2.2.2.1 _ hm a (mem_range.1 ha)
    --> e : 0 < oe (am c) a
    split_ifs with g <;> push_cast at e ⊢
    --> K3 : ∀ (f : V), (K g✝) f = (ip h) f;  N1 : (ip h) (g✝ + (1 / odel) • h + (-2 / odel) • X) = …
    --> g : a = b  ⊢ … ≤ y c a * (… + 1 * (2 * oe (am c) a)) * y c b
    · subst g; linear_combination 2 * mul_nonneg e.le (sq_nonneg (y c a))
    --> K3 : ∀ (f : V), (K g✝) f = (ip h) f;  N1 : (ip h) (g✝ + (1 / odel) • h + (-2 / odel) • X) = …
    --> g : ¬a = b  ⊢ … ≤ y c a * (… + 0 * (2 * oe (am c) a)) * y c b
    · apply le_of_eq; /-> ⊢ y c a * oN1_tab (oN1_off (am c) + b) a * y c b / 2 + y c a * oN1_tab (oN1_off (am c) + a) b * y c b / 2 + y c a * oS_tab (oS_off (am c) + a) b * y c b / odel = y c a * ((oN1_tab (oN1_off (am c) + a) b + oN1_tab (oN1_off (am c) + b) a) / 2 + oS_tab (oS_off (am c) + a) b / odel + 0 * (2 * oe (am c) a)) * y c b -/ ring
  have d : 0 < odel := by simpa using F.2.2.2.2.2.2.1.2
  have p1 : 0 ≤ K (f - g) (f - g) := by rw [K0]; /-> ⊢ 0 ≤ hform (f - g) + ∑ c ∈ range 21, pg (ov (ip (f - g))) (sL (am c)) (Lbv (am c)) (XX c) -/ linarith [pos (f - g), Lam_le F (ip (f - g))]
  have p2 := div_nonneg (ip_nonneg (odel • f - X + h)) d.le
  --> p2 : 0 ≤ (ip (odel • f - X + h)) (odel • f - X + h) / odel
  have p3 : ip (odel • f - X + h) (odel • f - X + h) / odel = odel * ip f f - 2 * ip f X + 2 * ip h f + (ip X X - 2 * ip h X + ip h h) / odel := by
    simp only [map_add, map_sub, map_smul, LinearMap.add_apply, LinearMap.sub_apply, LinearMap.smul_apply, smul_eq_mul, ip_comm X f, ip_comm f h, ip_comm X h]
    --> ⊢ (odel * (odel * (ip f) f - (ip f) X + (ip h) f) - (odel * (ip f) X - (ip X) X + (ip h) X) + (odel * (ip h) f - (ip h) X + (ip h) h)) / odel = …
    field_simp; /-> ⊢ … + … = odel * (odel * (ip f) f - (ip f) X * 2 + (ip h) f * 2) + ((ip X) X - (ip h) X * 2 + (ip h) h) -/ ring
  simp only [map_add, map_sub, map_smul, LinearMap.sub_apply, smul_eq_mul, K1 f g, K3] at p1 n
  --> p1 : 0 ≤ (K f) f - (ip h) f - ((ip h) f - (ip h) g)
  --> n : (ip h) g + 1 / odel * (ip h) h + -2 / odel * (ip h) X + (ip X) X / odel ≤ …
  linear_combination p1 + p2 + p3 + n + K0 f
theorem one_body (G : Prim.Facts) (pos : ∀ f, 0 ≤ hform f + LamF (ip f)) : ∃ ξ : ℕ → ℕ → V, (∀ c < 21, ∀ a < sT (am c), XX c a = lc (sT (am c)) (NNv (am c) a) (ξ c)) ∧
    ∀ f, ∑ c ∈ range 21, (pg (ov (ip f)) (sT (am c)) (NNv (am c)) (ξ c) - pg (ov (ip f)) (sL (am c)) (Lbv (am c)) (XX c)) ≤ hform f + odel * ip f f := by
  choose! ξ h using fun c (hc : c < 21) => dual_basis (n := sT (am c)) (A := NNv (am c)) (e := oe (am c)) (by simpa using F.2.2.2.2.2.2.2.2.1 _ (am_lt hc))
    (by simpa only [ndl_eq] using F.2.2.2.2.2.2.2.2.2.1 _ (am_lt hc)) (XX c)
  --> ξ : ℕ → ℕ → V;  h : ∀ c < 21, ∀ a < sT (am c), XX c a = lc (sT (am c)) (NNv (am c) a) (ξ c)
  refine ⟨ξ, h, fun f => ?_⟩
  --> f : TV Space
  have a := one_core F G pos f fun c a => ip f (ξ c a)
  --> a : (2 * (ip f) (SY sT (fun c a => (ip f) (ξ c a)) XX) - ∑ c ∈ range 21, qf (sT (am c)) (sT (am c)) (NNv (am c)) (fun a => (ip f) (ξ c a)) fun a => (ip f) (ξ c a)) ≤ hform f + odel * (ip f) f + ∑ c ∈ range 21, pg (ov (ip f)) (sL (am c)) (Lbv (am c)) (XX c)
  have b : ip f (SY sT (fun c a => ip f (ξ c a)) XX) = ∑ c ∈ range 21, pg (ov (ip f)) (sT (am c)) (NNv (am c)) (ξ c) := by
    simp only [SY, map_sum, lc_right]; refine sc fun c hc => sc fun a ha => ?_
    --> c : ℕ;  hc : c < 21;  a : ℕ;  ha : a < sT (am c)
    --> ⊢ (ip f) (ξ c a) * (ip f) (XX c a) = ∑ j ∈ range (sT (am c)), NNv (am c) a j * ((ov (ip f)) (ξ c a)) (ξ c j)
    rw [h c hc a ha, lc_right, mul_sum]; /-> ⊢ ∑ i ∈ range (sT (am c)), (ip f) (ξ c a) * (NNv (am c) a i * (ip f) (ξ c i)) = … -/ exact sc fun _ _ => by rw [ov_apply]; /-> x✝ : x✝¹ < sT (am c)  ⊢ (ip f) (ξ c a) * (NNv (am c) a x✝¹ * (ip f) (ξ c x✝¹)) = NNv (am c) a x✝¹ * ((ip f) (ξ c a) * (ip f) (ξ c x✝¹)) -/ ring
  simp only [← pg_ov] at a; rw [sum_sub_distrib]; /-> a : … - ∑ x ∈ range 21, pg (ov (ip f)) (sT (am x)) (NNv (am x)) (ξ x) ≤ …  ⊢ ∑ x ∈ range 21, pg (ov (ip f)) (sT (am x)) (NNv (am x)) (ξ x) - ∑ x ∈ range 21, pg (ov (ip f)) (sL (am x)) (Lbv (am x)) (XX x) ≤ hform f + odel * (ip f) f -/ linarith
end
end Be
end
end

-- Module PM
def PM.Facts : Prop :=
  (∀ «a» : ℕ, «a» < (Numerics.«Pnp») → (∀ «c» : ℕ, «c» < (Numerics.«Pnp») → (((Numerics.«Ppa» (Numerics.«Ppi» «a» «c»)) = (Numerics.«Pps» «a»)) ∧ (((Numerics.«Ppb» (Numerics.«Ppi» «a» «c»)) = (Numerics.«Pps» «c»)) ∧ (((Numerics.«Pza» (Numerics.«Ppi» «a» «c») (Numerics.«Ppk» … (the rest restates the numerics in Lean)
section
noncomputable section
namespace Be
open QM Finset MeasureTheory Numerics
open scoped RealInnerProductSpace
theorem Pal_eq (I J k : ℕ) : Pal I J k = Pal_raw I J k := by
  refine ite_eq_right_iff.2 fun ⟨ha, hb, h0⟩ => ?_
  --> x✝ : I * Pni + J < Pni * Pni ∧ k < Pal_sz (I * Pni + J) ∧ J < Pni;  ha : I * Pni + J < Pni * Pni
  --> hb : k < Pal_sz (I * Pni + J);  h0 : J < Pni  ⊢ Pal_tab (Pal_off (I * Pni + J) + k) = Pal_raw I J k
  simp only [Pal_tab, find_eq Pal_sz Pal_off Pal_find (fun _ => by rw [Pal_off]; rfl) (fun _ _ _ => by rw [Pal_find]) ha hb, Nat.add_sub_cancel_left, fdiv _ h0, fmod _ h0]
theorem PE_eq (I J k : ℕ) : PE I J k = PE_raw I J k := by
  refine ite_eq_right_iff.2 fun ⟨ha, hb, h0⟩ => ?_
  --> x✝ : I * Pni + J < Pni * Pni ∧ k < PE_sz (I * Pni + J) ∧ J < Pni;  ha : I * Pni + J < Pni * Pni
  --> hb : k < PE_sz (I * Pni + J);  h0 : J < Pni  ⊢ PE_tab (PE_off (I * Pni + J) + k) = PE_raw I J k
  simp only [PE_tab, find_eq PE_sz PE_off PE_find (fun _ => by rw [PE_off]; rfl) (fun _ _ _ => by rw [PE_find]) ha hb, Nat.add_sub_cancel_left, fdiv _ h0, fmod _ h0]
theorem PF_eq (I J n : ℕ) : PF I J n = PF_raw I J n := by
  refine ite_eq_right_iff.2 fun ⟨ha, hb, h0⟩ => ?_
  --> x✝ : I * Pni + J < Pni * Pni ∧ n < PF_sz (I * Pni + J) ∧ J < Pni;  ha : I * Pni + J < Pni * Pni
  --> hb : n < PF_sz (I * Pni + J);  h0 : J < Pni  ⊢ PF_tab (PF_off (I * Pni + J) + n) = PF_raw I J n
  simp only [PF_tab, find_eq PF_sz PF_off PF_find (fun _ => by rw [PF_off]; rfl) (fun _ _ _ => by rw [PF_find]) ha hb, Nat.add_sub_cancel_left, fdiv _ h0, fmod _ h0]
theorem PR_eq (I J t n : ℕ) : PR I J t n = PR_raw I J t n := by
  refine ite_eq_right_iff.2 fun ⟨ha, hb, h0, h1, hg⟩ => ?_
  --> x✝ : I * Pni + J < Pni * Pni ∧ t * PR_s1 (I * Pni + J) + n < PR_sz (I * Pni + J) ∧ J < Pni ∧ n < PR_s1 (I * Pni + J) ∧ 2 * n + t < Ptop I J
  --> ha : I * Pni + J < Pni * Pni;  hb : t * PR_s1 (I * Pni + J) + n < PR_sz (I * Pni + J);  h0 : J < Pni
  --> h1 : n < PR_s1 (I * Pni + J);  hg : 2 * n + t < Ptop I J
  --> ⊢ PR_tab (PR_off (I * Pni + J) + (t * PR_s1 (I * Pni + J) + n)) = PR_raw I J t n
  simp only [PR_tab, find_eq PR_sz PR_off PR_find (fun _ => by rw [PR_off]; rfl) (fun _ _ _ => by rw [PR_find]) ha hb, Nat.add_sub_cancel_left, fdiv _ h0, fmod _ h0, fdiv _ h1, fmod _ h1]
  --> ⊢ (if 2 * n + t < Ptop I J then PR_raw I J t n else 0) = PR_raw I J t n
  exact if_pos hg
theorem PQ_eq (I J k l n : ℕ) : PQ I J k l n = PQ_raw I J k l n := by
  refine ite_eq_right_iff.2 fun ⟨ha, hb, h0, h1, h2, hg⟩ => ?_
  --> x✝ : I * Pni + J < Pni * Pni ∧ (k * PQ_s1 (I * Pni + J) + l) * PQ_s2 (I * Pni + J) + n < PQ_sz (I * Pni + J) ∧ J < Pni ∧ l < PQ_s1 (I * Pni + J) ∧ n < PQ_s2 (I * Pni + J) ∧ 2 * n + Pza I k + Pzb I k + Pza J l + Pzb J l < Ptop I J
  --> ha : I * Pni + J < Pni * Pni
  --> hb : (k * PQ_s1 (I * Pni + J) + l) * PQ_s2 (I * Pni + J) + n < PQ_sz (I * Pni + J);  h0 : J < Pni
  --> h1 : l < PQ_s1 (I * Pni + J);  h2 : n < PQ_s2 (I * Pni + J)
  --> hg : 2 * n + Pza I k + Pzb I k + Pza J l + Pzb J l < Ptop I J
  --> ⊢ PQ_tab (PQ_off (I * Pni + J) + ((k * PQ_s1 (I * Pni + J) + l) * PQ_s2 (I * Pni + J) + n)) = PQ_raw I J k l n
  simp only [PQ_tab, find_eq PQ_sz PQ_off PQ_find (fun _ => by rw [PQ_off]; rfl) (fun _ _ _ => by rw [PQ_find]) ha hb, Nat.add_sub_cancel_left, fdiv _ h0, fmod _ h0, fdiv _ h1, fmod _ h1, fdiv _ h2, fmod _ h2]
  --> ⊢ (if 2 * n + Pza I k + Pzb I k + Pza J l + Pzb J l < Ptop I J then PQ_raw I J k l n else 0) = PQ_raw I J k l n
  exact if_pos hg
theorem PT0_eq (a b c d : ℕ) : PT0 a b c d = PT0_raw a b c d := by
  refine ite_eq_right_iff.2 fun ⟨ha, hb, hl, h0, h1⟩ => ?_
  --> x✝ : (a * Pnp + b) * Pnp + c < Pnp * Pnp * Pnp ∧ d - PT0_lo ((a * Pnp + b) * Pnp + c) < PT0_sz ((a * Pnp + b) * Pnp + c) ∧ PT0_lo ((a * Pnp + b) * Pnp + c) ≤ d ∧ b < Pnp ∧ c < Pnp
  --> ha : (a * Pnp + b) * Pnp + c < Pnp * Pnp * Pnp
  --> hb : d - PT0_lo ((a * Pnp + b) * Pnp + c) < PT0_sz ((a * Pnp + b) * Pnp + c)
  --> hl : PT0_lo ((a * Pnp + b) * Pnp + c) ≤ d;  h0 : b < Pnp;  h1 : c < Pnp
  --> ⊢ PT0_tab (PT0_off ((a * Pnp + b) * Pnp + c) + (d - PT0_lo ((a * Pnp + b) * Pnp + c))) = PT0_raw a b c d
  simp only [PT0_tab, find_eq PT0_sz PT0_off PT0_find (fun _ => by rw [PT0_off]; rfl) (fun _ _ _ => by rw [PT0_find]) ha hb, Nat.add_sub_cancel_left, Nat.add_sub_cancel' hl, fdiv _ h0, fmod _ h0, fdiv _ h1, fmod _ h1]
theorem PT1_eq (a b c s : ℕ) : PT1 a b c s = PT1_raw a b c s := …  -- left out, as it's much like another proof
theorem PT2_eq (a b s r : ℕ) : PT2 a b s r = PT2_raw a b s r := by
  refine ite_eq_right_iff.2 fun ⟨ha, hb, hl, h0, h1⟩ => ?_
  --> x✝ : (a * Pnp + b) * Pn + s < Pnp * Pnp * Pn ∧ r - PT2_lo ((a * Pnp + b) * Pn + s) < PT2_sz ((a * Pnp + b) * Pn + s) ∧ PT2_lo ((a * Pnp + b) * Pn + s) ≤ r ∧ b < Pnp ∧ s < Pn
  --> ha : (a * Pnp + b) * Pn + s < Pnp * Pnp * Pn
  --> hb : r - PT2_lo ((a * Pnp + b) * Pn + s) < PT2_sz ((a * Pnp + b) * Pn + s)
  --> hl : PT2_lo ((a * Pnp + b) * Pn + s) ≤ r;  h0 : b < Pnp;  h1 : s < Pn
  --> ⊢ PT2_tab (PT2_off ((a * Pnp + b) * Pn + s) + (r - PT2_lo ((a * Pnp + b) * Pn + s))) = PT2_raw a b s r
  simp only [PT2_tab, find_eq PT2_sz PT2_off PT2_find (fun _ => by rw [PT2_off]; rfl) (fun _ _ _ => by rw [PT2_find]) ha hb, Nat.add_sub_cancel_left, Nat.add_sub_cancel' hl, fdiv _ h0, fmod _ h0, fdiv _ h1, fmod _ h1]
theorem PT3_eq (s r a q : ℕ) : PT3 s r a q = PT3_raw s r a q := …  -- left out, as it's much like another proof
theorem PT4_eq (s r q p : ℕ) : PT4 s r q p = PT4_raw s r q p := …  -- left out, as it's much like another proof
open Real
def PK : Ker := ⟨wk, (twk.comp (show Tempered fun y : Config 2 => y 0 - y 1 by fun_prop)).weight⟩
def Prad (p q r : ℝ) (n : ℕ) : ℝ := ∑ k ∈ range 25, wkc k * (√(π / (p + q)) * √(π / (p * q / (p + q) + wkg k))) ^ 3 *
  exp (-(p * q / (p + q) * wkg k / (p * q / (p + q) + wkg k)) * r) * (-2 * (p * q / (p + q) * wkg k / (p * q / (p + q) + wkg k))) ^ n
open HermiteGaussian in
theorem hG_hs (p l X) : hermiteGauss p l X = hs (fun r n => exp (-p * r) * (-2 * p) ^ n) l X := by
  have e : exp (-p * (X 0 ^ 2 + X 1 ^ 2 + X 2 ^ 2)) = exp (-p * X 0 ^ 2) * exp (-p * X 1 ^ 2) * exp (-p * X 2 ^ 2) := by
    simp only [← exp_add]; congr 1; /-> ⊢ -p * (X.ofLp 0 ^ 2 + X.ofLp 1 ^ 2 + X.ofLp 2 ^ 2) = -p * X.ofLp 0 ^ 2 + -p * X.ofLp 1 ^ 2 + -p * X.ofLp 2 ^ 2 -/ ring
  simp only [hermiteGauss_eq_prod, Fin.prod_univ_three]
  --> ⊢ D (l 0) p (X.ofLp 0) * D (l 1) p (X.ofLp 1) * D (l 2) p (X.ofLp 2) = …
  rw [mul_assoc (D _ _ _)]
  --> ⊢ D (l 0) p (X.ofLp 0) * (D (l 1) p (X.ofLp 1) * D (l 2) p (X.ofLp 2)) = …
  simp only [D_eq_sum (Nat.lt_add_one _), sum_mul]
  --> ⊢ ∑ i ∈ range (l 0 + 1), qm_gauss_coefficient (l 0) i (X.ofLp 0) * ((-2 * p) ^ i * rexp (-p * X.ofLp 0 ^ 2)) * ∑ i ∈ range (l 1 + 1), qm_gauss_coefficient (l 1) i (X.ofLp 1) * ((-2 * p) ^ i * rexp (-p * X.ofLp 1 ^ 2)) * ∑ n ∈ range (l 2 + 1), qm_gauss_coefficient (l 2) n (X.ofLp 2) * ((-2 * p) ^ n * rexp (-p * X.ofLp 2 ^ 2)) = …
  simp only [hs, mul_sum, e]
  exact sc fun i _ => sc fun j _ => sc fun k _ => by ring
theorem hs_sum (n) (F : ℕ → ℝ → ℕ → ℝ) (l X) : hs (fun r m => ∑ k ∈ range n, F k r m) l X = ∑ k ∈ range n, hs (F k) l X := by
  induction n with
  --> ⊢ hs (fun r m => ∑ k ∈ range 0, F k r m) l X = ∑ k ∈ range 0, hs (F k) l X
  | zero => simp [hs]
  --> ih : hs (fun r m => ∑ k ∈ range n, F k r m) l X = ∑ k ∈ range n, hs (F k) l X
  --> ⊢ hs (fun r m => ∑ k ∈ range (n + 1), F k r m) l X = ∑ k ∈ range (n + 1), hs (F k) l X
  | succ n ih => rw [sum_range_succ, ← ih]; /-> ⊢ hs (fun r m => ∑ k ∈ range (n + 1), F k r m) l X = hs (fun r m => ∑ k ∈ range n, F k r m) l X + hs (F n) l X -/ simp only [hs, sum_range_succ _ n, mul_add, sum_add_distrib]
theorem PRad (_ : PM.Facts) : PK.Rad Prad := by
  intro a A l b B m c C n d D o hp hq
  --> a : ℝ;  A : Space;  l : Fin 3 → ℕ;  b : ℝ;  B : Space;  m : Fin 3 → ℕ;  c : ℝ;  C : Space
  --> n : Fin 3 → ℕ;  d : ℝ;  D : Space;  o : Fin 3 → ℕ;  hp : 0 < a + b;  hq : 0 < c + d
  --> ⊢ ∫ (x : Space) (y : Space), gto a A l x * gto b B m x * (gto c C n y * gto d D o y) * PK.K ‖x - y‖ = hermiteSum a A l b B m fun t => hermiteSum c C n d D o fun s => (-1) ^ (s 0 + s 1 + s 2) * hs (Prad (a + b) (c + d)) (t + s) (productCentre a A b B - productCentre c C d D)
  refine (gto_interaction (V := fun x => wk ‖x‖) hp hq twk.weight).trans ?_
  --> ⊢ (hermiteSum a A l b B m fun t => hermiteSum c C n d D o fun s => ∫ (x : Space) (y : Space), hermiteGauss (a + b) t (productCentre a A b B - x) * hermiteGauss (c + d) s (productCentre c C d D - y) * wk ‖x - y‖) = …
  congr 1; funext t; congr 1; funext s
  --> t s : Fin 3 → ℕ
  --> ⊢ ∫ (x : Space) (y : Space), hermiteGauss (a + b) t (productCentre a A b B - x) * hermiteGauss (c + d) s (productCentre c C d D - y) * wk ‖x - y‖ = (-1) ^ (s 0 + s 1 + s 2) * hs (Prad (a + b) (c + d)) (t + s) (productCentre a A b B - productCentre c C d D)
  generalize a + b = p at *; generalize c + d = q at *
  --> p : ℝ;  hp : 0 < p;  q : ℝ;  hq : 0 < q
  --> ⊢ ∫ (x : Space) (y : Space), hermiteGauss p t (productCentre a A b B - x) * hermiteGauss q s (productCentre c C d D - y) * wk ‖x - y‖ = (-1) ^ (s 0 + s 1 + s 2) * hs (Prad p q) (t + s) …
  generalize productCentre a A b B = P; generalize productCentre c C d D = Q
  --> P Q : Space
  --> ⊢ ∫ (x : Space) (y : Space), hermiteGauss p t (P - x) * hermiteGauss q s (Q - y) * wk ‖x - y‖ = (-1) ^ (s 0 + s 1 + s 2) * hs (Prad p q) (t + s) (P - Q)
  have h : 0 < p * q / (p + q) := by positivity
  have g (k) : 0 ≤ wkg k := abs_nonneg _
  rw [hermiteGauss_interaction (K := fun x => wk ‖x‖) hp hq twk.weight, mul_assoc]; congr 1
  --> ⊢ √(π / (p + q)) ^ 3 * ∫ (x : Space), wk ‖x - Q‖ * hermiteGauss (p * q / (p + q)) (t + s) (P - x) = hs (Prad p q) (t + s) (P - Q)
  unfold Prad; rw [hs_sum]; simp only [wk, sum_mul, mul_assoc (wkc _) (exp _)]
  --> ⊢ √(π / (p + q)) ^ 3 * ∫ (x : Space), ∑ x_1 ∈ range 25, wkc x_1 * (rexp (-wkg x_1 * ‖x - Q‖ ^ 2) * …) = ∑ k ∈ range 25, hs (fun r n => wkc k * (√(π / (p + q)) * √(π / (p * q / (p + q) + wkg k))) ^ 3 * rexp (-(p * q / (p + q) * wkg k / (p * q / (p + q) + wkg k)) * r) * (-2 * (p * q / (p + q) * wkg k / (p * q / (p + q) + wkg k))) ^ n) (t + s) (P - Q)
  generalize p * q / (p + q) = u at *
  --> u : ℝ;  h : 0 < u
  --> ⊢ √(π / (p + q)) ^ 3 * ∫ (x : Space), ∑ x_1 ∈ range 25, wkc x_1 * (rexp (-wkg x_1 * ‖x - Q‖ ^ 2) * hermiteGauss u (t + s) (P - x)) = ∑ k ∈ range 25, hs (fun r n => wkc k * (√(π / (p + q)) * √(π / (u + wkg k))) ^ 3 * rexp (-(u * wkg k / (u + wkg k)) * r) * (-2 * (u * wkg k / (u + wkg k))) ^ n) (t + s) (P - Q)
  rw [integral_finsetSum _ fun k _ => by have := g k; exact Integrable.const_mul (by fun_prop (disch := assumption)) _, mul_sum]
  --> ⊢ ∑ i ∈ range 25, √(π / (p + q)) ^ 3 * ∫ (a : Space), wkc i * (rexp (-wkg i * ‖a - Q‖ ^ 2) * hermiteGauss u (t + s) (P - a)) = …
  refine sc fun k _ => ?_
  --> k : ℕ;  x✝ : k < 25
  --> ⊢ √(π / (p + q)) ^ 3 * ∫ (a : Space), wkc k * (rexp (-wkg k * ‖a - Q‖ ^ 2) * hermiteGauss u (t + s) (P - a)) = …
  rw [integral_const_mul, hermiteGauss_gaussian h (g k), hG_hs, hs_mul, hs_mul, hs_mul]
  --> ⊢ hs (fun r n => √(π / (p + q)) ^ 3 * (wkc k * (√(π / (u + wkg k)) ^ 3 * (… * …)))) (t + s) (P - Q) = hs (fun r n => wkc k * (√(π / (p + q)) * √(π / (u + wkg k))) ^ 3 * rexp (-(u * wkg k / (u + wkg k)) * r) * (-2 * (u * wkg k / (u + wkg k))) ^ n) (t + s) (P - Q)
  congr 1; funext r n; /-> r : ℝ;  n : ℕ  ⊢ √(π / (p + q)) ^ 3 * (wkc k * (√(π / (u + wkg k)) ^ 3 * (rexp (-(u * wkg k / (u + wkg k)) * r) * (-2 * (u * wkg k / (u + wkg k))) ^ n))) = wkc k * (√(π / (p + q)) * √(π / (u + wkg k))) ^ 3 * rexp (-(u * wkg k / (u + wkg k)) * r) * (-2 * (u * wkg k / (u + wkg k))) ^ n -/ ring
theorem PF_rad (I J n) : PF I J n = Prad (Pea I J) (Peb I J) (Pdz I J ^ 2) n := by
  simp only [PF_eq, PF_raw, Prad, PE_eq, PE_raw, Pal_eq, Pal_raw]
theorem Peri_eq (F : PM.Facts) (I J k l x1 y1 x2 y2 x3 y3 x4 y4) : Peri I J k l (x1 + x2) (x3 + x4) (y1 + y2) (y3 + y4) =
    G4 PK (pr (Ppa I) x1 y1 (Pza I k)) (pr (Ppa J) x2 y2 (Pza J l)) (pr (Ppb I) x3 y3 (Pzb I k)) (pr (Ppb J) x4 y4 (Pzb J l)) := by
  have this (t n) : PR I J t n = ∑ m ∈ range (t + 1), qm_gauss_coefficient t m (Pdz I J) * Prad (Pea I J) (Peb I J) (Pdz I J ^ 2) (n + m) := by
    rw [PR_eq]; refine sc fun m _ => ?_
    --> m : ℕ;  x✝ : m < t + 1
    --> ⊢ (if 2 * m < t then 0 else gct t m * Pdz I J ^ (2 * m - t) * PF I J (n + m)) = …
    rw [gct_eq, PF_rad]; split_ifs with h
    --> h : 2 * m < t  ⊢ 0 = gct t m * Pdz I J ^ (2 * m - t) * Prad (Pea I J) (Peb I J) (Pdz I J ^ 2) (n + m)
    · simp [gct_zero (.inr h)]
    --> h : ¬2 * m < t
    --> ⊢ gct t m * Pdz I J ^ (2 * m - t) * … = gct t m * Pdz I J ^ (2 * m - t) * Prad (Pea I J) (Peb I J) (Pdz I J ^ 2) (n + m)
    · rfl
  rw [G4_pr (PRad F)]; simp only [Peri, PQ_eq, PQ_raw, this, LL, Pdz, Pea, Peb]
def Pb (a : ℕ) : V := pr (Pps a) (Ppx a) (Ppy a) (Ppz a)
def Po (p : ℕ) : V := lc (Pcn p) (PC p) fun k => Pb (Pcl p + k)
theorem Pg_eq (F : PM.Facts) {p q r s} (hp : p < Pn) (hq : q < Pn) (hr : r < Pn) (hs : s < Pn) : Pg p q r s = G4 PK (Po p) (Po q) (Po r) (Po s) := by
  let Q (f : ℕ → ℕ → ℕ → ℕ → ℝ) := ∀ a < Pnp, ∀ b < Pnp, ∀ c < Pnp, ∀ d < Pnp, f a b c d = G4 PK (Pb a) (Pb b) (Pb c) (Pb d)
  have it {c : Prop} [Decidable c] {x y z : ℝ} (h : x = z) (k : y = z) : (if c then x else y) = z := by simp [h, k]
  have e1 : Q Pe1 := fun a ha b hb c hc d hd => by simp only [Pe1, Peri_eq F, F.1 a ha c hc, F.1 b hb d hd, Pb]
  have e2 : Q Pe2 := fun a ha b hb c hc d hd => it (e1 _ ha _ hb _ hc _ hd) ((e1 _ hc _ hd _ ha _ hb).trans (G4_ex ..))
  have e3 : Q Pe3 := fun a ha b hb c hc d hd => it (e2 _ ha _ hb _ hc _ hd) ((e2 _ ha _ hb _ hd _ hc).trans (G4_34 ..))
  have t0 : Q PT0 := fun a ha b hb c hc d hd => (PT0_eq ..).trans (it (e3 _ ha _ hb _ hc _ hd) ((e3 _ hb _ ha _ hc _ hd).trans (G4_12 ..)))
  have s1 : Q Ps1 := fun a ha b hb c hc d hd => it (t0 _ ha _ hb _ hc _ hd) ((t0 _ hc _ hd _ ha _ hb).trans (G4_ex ..))
  have s2 : Q Ps2 := fun a ha b hb c hc d hd => it (s1 _ ha _ hb _ hc _ hd) ((s1 _ ha _ hb _ hd _ hc).trans (G4_34 ..))
  have t2 {a b r s} (ha : a < Pnp) (hb : b < Pnp) (hr : r < Pn) (hs : s < Pn) : PT2 a b s r = G4 PK (Pb a) (Pb b) (Po r) (Po s) := by
    rw [PT2_eq, Po, G4_3]; refine sc fun k hk => congrArg _ ?_
    --> k : ℕ;  hk : k < Pcn r  ⊢ PT1 a b (Pcl r + k) s = G4 PK (Pb a) (Pb b) (Pb (Pcl r + k)) (Po s)
    rw [PT1_eq, Po, G4_4]; /-> ⊢ PT1_raw a b (Pcl r + k) s = ∑ i ∈ range (Pcn s), PC s i * G4 PK (Pb a) (Pb b) (Pb (Pcl r + k)) (Pb (Pcl s + i)) -/ exact sc fun l hl => congrArg _ (s2 _ ha _ hb _ (F.2.1 r hr k hk).1 _ (F.2.1 s hs l hl).1)
  have t4 {p q r s} (hp : p < Pn) (hq : q < Pn) (hr : r < Pn) (hs : s < Pn) : PT4 s r q p = G4 PK (Po p) (Po q) (Po r) (Po s) := by
    rw [PT4_eq, Po, G4_1]; refine sc fun k hk => congrArg _ ?_
    --> k : ℕ;  hk : k < Pcn p  ⊢ PT3 s r (Pcl p + k) q = G4 PK (Pb (Pcl p + k)) (Po q) (Po r) (Po s)
    rw [PT3_eq, Po, G4_2]; refine sc fun l hl => congrArg _ ?_
    --> l : ℕ;  hl : l < Pcn q
    --> ⊢ Ps3 (Pcl p + k) (Pcl q + l) s r = G4 PK (Pb (Pcl p + k)) (Pb (Pcl q + l)) (Po r) (Po s)
    have a := (F.2.1 p hp k hk).1
    --> a : Pcl p + k < Pnp
    have b := (F.2.1 q hq l hl).1
    --> b : Pcl q + l < Pnp
    exact it (t2 a b hr hs) ((t2 b a hr hs).trans (G4_12 ..))
  have g1 {p q r s} (hp : p < Pn) (hq : q < Pn) (hr : r < Pn) (hs : s < Pn) : Pg1 p q r s = _ := it (t4 hp hq hr hs) ((t4 hr hs hp hq).trans (G4_ex ..))
  --> g1 : ∀ {p q r s : ℕ}, p < Pn → q < Pn → r < Pn → s < Pn → Pg1 p q r s = G4 PK (Po p) (Po q) (Po r) (Po s)
  have g2 {p q r s} (hp : p < Pn) (hq : q < Pn) (hr : r < Pn) (hs : s < Pn) : Pg2 p q r s = _ := it (g1 hp hq hr hs) ((g1 hp hq hs hr).trans (G4_34 ..))
  --> g2 : ∀ {p q r s : ℕ}, p < Pn → q < Pn → r < Pn → s < Pn → Pg2 p q r s = G4 PK (Po p) (Po q) (Po r) (Po s)
  exact it (g2 hp hq hr hs) ((g2 hq hp hr hs).trans (G4_12 ..))
theorem Pg_zero (F : PM.Facts) {p q r s} (hp : p < Pn) (hq : q < Pn) (hr : r < Pn) (hs : s < Pn)
    (h : x3 (Poc p) (Poc r) 0 ≠ x3 (Poc q) (Poc s) 0) : G4 PK (Po p) (Po q) (Po r) (Po s) = 0 := by
  unfold Po x3 at *
  --> h : (Poc p + Poc r + 0) % 2 + 2 * ((Poc p / 2 + Poc r / 2 + 0 / 2) % 2) ≠ (Poc q + Poc s + 0) % 2 + 2 * ((Poc q / 2 + Poc s / 2 + 0 / 2) % 2)
  --> ⊢ G4 PK (lc (Pcn p) (PC p) fun k => Pb (Pcl p + k)) (lc (Pcn q) (PC q) fun k => Pb (Pcl q + k)) (lc (Pcn r) (PC r) fun k => Pb (Pcl r + k)) (lc (Pcn s) (PC s) fun k => Pb (Pcl s + k)) = 0
  rw [G4_1]; refine sz fun i hi => mul_eq_zero_of_right _ ?_
  --> i : ℕ;  hi : i < Pcn p  ⊢ G4 PK (Pb (Pcl p + i)) … … … = 0
  rw [G4_2]; refine sz fun j hj => mul_eq_zero_of_right _ ?_
  --> j : ℕ;  hj : j < Pcn q  ⊢ G4 PK (Pb (Pcl p + i)) (Pb (Pcl q + j)) … … = 0
  rw [G4_3]; refine sz fun k hk => mul_eq_zero_of_right _ ?_
  --> k : ℕ;  hk : k < Pcn r
  --> ⊢ G4 PK (Pb (Pcl p + i)) (Pb (Pcl q + j)) (Pb (Pcl r + k)) (lc (Pcn s) (PC s) fun k => Pb (Pcl s + k)) = 0
  rw [G4_4]; refine sz fun l hl => mul_eq_zero_of_right _ (G4_odd (PRad F) ?_)
  --> l : ℕ;  hl : l < Pcn s
  --> ⊢ (Ppx (Pcl p + i) + Ppx (Pcl q + j) + (Ppx (Pcl r + k) + Ppx (Pcl s + l))) % 2 = 1 ∨ (Ppy (Pcl p + i) + Ppy (Pcl q + j) + (Ppy (Pcl r + k) + Ppy (Pcl s + l))) % 2 = 1
  have a := (F.2.1 p hp i hi).2; have b := (F.2.1 q hq j hj).2; have c := (F.2.1 r hr k hk).2; have d := (F.2.1 s hs l hl).2
  --> a : Ppx (Pcl p + i) % 2 = Poc p % 2 ∧ Ppy (Pcl p + i) % 2 = Poc p / 2
  --> b : Ppx (Pcl q + j) % 2 = Poc q % 2 ∧ Ppy (Pcl q + j) % 2 = Poc q / 2
  --> c : Ppx (Pcl r + k) % 2 = Poc r % 2 ∧ Ppy (Pcl r + k) % 2 = Poc r / 2
  --> d : Ppx (Pcl s + l) % 2 = Poc s % 2 ∧ Ppy (Pcl s + l) % 2 = Poc s / 2
  by_cases e : (Poc p + Poc r) % 2 = (Poc q + Poc s) % 2
  --> e : (Poc p + Poc r) % 2 = (Poc q + Poc s) % 2
  · right; simp only [add_zero, e, ← a.2, ← b.2, ← c.2, ← d.2] at h; clear * - h; /-> h : (Poc q + Poc s) % 2 + 2 * ((Ppy (Pcl p + i) % 2 + Ppy (Pcl r + k) % 2 + 0 / 2) % 2) ≠ (Poc q + Poc s) % 2 + 2 * ((Ppy (Pcl q + j) % 2 + Ppy (Pcl s + l) % 2 + 0 / 2) % 2)  ⊢ (Ppy (Pcl p + i) + Ppy (Pcl q + j) + (Ppy (Pcl r + k) + Ppy (Pcl s + l))) % 2 = 1 -/ omega
  --> e : ¬(Poc p + Poc r) % 2 = (Poc q + Poc s) % 2
  · left; replace a := a.1; replace b := b.1; replace c := c.1; replace d := d.1; clear * - a b c d e; /-> a : Ppx (Pcl p + i) % 2 = Poc p % 2;  b : Ppx (Pcl q + j) % 2 = Poc q % 2;  c : Ppx (Pcl r + k) % 2 = Poc r % 2;  d : Ppx (Pcl s + l) % 2 = Poc s % 2  ⊢ (Ppx (Pcl p + i) + Ppx (Pcl q + j) + (Ppx (Pcl r + k) + Ppx (Pcl s + l))) % 2 = 1 -/ omega
def PO (c i : ℕ) : V := lc (sB (am c)) (PU (am c) i) (XX c)
theorem qB (F : PM.Facts) : Blocks Pn 21 qc qp qm fun c => sP (am c) := ⟨F.2.2.1, F.2.2.2.1⟩
theorem Po_eq (F : PM.Facts) {p} (hp : p < Pn) : Po p = PO (qc p) (qp p) := by
  refine ((lc_congr' fun a ha => ?_).trans (lc_lc ..)).symm
  --> a : ℕ;  ha : a < sB (pm p)
  --> ⊢ XX (qc p) a = lc (Pcn p) (fun j => ∑ j_1 ∈ range (gd (pm p) a + 1), if plook (qc p) a j_1 = j then aR (gd (pm p) a) (qc p) j_1 else 0) fun k => Pb (Pcl p + k)
  refine lc_push _ _ _ (plook (qc p) a) _ _ fun j hj => (F.2.2.2.2.2.2.1 p hp a ha j hj).imp id fun ⟨h, a, b, c, d⟩ => ⟨h, ?_⟩
  --> ha : a✝ < sB (pm p);  j : ℕ;  hj : j < gd (am (qc p)) a✝ + 1
  --> x✝ : plook (qc p) a✝ j < Pcn p ∧ Pps (pix p a✝ j) = gs (pm p) a✝ ∧ Ppx (pix p a✝ j) = gd (pm p) a✝ - j ∧ Ppy (pix p a✝ j) = j ∧ Ppz (pix p a✝ j) = gz (pm p) a✝
  --> h : plook (qc p) a✝ j < Pcn p;  a : Pps (pix p a✝ j) = gs (pm p) a✝
  --> b : Ppx (pix p a✝ j) = gd (pm p) a✝ - j;  c : Ppy (pix p a✝ j) = j
  --> d : Ppz (pix p a✝ j) = gz (pm p) a✝
  --> ⊢ pr (gs (am (qc p)) a✝) (gd (am (qc p)) a✝ - j) j (gz (am (qc p)) a✝) = Pb (Pcl p + plook (qc p) a✝ j)
  unfold pix pm at *; rw [Pb, a, b, c, d]
theorem Po_on (F : PM.Facts) (C : Cyl.Facts) (G : Prim.Facts) : ON Pn Po := by
  intro p hp q hq
  --> p : ℕ;  hp : p < Pn;  q : ℕ;  hq : q < Pn  ⊢ (ip (Po p)) (Po q) = dl p q
  obtain ⟨hc, hi, -⟩ := F.2.2.1 p hp; obtain ⟨hb, hj, -⟩ := F.2.2.1 q hq
  --> hc : qc p < 21;  hi : qp p < sP (am (qc p));  hb : qc q < 21;  hj : qp q < sP (am (qc q))
  have le (m h) := (F.2.2.2.2.1 m h).trans (C.1 m h).2
  --> le : ∀ m < 11, sB m ≤ sU m
  rw [Po_eq F hp, Po_eq F hq]
  --> ⊢ (ip (PO (qc p) (qp p))) (PO (qc q) (qp q)) = dl p q
  by_cases e : qc p = qc q
  --> e : qc p = qc q
  · have d : dl p q = dl (qp p) (qp q) := if_congr ⟨congrArg _, fun h => by rw [← (F.2.2.1 p hp).2.2, e, h, (F.2.2.1 q hq).2.2]⟩ rfl rfl
    rw [d, e]; rw [e] at hi; generalize qc q = c at *
    --> c : ℕ;  hi : qp p < sP (am c);  hb : c < 21;  hj : qp q < sP (am c);  e : qc p = c
    --> ⊢ (ip (PO c (qp p))) (PO c (qp q)) = dl (qp p) (qp q)
    exact gram (XX c) (fun i j => oS_tab (oS_off (am c) + i) j) (Praw (am c)) (PW (am c)) (PU (am c))
      (fun a ha b hb' => by simpa [dl] using (matS C G).le le le c hb c hb a ha b hb')
      (fun j h i _ => by rw [PW, if_pos h]; rfl) (fun i p => by rw [PU]) (F.2.2.2.2.2.1 _ (am_lt hb)) _ hi _ hj
  --> e : ¬qc p = qc q
  · exact ((((matS C G).comb sP le PU).symm.comb sP le PU) _ hc _ hb _ hi _ hj).trans (by simp [dl, e, show p ≠ q from fun h => e (h ▸ rfl)])
end Be
end
end

-- Module Tail
def Tail.Facts : Prop :=
  (∀ «x» : ℕ, «x» < (31 : ℕ) → (∀ «t» : ℕ, «t» < ((Numerics.«nt» «x») + (Numerics.«nt» «x»)) → (((Numerics.«elc» «x» «t») < (21 : ℕ)) ∧ (((Numerics.«eli» «x» «t») < (Numerics.«sT» (Numerics.«am» (Numerics.«elc» «x» «t»)))) ∧ (((Numerics.«erc» «x» «t») < (21 : ℕ)) ∧ … (the rest restates the numerics in Lean)
section
noncomputable section
namespace Be
open QM Finset MeasureTheory Numerics
open scoped RealInnerProductSpace
theorem SP1_eq {m p a : ℕ} (ha : m < 11) (hb : p <  sP (m)) (hc : a < sT (m)) : SP1_tab (SP1_off m + p) a = SP1 m p a := by
  simp only [SP1_tab, find_eq SP1_sz SP1_off SP1_find (fun _ => by rw [SP1_off]; rfl) (fun _ _ _ => by rw [SP1_find]) ha hb, Nat.add_sub_cancel_left, if_pos hc]
theorem SP2_eq {m q p : ℕ} (ha : m < 11) (hb : q <  sP (m)) (hc : p < sP (m)) : SP2_tab (SP2_off m + q) p = SP2 m q p := …  -- left out, as it's much like another proof
theorem ZP_eq {m j q : ℕ} (ha : m < 11) (hb : j <  sY (m)) (hc : q < sP (m)) : ZP_tab (ZP_off m + j) q = ZP m j q := by
  simp only [ZP_tab, find_eq ZP_sz ZP_off ZP_find (fun _ => by rw [ZP_off]; rfl) (fun _ _ _ => by rw [ZP_find]) ha hb, Nat.add_sub_cancel_left, if_pos hc]
theorem SZ_eq {m j l : ℕ} (ha : m < 11) (hb : j <  sY (m)) (hc : l < sY (m)) : SZ_tab (SZ_off m + j) l = SZ m j l := …  -- left out, as it's much like another proof
theorem KB_eq {m i j : ℕ} (ha : m < 11) (hb : i <  sY (m)) (hc : j < sY (m)) : KB_tab (KB_off m + i) j = KB m i j := …  -- left out, as it's much like another proof
theorem JF_eq {m i j : ℕ} (ha : m < 11) (hb : i <  sY (m)) (hc : j < sY (m)) : JF_tab (JF_off m + i) j = JF m i j := …  -- left out, as it's much like another proof
theorem CN_eq {m p b : ℕ} (ha : m < 11) (hb : p <  sP (m)) (hc : b < sT (m)) : CN_tab (CN_off m + p) b = CN m p b := by
  simp only [CN_tab, find_eq CN_sz CN_off CN_find (fun _ => by rw [CN_off]; rfl) (fun _ _ _ => by rw [CN_find]) ha hb, Nat.add_sub_cancel_left, if_pos hc]
theorem TE_eq {m b j : ℕ} (ha : m < 11) (hb : b <  sT (m)) (hc : j < sY (m)) : TE_tab (TE_off m + b) j = TE m b j := by
  simp only [TE_tab, find_eq TE_sz TE_off TE_find (fun _ => by rw [TE_off]; rfl) (fun _ _ _ => by rw [TE_find]) ha hb, Nat.add_sub_cancel_left, if_pos hc]
theorem JT_eq {m b i : ℕ} (ha : m < 11) (hb : b <  sT (m)) (hc : i < sY (m)) : JT_tab (JT_off m + b) i = JT m b i := by
  simp only [JT_tab, find_eq JT_sz JT_off JT_find (fun _ => by rw [JT_off]; rfl) (fun _ _ _ => by rw [JT_find]) ha hb, Nat.add_sub_cancel_left, if_pos hc]
theorem AC_eq {m b p : ℕ} (ha : m < 11) (hb : b <  sT (m)) (hc : p < sP (m)) : AC_tab (AC_off m + b) p = AC m b p := …  -- left out, as it's much like another proof
theorem tAt_eq {m a b : ℕ} (ha : m < 11) (hb : a <  sT (m)) (hc : b < sT (m)) : tAt_tab (tAt_off m + a) b = tAt m a b := …  -- left out, as it's much like another proof
def PX (c a : ℕ) : V := lc (sP (am c)) (tPi (am c) a) (PO c)
def ZZ (c j : ℕ) : V := if j < sT (am c) then XX c j else PX c (vi (am c) j)
def ZT (x t : ℕ) : V := ZZ (erc x t) (erj x t)
def TF (c x a : ℕ) : V := lc (nt x + nt x) (fun t => if c = elc x t ∧ a = eli x t then tu x t else 0) (ZT x)
def TSv (x : ℕ) : V2 := lc (nt x) (tu x) fun t => XX (elc x t) (eli x t) ⊗ₜ XX (erc x t) (erj x t)
def TU (x : ℕ) : V2 := gem Pn Po (tE x)
theorem lc_tmul (n m c d) (u v : ℕ → V) : lc n c u ⊗ₜ[ℝ] lc m d v = lc (n * m) (fun I => c (I / m) * d (I % m)) fun I => u (I / m) ⊗ₜ v (I % m) := by
  refine .trans ?_ (sum_unflat n m fun p q => (c p * d q) • u p ⊗ₜ[ℝ] v q).symm
  --> ⊢ lc n c u ⊗ₜ[ℝ] lc m d v = ∑ p ∈ range n, ∑ q ∈ range m, (c p * d q) • u p ⊗ₜ[ℝ] v q
  rw [lc, TensorProduct.sum_tmul]; /-> ⊢ ∑ a ∈ range n, (c a • u a) ⊗ₜ[ℝ] lc m d v = ∑ p ∈ range n, ∑ q ∈ range m, (c p * d q) • u p ⊗ₜ[ℝ] v q -/ simp only [lc, TensorProduct.tmul_sum, TensorProduct.smul_tmul_smul]
theorem pg_pad {M : Type*} [AddCommGroup M] [Module ℝ M] (B : M →ₗ[ℝ] M →ₗ[ℝ] ℝ) {n m} (h : n ≤ m) (A : ℕ → ℕ → ℝ) (u) :
    pg B m (fun i j => if i < n ∧ j < n then A i j else 0) u = pg B n A u := by
  obtain ⟨k, rfl⟩ := Nat.exists_eq_add_of_le h
  --> k : ℕ;  h : n ≤ n + k  ⊢ pg B (n + k) (fun i j => if i < n ∧ j < n then A i j else 0) u = pg B n A u
  simp only [pg, sum_range_add, show ∀ i, ¬n + i < n by omega, and_false, false_and, if_false, zero_mul, sum_const_zero, add_zero]
  --> ⊢ ∑ x ∈ range n, ∑ x_1 ∈ range n, (if x < n ∧ x_1 < n then A x x_1 else 0) * (B (u x)) (u x_1) = ∑ i ∈ range n, ∑ j ∈ range n, A i j * (B (u i)) (u j)
  exact sc fun i hi => sc fun j hj => by rw [if_pos ⟨hi, hj⟩]
theorem Mat.zz {v k A A'} (h : Mat XX v sT k A) (g : Mat PO v sP k A') :
    Mat ZZ v sY k fun m j l => if j < sT m then A m j l else ∑ p ∈ range (sP m), tPi m (vi m j) p * A' m p l := fun c hc b hb i hi j hj => by
  --> ⊢ (ip (ZZ c i)) (v b j) = dl c b * (fun m j l => if j < sT m then A m j l else ∑ p ∈ range (sP m), tPi m (vi m j) p * A' m p l) (am c) i j
  simp only [ZZ]; split_ifs with e
  --> e : i < sT (am c)  ⊢ (ip (XX c i)) (v b j) = dl c b * A (am c) i j
  exacts [h c hc b hb i e j hj, g.comb sY (fun _ _ => le_rfl) (fun m j => tPi m (vi m j)) c hc b hb i hi j hj]
theorem matZ (P : PM.Facts) (C : Cyl.Facts) (G : Prim.Facts) : Mat ZZ ZZ sY sY SZv := by
  have le (m h) := (C.1 m h).2
  --> le : ∀ m < 11, sT m ≤ sU m
  have S := (matS C G).le le le
  --> S : Mat XX XX sT sT fun m i j => oS_tab (oS_off m + i) j
  have a := (S.comb sP P.2.2.2.2.1 PU).to (A' := fun m i j => SP1_tab (SP1_off m + i) j) fun _ a _ b _ c => SP1_eq a b c
  --> a : Mat (fun c a => lc (sB (am c)) (PU (am c) a) (XX c)) XX sP sT fun m i j => SP1_tab (SP1_off m + i) j
  have b := (a.symm.comb sP P.2.2.2.2.1 PU).to (A' := fun m i j => SP2_tab (SP2_off m + i) j) fun _ a _ b _ c => SP2_eq a b c
  --> b : Mat (fun c a => lc (sB (am c)) (PU (am c) a) (XX c)) (fun c a => lc (sB (am c)) (PU (am c) a) (XX c)) sP sP fun m i j => SP2_tab (SP2_off m + i) j
  have c := (a.symm.zz b).to (A' := fun m i j => ZP_tab (ZP_off m + i) j) fun _ a _ b _ c => ZP_eq a b c
  --> c : Mat ZZ (fun c a => lc (sB (am c)) (PU (am c) a) (XX c)) sY sP fun m i j => ZP_tab (ZP_off m + i) j
  exact ((S.zz a).symm.zz c.symm).to fun _ a _ b _ c => SZ_eq a b c
theorem PO_eq (P : PM.Facts) {c k} (hc : c < 21) (hk : k < sP (am c)) : qm c k < Pn ∧ PO c k = Po (qm c k) := by
  obtain ⟨a, b, d⟩ := (qB P).b c hc k hk
  --> a : qm c k < Pn;  b : qc (qm c k) = c;  d : qp (qm c k) = k
  exact ⟨a, by rw [Po_eq P a, b, d]⟩
theorem PA_eq (P : PM.Facts) (B : V →ₗ[ℝ] V →ₗ[ℝ] ℝ) : pg B Pn PA Po = ∑ c ∈ range 21, pg B (sP (am c)) (tAs (am c)) (PO c) := by
  have := (qB P).split (A := fun p q => PA p q * B (Po p) (Po q)) (fun p _ q _ h => by simp [PA, h]) (fun _ => 1) fun _ => 1
  --> this : (qf Pn Pn (fun p q => PA p q * (B (Po p)) (Po q)) (fun x => 1) fun x => 1) = ∑ c ∈ range 21, qf (sP (am c)) (sP (am c)) (fun i j => PA (qm c i) (qm c j) * (B (Po (qm c i))) (Po (qm c j))) (fun x => 1) fun x => 1
  simp only [qf, one_mul, mul_one] at this
  --> this : ∑ x ∈ range Pn, ∑ x_1 ∈ range Pn, PA x x_1 * (B (Po x)) (Po x_1) = ∑ c ∈ range 21, ∑ x ∈ range (sP (am c)), ∑ x_1 ∈ range (sP (am c)), PA (qm c x) (qm c x_1) * (B (Po (qm c x))) (Po (qm c x_1))
  refine this.trans (sc fun c hc => sc fun i hi => sc fun j hj => ?_)
  --> c : ℕ;  hc : c < 21;  i : ℕ;  hi : i < sP (am c);  j : ℕ;  hj : j < sP (am c)
  --> ⊢ PA (qm c i) (qm c j) * (B (Po (qm c i))) (Po (qm c j)) = tAs (am c) i j * (B (PO c i)) (PO c j)
  obtain ⟨-, a, b⟩ := (qB P).b c hc i hi; obtain ⟨-, d, e⟩ := (qB P).b c hc j hj
  --> a : qc (qm c i) = c;  b : qp (qm c i) = i;  d : qc (qm c j) = c;  e : qp (qm c j) = j
  rw [(PO_eq P hc hi).2, (PO_eq P hc hj).2, PA, pm, a, b, d, e, if_pos rfl]
section
variable (F : Tail.Facts)
include F
theorem sw_TU {x} (hx : x < 31) : sw (TU x) = teps x • TU x := by
  simp only [TU, gem, map_sum, map_smul, sw_tmul, smul_sum, smul_smul]; rw [sum_comm]
  --> ⊢ ∑ y ∈ range Pn, ∑ x_1 ∈ range Pn, tE x x_1 y • Po y ⊗ₜ[ℝ] Po x_1 = ∑ x_1 ∈ range Pn, ∑ x_2 ∈ range Pn, (teps x * tE x x_1 x_2) • Po x_1 ⊗ₜ[ℝ] Po x_2
  exact sc fun p hp => sc fun q hq => by rw [F.2.2.2.2.2.1 x hx p hp q hq]
theorem Gam_TU {x} (hx : x < 31) (X v) : Gam X (sw v) (TU x) = teps x * Gam X v (TU x) := by
  rw [← Gam_sw, sw_sw, sw_TU F hx, map_smul]; /-> ⊢ teps x • ((Gam X) v) (TU x) = teps x * ((Gam X) v) (TU x) -/ rfl
theorem push1 {x} (hx : x < 31) (c) (L : ℕ → V →ₗ[ℝ] ℝ) :
    ∑ a ∈ range (sT (am c)), L a (TF c x a) = ∑ t ∈ range (nt x + nt x), if c = elc x t then tu x t * L (eli x t) (ZT x t) else 0 := by
  simp only [TF, lc, map_sum, map_smul, smul_eq_mul]; rw [sum_comm]; refine sc fun t ht => ?_
  --> t : ℕ;  ht : t < nt x + nt x
  --> ⊢ ∑ x_1 ∈ range (sT (am c)), (if c = elc x t ∧ x_1 = eli x t then tu x t else 0) * (L x_1) (ZT x t) = …
  by_cases h : c = elc x t <;> simp [h, (F.1 x hx t ht).2.1]
theorem push2 {x} (hx : x < 31) (L : ℕ → ℕ → V →ₗ[ℝ] ℝ) :
    ∑ c ∈ range 21, ∑ a ∈ range (sT (am c)), L c a (TF c x a) = ∑ t ∈ range (nt x + nt x), tu x t * L (elc x t) (eli x t) (ZT x t) := by
  simp only [push1 F hx]; rw [sum_comm]; /-> ⊢ (∑ y ∈ range (nt x + nt x), ∑ x_1 ∈ range 21, if x_1 = elc x y then tu x y * (L x_1 (eli x y)) (ZT x y) else 0) = … -/ exact sc fun t ht => by rw [sum_ite_eq', if_pos (mem_range.2 (F.1 x hx t ht).1)]
theorem pushG {x y} (hx : x < 31) (hy : y < 31) (B : V →ₗ[ℝ] V →ₗ[ℝ] ℝ) :
    ∑ c ∈ range 21, ∑ a ∈ range (sT (am c)), ∑ b ∈ range (sT (am c)), tG (am c) a b * B (TF c x a) (TF c y b) =
      ∑ t ∈ range (nt x + nt x), ∑ r ∈ range (nt y + nt y), GG x t y r * B (ZT x t) (ZT y r) := by
  have a := push2 F hx fun c a => ∑ b ∈ range (sT (am c)), tG (am c) a b • B.flip (TF c y b)
  --> a : ∑ c ∈ range 21, ∑ a ∈ range (sT (am c)), (∑ b ∈ range (sT (am c)), tG (am c) a b • B.flip (TF c y b)) (TF c x a) = ∑ t ∈ range (nt x + nt x), tu x t * (∑ b ∈ range (sT (am (elc x t))), tG (am (elc x t)) (eli x t) b • B.flip (TF (elc x t) y b)) (ZT x t)
  simp only [LinearMap.sum_apply, LinearMap.smul_apply, LinearMap.flip_apply, smul_eq_mul] at a
  --> a : ∑ x_1 ∈ range 21, ∑ a ∈ range (sT (am x_1)), ∑ d ∈ range (sT (am x_1)), tG (am x_1) a d * (B (TF x_1 x a)) (TF x_1 y d) = ∑ x_1 ∈ range (nt x + nt x), tu x x_1 * ∑ d ∈ range (sT (am (elc x x_1))), tG (am (elc x x_1)) (eli x x_1) d * (B (ZT x x_1)) (TF (elc x x_1) y d)
  refine a.trans (sc fun t _ => ?_)
  --> t : ℕ;  x✝ : t < nt x + nt x
  --> ⊢ tu x t * ∑ d ∈ range (sT (am (elc x t))), tG (am (elc x t)) (eli x t) d * (B (ZT x t)) (TF (elc x t) y d) = …
  have b := push1 F hy (elc x t) fun b => tG (am (elc x t)) (eli x t) b • B (ZT x t)
  --> b : ∑ a ∈ range (sT (am (elc x t))), (tG (am (elc x t)) (eli x t) a • B (ZT x t)) (TF (elc x t) y a) = ∑ t_1 ∈ range (nt y + nt y), if elc x t = elc y t_1 then tu y t_1 * (tG (am (elc x t)) (eli x t) (eli y t_1) • B (ZT x t)) (ZT y t_1) else 0
  simp only [LinearMap.smul_apply, smul_eq_mul] at b
  --> b : ∑ x_1 ∈ range (sT (am (elc x t))), tG (am (elc x t)) (eli x t) x_1 * (B (ZT x t)) (TF (elc x t) y x_1) = ∑ x_1 ∈ range (nt y + nt y), if elc x t = elc y x_1 then tu y x_1 * (tG (am (elc x t)) (eli x t) (eli y x_1) * (B (ZT x t)) (ZT y x_1)) else 0
  rw [b, mul_sum]; /-> ⊢ (∑ i ∈ range (nt y + nt y), tu x t * if elc x t = elc y i then tu y i * (tG (am (elc x t)) (eli x t) (eli y i) * (B (ZT x t)) (ZT y i)) else 0) = … -/ exact sc fun r _ => by rw [GG]; /-> r : ℕ;  x✝ : r < nt y + nt y  ⊢ (tu x t * if elc x t = elc y r then tu y r * (tG (am (elc x t)) (eli x t) (eli y r) * (B (ZT x t)) (ZT y r)) else 0) = (if elc x t = elc y r then tu x t * tG (am (elc x t)) (eli x t) (eli y r) * tu y r else 0) * (B (ZT x t)) (ZT y r) -/ split_ifs <;> ring
theorem csr {x} (hx : x < 31) (z : ℕ → ℕ → ℝ) (f : ℕ → ℝ) : ∑ t ∈ range (nt x + nt x), z (erc x t) (erj x t) * f t =
    ∑ c ∈ range 21, ∑ i ∈ range (sY (am c)), z c i * ∑ k ∈ range (tcn x (c * 2000 + i)), f (tmm x (c * 2000 + i) k) := by
  have K : Blocks (nt x + nt x) 42000 (tky x) (tps x) (tmm x) (tcn x) := ⟨F.2.2.1 x hx, F.2.2.2.1 x hx⟩
  have l {c} (h : c < 21) := (F.2.2.2.2.1.1 _ (am_lt h)).2
  --> l : ∀ {c : ℕ}, c < 21 → sY (am c) ≤ 2000
  refine .trans ?_ (sc fun c hc => sc fun i hi => congrArg _ (K.filt (by have := l hc; omega) f))
  --> ⊢ … = ∑ i ∈ range 21, ∑ i_1 ∈ range (sY (am i)), z i i_1 * ∑ i ∈ range (nt x + nt x) with tky x i = i * 2000 + i_1, f i
  simp only [sum_filter, mul_sum]
  --> ⊢ … = ∑ x_1 ∈ range 21, ∑ x_2 ∈ range (sY (am x_1)), ∑ i ∈ range (nt x + nt x), z x_1 x_2 * if tky x i = x_1 * 2000 + x_2 then f i else 0
  refine .trans (sc fun t ht => ?_) (sum_comm.trans (sc fun _ _ => sum_comm))
  --> t : ℕ;  ht : t < nt x + nt x
  --> ⊢ z (erc x t) (erj x t) * f t = ∑ y ∈ range 21, ∑ y_1 ∈ range (sY (am y)), z y y_1 * if tky x t = y * 2000 + y_1 then f t else 0
  obtain ⟨-, -, a, b⟩ := F.1 x hx t ht
  --> a : erc x t < 21;  b : erj x t < sY (am (erc x t))
  rw [sum_eq_single_of_mem _ (mem_range.2 a)]
  --> ⊢ z (erc x t) (erj x t) * f t = ∑ y ∈ range (sY (am (erc x t))), z (erc x t) y * if tky x t = erc x t * 2000 + y then f t else 0
  · simp [tky, b]
  --> ⊢ ∀ b ∈ range 21, b ≠ erc x t → (∑ y ∈ range (sY (am b)), z b y * if tky x t = b * 2000 + y then f t else 0) = 0
  · exact fun c hc e => sz fun i hi => by rw [if_neg (by have := l a; have := l (mem_range.1 hc); unfold tky; omega), mul_zero]
theorem KZ_le (l : V →ₗ[ℝ] ℝ) : ∑ x ∈ range 31, pg (ov l) (nt x + nt x) (GG x · x) (ZT x) ≤
    ∑ c ∈ range 21, pg (ov l) (sY (am c)) (fun i j => KBv (am c) i j + dl i j * (9000 * kw (am c) i ^ 2)) (ZZ c) := by
  have e : ∑ x ∈ range 31, pg (ov l) (nt x + nt x) (GG x · x) (ZT x) = Q4 sY (fun c i => l (ZZ c i)) KZ := Q4_sum fun x hx => by
    --> x : ℕ;  hx : x < 31
    --> ⊢ … = Q4 sY (fun c i => l (ZZ c i)) fun c i b j => ∑ k ∈ range (tcn x (c * 2000 + i)), ∑ l ∈ range (tcn x (b * 2000 + j)), GG x (tmm x (c * 2000 + i) k) x (tmm x (b * 2000 + j) l)
    rw [pg_ov, qf_eq]; simp only [ZT, csr F hx fun c i => l (ZZ c i)]
    --> ⊢ ∑ c ∈ range 21, ∑ i ∈ range (sY (am c)), l (ZZ c i) * ∑ k ∈ range (tcn x (c * 2000 + i)), ∑ c_1 ∈ range 21, ∑ i_1 ∈ range (sY (am c_1)), l (ZZ c_1 i_1) * ∑ k_1 ∈ range (tcn x (c_1 * 2000 + i_1)), GG x (tmm x (c * 2000 + i) k) x (tmm x (c_1 * 2000 + i_1) k_1) = …
    refine sc fun c _ => sc fun i _ => ?_
    --> c : ℕ;  x✝¹ : c < 21;  i : ℕ;  x✝ : i < sY (am c)
    --> ⊢ … = ∑ b ∈ range 21, ∑ j ∈ range (sY (am b)), (fun c i => l (ZZ c i)) c i * (fun c i b j => …) c i b j * (fun c i => l (ZZ c i)) b j
    rw [sum_comm, mul_sum]; refine sc fun b _ => ?_
    --> b : ℕ;  x✝ : b < 21
    --> ⊢ l (ZZ c i) * ∑ x_1 ∈ range (tcn x (c * 2000 + i)), ∑ i_1 ∈ range (sY (am b)), l (ZZ b i_1) * ∑ k ∈ range (tcn x (b * 2000 + i_1)), GG x (tmm x (c * 2000 + i) x_1) x (tmm x (b * 2000 + i_1) k) = …
    rw [sum_comm, mul_sum]; /-> ⊢ ∑ i_1 ∈ range (sY (am b)), l (ZZ c i) * ∑ x_1 ∈ range (tcn x (c * 2000 + i)), … = … -/ exact sc fun j _ => by rw [← mul_sum]; /-> j : ℕ;  x✝ : j < sY (am b)  ⊢ l (ZZ c i) * (l (ZZ b j) * ∑ i_1 ∈ range (tcn x (c * 2000 + i)), ∑ k ∈ range (tcn x (b * 2000 + j)), GG x (tmm x (c * 2000 + i) i_1) x (tmm x (b * 2000 + j) k)) = … -/ ring
  rw [e]; simp only [pg_ov]
  --> ⊢ Q4 sY (fun c i => l (ZZ c i)) KZ ≤ ∑ x ∈ range 21, qf (sY (am x)) (sY (am x)) (fun i j => KBv (am x) i j + dl i j * (9000 * kw (am x) i ^ 2)) (fun x_1 => l (ZZ x x_1)) fun x_1 => l (ZZ x x_1)
  exact_mod_cast dom (N := 9000) (B := fun c => KBv (am c)) (w := fun c => kw (am c)) (fun c => sY (am c)) F.2.2.2.2.1.2 F.2.2.2.2.2.2.2.1 _
theorem cross (P : PM.Facts) {x} (hx : x < 31) (X) : ∑ c ∈ range 21, ∑ a ∈ range (sT (am c)), Gam X ((XX c a - PX c a) ⊗ₜ TF c x a) (TU x) =
    Gam X (TSv x) (TU x) - Gam X (gem Pn Po (PPs x)) (TU x) := by
  refine (push2 F hx fun c a => (Gam X).flip (TU x) ∘ₗ TensorProduct.mk ℝ V V (XX c a - PX c a)).trans ?_
  --> ⊢ ∑ t ∈ range (nt x + nt x), tu x t * ((Gam X).flip (TU x) ∘ₗ (TensorProduct.mk ℝ V V) (XX (elc x t) (eli x t) - PX (elc x t) (eli x t))) (ZT x t) = …
  have px {c} (hc : c < 21) (a) : PX c a = lc Pn (PFf c a) Po := lc_push _ _ _ (qm c) _ _ fun j hj => .inr (PO_eq P hc hj)
  have e : gem Pn Po (PPs x) = lc (nt x) (tu x) fun t => PX (elc x t) (eli x t) ⊗ₜ PX (erc x t) (erj x t) := by
    rw [gem_lc]; refine ((lc_congr' fun t ht => ?_).trans (lc_lc ..)).symm
    --> t : ℕ;  ht : t < nt x
    --> ⊢ … = lc (Pn * Pn) (fun I => PFf (elc x t) (eli x t) (I / Pn) * PFf (erc x t) (erj x t) (I % Pn)) fun I => Po (I / Pn) ⊗ₜ[ℝ] Po (I % Pn)
    obtain ⟨a, -, b, -⟩ := F.1 x hx t (by omega)
    --> a : elc x t < 21;  b : erc x t < 21
    rw [px a, px b, lc_tmul]
  rw [e, TSv, lc_left, lc_left, sum_range_add, ← sum_add_distrib, ← sum_sub_distrib]; refine sc fun t ht => ?_
  --> t : ℕ;  ht : t < nt x
  --> ⊢ … + tu x (nt x + t) * ((Gam X).flip (TU x) ∘ₗ (TensorProduct.mk ℝ V V) (XX (elc x (nt x + t)) (eli x (nt x + t)) - PX (elc x (nt x + t)) (eli x (nt x + t)))) (ZT x (nt x + t)) = tu x t * ((Gam X) (XX (elc x t) (eli x t) ⊗ₜ[ℝ] XX (erc x t) (erj x t))) (TU x) - tu x t * ((Gam X) (PX (elc x t) (eli x t) ⊗ₜ[ℝ] PX (erc x t) (erj x t))) (TU x)
  obtain ⟨a, b, c, d, e, f⟩ := F.2.1 x hx t ht
  --> a : elc x (nt x + t) = erc x t;  b : eli x (nt x + t) = erj x t;  c : erc x (nt x + t) = elc x t
  --> d : sT (am (elc x t)) ≤ erj x (nt x + t);  e : vi (am (elc x t)) (erj x (nt x + t)) = eli x t
  --> f : tu x (nt x + t) = teps x * tu x t
  have g := (F.1 x hx (nt x + t) (by omega)).2.1
  --> g : eli x (nt x + t) < sT (am (elc x (nt x + t)))
  rw [a, b] at g
  --> g : erj x t < sT (am (erc x t))
  have s := Gam_TU F hx X ((XX (erc x t) (erj x t) - PX (erc x t) (erj x t)) ⊗ₜ PX (elc x t) (eli x t))
  --> s : ((Gam X) (sw ((XX (erc x t) (erj x t) - PX (erc x t) (erj x t)) ⊗ₜ[ℝ] PX (elc x t) (eli x t)))) (TU x) = teps x * ((Gam X) ((XX (erc x t) (erj x t) - PX (erc x t) (erj x t)) ⊗ₜ[ℝ] PX (elc x t) (eli x t))) (TU x)
  simp only [LinearMap.comp_apply, TensorProduct.mk_apply, LinearMap.flip_apply, ZT, ZZ, a, b, c, f, e, if_pos g, if_neg d.not_gt]
  --> ⊢ tu x t * ((Gam X) (… ⊗ₜ[ℝ] XX (erc x t) (erj x t))) (TU x) + teps x * tu x t * ((Gam X) ((XX (erc x t) (erj x t) - PX (erc x t) (erj x t)) ⊗ₜ[ℝ] PX (elc x t) (eli x t))) (TU x) = …
  rw [sw_tmul] at s
  --> s : ((Gam X) (PX (elc x t) (eli x t) ⊗ₜ[ℝ] …)) (TU x) = …
  simp only [TensorProduct.sub_tmul, TensorProduct.tmul_sub, map_sub, LinearMap.sub_apply] at s ⊢
  --> s : ((Gam X) (PX (elc x t) (eli x t) ⊗ₜ[ℝ] XX (erc x t) (erj x t))) (TU x) - ((Gam X) (PX (elc x t) (eli x t) ⊗ₜ[ℝ] PX (erc x t) (erj x t))) (TU x) = teps x * (((Gam X) (XX (erc x t) (erj x t) ⊗ₜ[ℝ] PX (elc x t) (eli x t))) (TU x) - ((Gam X) (PX (erc x t) (erj x t) ⊗ₜ[ℝ] PX (elc x t) (eli x t))) (TU x))
  --> ⊢ tu x t * (… - ((Gam X) (PX (elc x t) (eli x t) ⊗ₜ[ℝ] XX (erc x t) (erj x t))) (TU x)) + teps x * tu x t * (((Gam X) (XX (erc x t) (erj x t) ⊗ₜ[ℝ] PX (elc x t) (eli x t))) (TU x) - ((Gam X) (PX (erc x t) (erj x t) ⊗ₜ[ℝ] PX (elc x t) (eli x t))) (TU x)) = tu x t * ((Gam X) (XX (elc x t) (eli x t) ⊗ₜ[ℝ] XX (erc x t) (erj x t))) (TU x) - …
  linear_combination -tu x t * s
theorem tail_step (P : PM.Facts) (C : Cyl.Facts) (G : Prim.Facts) (pos : ∀ f, 0 ≤ hform f + LamF (ip f)) :
    ∃ Φ, Lin Φ ∧ (∀ f, Φ (ov (ip f)) ≤ hform f + odel * ip f f) ∧ ∀ X ∈ Deg 14, pg (gam X) Pn PA Po +
      2 * ∑ x ∈ range 31, Gam X (gem Pn Po (PPs x)) (TU x) - pg (Gam X) 31 Gram TU ≤ Φ (gam X) + 2 * ∑ x ∈ range 31, Gam X (TSv x) (TU x) := by
  obtain ⟨ξ, hξ, ob⟩ := one_body C G pos
  --> ξ : ℕ → ℕ → V;  hξ : ∀ c < 21, ∀ a < sT (am c), XX c a = lc (sT (am c)) (NNv (am c) a) (ξ c)
  --> ob : ∀ (f : TV Space), ∑ c ∈ range 21, (pg (ov (ip f)) (sT (am c)) (NNv (am c)) (ξ c) - pg (ov (ip f)) (sL (am c)) (Lbv (am c)) (XX c)) ≤ hform f + odel * (ip f) f
  refine ⟨fun B => ∑ c ∈ range 21, (pg B (sT (am c)) (NNv (am c)) (ξ c) - pg B (sY (am c)) (JF (am c)) (ZZ c)) + 132 * ∑ x ∈ range 31, pg B (nt x + nt x) (GG x · x) (ZT x),
    (Lin.sum _ fun _ => (Lin.pg ..).sub (Lin.pg ..)).add ((Lin.sum _ fun _ => Lin.pg ..).mul _), fun f => ?_, fun X hX => ?_⟩
  --> f : TV Space
  --> ⊢ (fun B => ∑ c ∈ range 21, (pg B (sT (am c)) (NNv (am c)) (ξ c) - pg B (sY (am c)) (JF (am c)) (ZZ c)) + 132 * ∑ x ∈ range 31, pg B (nt x + nt x) (fun x_1 => GG x x_1 x) (ZT x)) (ov (ip f)) ≤ hform f + odel * (ip f) f
  · have e (c) (hc : c < 21) : pg (ov (ip f)) (sY (am c)) (JF (am c)) (ZZ c) =
        132 * pg (ov (ip f)) (sY (am c)) (fun i j => KBv (am c) i j + dl i j * (9000 * kw (am c) i ^ 2)) (ZZ c) + pg (ov (ip f)) (sL (am c)) (Lbv (am c)) (XX c) := by
      have l := (C.1 _ (am_lt hc)).1
      --> l : sL (am c) ≤ sT (am c)
      unfold JF; rw [pg_add, pg_mul, ndl_eq, pg_pad _ (l.trans (F.2.2.2.2.1.1 _ (am_lt hc)).1)]
      --> ⊢ … + pg (ov (ip f)) (sL (am c)) (Lbv (am c)) (ZZ c) = 132 * pg (ov (ip f)) (sY (am c)) (fun i j => KBv (am c) i j + dl i j * (9000 * kw (am c) i ^ 2)) (ZZ c) + …
      exact congrArg _ (pg_congr' _ (fun i hi => if_pos (hi.trans_le l)) _)
    have a := ob f; have b := KZ_le F (ip f)
    --> a : ∑ c ∈ range 21, (pg (ov (ip f)) (sT (am c)) (NNv (am c)) (ξ c) - pg (ov (ip f)) (sL (am c)) (Lbv (am c)) (XX c)) ≤ hform f + odel * (ip f) f
    --> b : ∑ x ∈ range 31, pg (ov (ip f)) (nt x + nt x) (fun x_1 => GG x x_1 x) (ZT x) ≤ ∑ c ∈ range 21, pg (ov (ip f)) (sY (am c)) (fun i j => KBv (am c) i j + dl i j * (9000 * kw (am c) i ^ 2)) (ZZ c)
    simp only [sum_sub_distrib] at a ⊢
    --> a : ∑ x ∈ range 21, pg (ov (ip f)) (sT (am x)) (NNv (am x)) (ξ x) - ∑ x ∈ range 21, pg (ov (ip f)) (sL (am x)) (Lbv (am x)) (XX x) ≤ hform f + odel * (ip f) f
    --> ⊢ ∑ x ∈ range 21, pg (ov (ip f)) (sT (am x)) (NNv (am x)) (ξ x) - ∑ x ∈ range 21, pg (ov (ip f)) (sY (am x)) (JF (am x)) (ZZ x) + 132 * ∑ x ∈ range 31, pg (ov (ip f)) (nt x + nt x) (fun x_1 => GG x x_1 x) (ZT x) ≤ hform f + odel * (ip f) f
    rw [sc e, sum_add_distrib, ← mul_sum]; /-> ⊢ … - (132 * ∑ i ∈ range 21, pg (ov (ip f)) (sY (am i)) (fun i_1 j => KBv (am i) i_1 j + dl i_1 j * (9000 * kw (am i) i_1 ^ 2)) (ZZ i) + ∑ x ∈ range 21, pg (ov (ip f)) (sL (am x)) (Lbv (am x)) (XX x)) + … ≤ hform f + odel * (ip f) f -/ linarith
  --> X : Fock;  hX : X ∈ Deg 14
  --> ⊢ … ≤ (fun B => ∑ c ∈ range 21, (pg B (sT (am c)) (NNv (am c)) (ξ c) - pg B (sY (am c)) (JF (am c)) (ZZ c)) + 132 * ∑ x ∈ range 31, pg B (nt x + nt x) (fun x_1 => GG x x_1 x) (ZT x)) (gam X) + …
  have k (c) (hc : c ∈ range 21) : 0 ≤ pg (gam X) (sT (am c)) (NNv (am c)) (ξ c) - pg (gam X) (sY (am c)) (JF (am c)) (ZZ c) - pg (gam X) (sP (am c)) (tAs (am c)) (PO c) +
      2 * ∑ x ∈ range 31, ∑ a ∈ range (sT (am c)), Gam X ((XX c a - PX c a) ⊗ₜ TF c x a) (TU x) +
      pg (Gam X) 31 (fun x y => ∑ a ∈ range (sT (am c)), ∑ b ∈ range (sT (am c)), tG (am c) a b * ip (TF c x a) (TF c y b)) TU +
      132 * ∑ x ∈ range 31, pg (gam X) (sT (am c)) (tG (am c)) (TF c x) := by
    rw [mem_range] at hc; have hm := am_lt hc
    --> hc : c < 21;  hm : am c < 11
    have po (p) (hp : p < sP (am c)) : PO c p = lc (sT (am c)) (CN_tab (CN_off (am c) + p)) (ξ c) := by
      rw [PO, lc_congr' fun a ha => hξ c hc a (ha.trans_le (P.2.2.2.2.1 _ hm)), lc_lc]; /-> ⊢ lc (sT (am c)) (fun j => ∑ i ∈ range (sB (am c)), PU (am c) p i * NNv (am c) i j) (ξ c) = … -/ exact lc_congr fun b hb => (CN_eq hm hp hb).symm
    have px (a) : PX c a = lc (sT (am c)) (PCN (am c) a) (ξ c) := by rw [PX, lc_congr' po, lc_lc]; /-> ⊢ lc (sT (am c)) (fun j => ∑ i ∈ range (sP (am c)), tPi (am c) a i * CN_tab (CN_off (am c) + i) j) (ξ c) = lc (sT (am c)) (PCN (am c) a) (ξ c) -/ rfl
    have zz (j) (hj : j < sY (am c)) : ZZ c j = lc (sT (am c)) (fun b => TE_tab (TE_off (am c) + b) j) (ξ c) := by
      rw [lc_congr fun b hb => TE_eq hm hb hj]; unfold ZZ TE; split_ifs with h
      --> h : j < sT (am c)  ⊢ XX c j = lc (sT (am c)) (fun b => NNv (am c) j b) (ξ c)
      exacts [hξ c hc j h, px _]
    refine (tail_bound (n := sT (am c)) (A := fun a b => tAt_tab (tAt_off (am c) + a) b) (B := tB (am c)) (G := tG (am c)) (F.2.2.2.2.2.2.2.2.1 _ hm) hX (ξ c) (TF c) TU
      fun Y hY => pair_bound (Po_on P C G) (ndl_eq ▸ F.2.2.2.2.2.2.1) hY).trans (le_of_eq ?_)
    --> ⊢ pg (gam X) (sT (am c)) (fun a b => tAt_tab (tAt_off (am c) + a) b) (ξ c) + ∑ i ∈ range 31, ∑ a ∈ range (sT (am c)), ((Gam X) (lc (sT (am c)) (tB (am c) a) (ξ c) ⊗ₜ[ℝ] TF c i a)) (TU i) + pg (Gam X) 31 (fun i j => ∑ a ∈ range (sT (am c)), ∑ b ∈ range (sT (am c)), tG (am c) a b * (ip (TF c i a)) (TF c j b)) TU + 132 * ∑ i ∈ range 31, pg (gam X) (sT (am c)) (tG (am c)) (TF c i) = …
    refine congrArg (· + _) (congrArg (· + _) (congrArg₂ _ ?_ ?_))
    --> ⊢ pg (gam X) (sT (am c)) (fun a b => tAt_tab (tAt_off (am c) + a) b) (ξ c) = pg (gam X) (sT (am c)) (NNv (am c)) (ξ c) - pg (gam X) (sY (am c)) (JF (am c)) (ZZ c) - pg (gam X) (sP (am c)) (tAs (am c)) (PO c)
    · rw [pg_congr' _ zz, pg_congr' _ po, pg_lc, pg_lc, ← pg_sub, ← pg_sub]
      --> ⊢ … = pg (gam X) (sT (am c)) (fun i j => (NNv (am c) i j - qf (sY (am c)) (sY (am c)) (JF (am c)) (fun x => TE_tab (TE_off (am c) + i) x) fun x => TE_tab (TE_off (am c) + j) x) - qf (sP (am c)) (sP (am c)) (tAs (am c)) (fun x => CN_tab (CN_off (am c) + x) i) fun x => CN_tab (CN_off (am c) + x) j) (ξ c)
      refine pg_congr _ (fun a ha b hb => ?_) _
      --> a : ℕ;  ha : a < sT (am c);  b : ℕ;  hb : b < sT (am c)
      --> ⊢ tAt_tab (tAt_off (am c) + a) b = (NNv (am c) a b - qf (sY (am c)) (sY (am c)) (JF (am c)) (fun x => TE_tab (TE_off (am c) + a) x) fun x => TE_tab (TE_off (am c) + b) x) - qf (sP (am c)) (sP (am c)) (tAs (am c)) (fun x => CN_tab (CN_off (am c) + x) a) fun x => CN_tab (CN_off (am c) + x) b
      rw [tAt_eq hm ha hb, tAt, tA, qf_eq, qf_eq]
      refine congrArg₂ _ (congrArg _ (sc fun i hi => congrArg _ ?_)) (sc fun p hp => congrArg _ (AC_eq hm hb hp))
      --> i : ℕ;  hi : i < sY (am c)
      --> ⊢ JT_tab (JT_off (am c) + b) i = ∑ j ∈ range (sY (am c)), TE_tab (TE_off (am c) + b) j * JF (am c) i j
      exact (JT_eq hm hb hi).trans (sc fun j hj => congrArg _ (JF_eq hm hi hj))
    --> ⊢ ∑ i ∈ range 31, ∑ a ∈ range (sT (am c)), ((Gam X) (lc (sT (am c)) (tB (am c) a) (ξ c) ⊗ₜ[ℝ] TF c i a)) (TU i) = 2 * ∑ x ∈ range 31, ∑ a ∈ range (sT (am c)), ((Gam X) ((XX c a - PX c a) ⊗ₜ[ℝ] TF c x a)) (TU x)
    · simp only [mul_sum]; refine sc fun x _ => sc fun a ha => ?_
      --> x : ℕ;  x✝ : x < 31;  a : ℕ;  ha : a < sT (am c)
      --> ⊢ ((Gam X) (lc (sT (am c)) (tB (am c) a) (ξ c) ⊗ₜ[ℝ] TF c x a)) (TU x) = 2 * …
      have : lc (sT (am c)) (tB (am c) a) (ξ c) = (2 : ℝ) • (XX c a - PX c a) := by
        rw [hξ c hc a ha, px]; /-> ⊢ lc (sT (am c)) (tB (am c) a) (ξ c) = 2 • (lc (sT (am c)) (NNv (am c) a) (ξ c) - lc (sT (am c)) (PCN (am c) a) (ξ c)) -/ simp only [lc, tB, ← sum_sub_distrib, smul_sum, ← sub_smul, smul_smul]
      rw [this, ← TensorProduct.smul_tmul', map_smul]; /-> ⊢ (2 • (Gam X) ((XX c a - PX c a) ⊗ₜ[ℝ] TF c x a)) (TU x) = … -/ rfl
  have s := sum_nonneg k
  rw [sum_add_distrib, sum_add_distrib, sum_add_distrib, sum_sub_distrib, ← PA_eq P, ← mul_sum, ← mul_sum, sum_comm, sc fun x hx => cross F P hx X, ← pg_sum,
    sum_comm (s := range 21), sum_sub_distrib (s := range 31)] at s
  have a : ∑ x ∈ range 31, ∑ c ∈ range 21, pg (gam X) (sT (am c)) (tG (am c)) (TF c x) = ∑ x ∈ range 31, pg (gam X) (nt x + nt x) (GG x · x) (ZT x) :=
    sc fun x hx => pushG F hx hx _
  rw [a, pg_congr (Gam X) (A' := Gram) fun x hx y hy => ?_] at s
  --> s : 0 ≤ ∑ x ∈ range 21, (pg (gam X) (sT (am x)) (NNv (am x)) (ξ x) - pg (gam X) (sY (am x)) (JF (am x)) (ZZ x)) - pg (gam X) Pn PA Po + 2 * (∑ x ∈ range 31, ((Gam X) (TSv x)) (TU x) - ∑ x ∈ range 31, ((Gam X) (gem Pn Po (PPs x))) (TU x)) + pg (Gam X) 31 Gram TU + 132 * ∑ x ∈ range 31, pg (gam X) (nt x + nt x) (fun x_1 => GG x x_1 x) (ZT x)
  · simp only; /-> ⊢ … ≤ ∑ c ∈ range 21, (pg (gam X) (sT (am c)) (NNv (am c)) (ξ c) - pg (gam X) (sY (am c)) (JF (am c)) (ZZ c)) + 132 * ∑ x ∈ range 31, pg (gam X) (nt x + nt x) (fun x_1 => GG x x_1 x) (ZT x) + … -/ linarith
  --> x : ℕ;  hx : x < 31;  y : ℕ;  hy : y < 31
  --> ⊢ ∑ k ∈ range 21, ∑ a ∈ range (sT (am k)), ∑ b ∈ range (sT (am k)), tG (am k) a b * (ip (TF k x a)) (TF k y b) = Gram x y
  rw [pushG F hx hy]; refine sc fun t ht => sc fun r hr => ?_
  --> t : ℕ;  ht : t < nt x + nt x;  r : ℕ;  hr : r < nt y + nt y
  --> ⊢ GG x t y r * (ip (ZT x t)) (ZT y r) = if elc x t = elc y r ∧ erc x t = erc y r then GG x t y r * SZv (am (erc x t)) (erj x t) (erj y r) else 0
  obtain ⟨-, -, a, b⟩ := F.1 x hx t ht; obtain ⟨-, -, c, d⟩ := F.1 y hy r hr
  --> a : erc x t < 21;  b : erj x t < sY (am (erc x t));  c : erc y r < 21
  --> d : erj y r < sY (am (erc y r))
  rw [ZT, ZT, matZ P C G _ a _ c _ b _ d, dl]
  --> ⊢ GG x t y r * ((if erc x t = erc y r then 1 else 0) * …) = if elc x t = elc y r ∧ erc x t = erc y r then GG x t y r * SZv (am (erc x t)) (erj x t) (erj y r) else 0
  by_cases h : elc x t = elc y r
  --> h : elc x t = elc y r
  · simp only [h, true_and]; /-> ⊢ … = if erc x t = erc y r then … else 0 -/ split_ifs <;> ring
  --> h : ¬elc x t = elc y r
  · simp [GG, h]
end
end Be
end
end

-- Module TI
def TI.Facts : Prop :=
  (∀ «x» : ℕ, «x» < (31 : ℕ) → (∀ «t» : ℕ, «t» < (Numerics.«nt» «x») → (∀ «I» : ℕ, «I» < (((Numerics.«td1» «x» «t») + (1 : ℕ)) * ((Numerics.«td2» «x» «t») + (1 : ℕ))) → (((Numerics.«taa» «x» «t» «I») = (0 : ℝ)) ∨ (((Numerics.«tlook» «x» «t» «I») < (Numerics.«tna» «x»)) ∧ … (the rest restates the numerics in Lean)
section
noncomputable section
namespace Be
open QM Finset MeasureTheory Numerics
open scoped RealInnerProductSpace
theorem tW_eq (x e : ℕ) : tW x e = tW_raw x e := by
  refine ite_eq_right_iff.2 fun ⟨ha, hb⟩ => ?_
  --> x✝ : x < 31 ∧ e < tW_sz x;  ha : x < 31;  hb : e < tW_sz x  ⊢ tW_tab (tW_off x + e) = tW_raw x e
  simp only [tW_tab, find_eq tW_sz tW_off tW_find (fun _ => by rw [tW_off]; rfl) (fun _ _ _ => by rw [tW_find]) ha hb, Nat.add_sub_cancel_left]
def CE (x e : ℕ) : V2 := pr (Ppa (tI x e)) (tx1 x e) (ty1 x e) (Pza (tI x e) (tck x e)) ⊗ₜ pr (Ppb (tI x e)) (tx2 x e) (ty2 x e) (Pzb (tI x e) (tck x e))
def TT (x : ℕ) : V2 := TSv x + teps x • sw (TSv x)
theorem W2_swl (k u v) : W2 k (sw u) v = W2 k u (sw v) := by rw [← W2_sw, sw_sw]
section
variable (F : TI.Facts)
include F
theorem TS_eq {x} (hx : x < 31) : TSv x = lc (tne x) (tW x) (CE x) := by
  have a : TSv x = lc (tna x) (tW x) (CE x) := by
    rw [lc_congr fun e _ => tW_eq x e]
    --> ⊢ TSv x = lc (tna x) (tW_raw x) (CE x)
    refine (lc_congr' fun t ht => ?_).trans (lc_lc ..)
    --> t : ℕ;  ht : t < nt x
    --> ⊢ XX (elc x t) (eli x t) ⊗ₜ[ℝ] XX (erc x t) (erj x t) = lc (tna x) (fun j => ∑ I ∈ range ((td1 x t + 1) * (td2 x t + 1)), if tlook x t I = j then taa x t I else 0) (CE x)
    refine (lc_tmul ..).trans (lc_push _ _ (taa x t) (tlook x t) _ _ fun I hI => (F.1 x hx t ht I hI).imp id fun ⟨h, a, b, c, d, e, f, g, i⟩ => ⟨h, ?_⟩)
    --> I : ℕ;  hI : I < (gd (am (elc x t)) (eli x t) + 1) * (gd (am (erc x t)) (erj x t) + 1)
    --> h : tlook x t I < tna x;  a : Ppa (tI x (tlook x t I)) = gs (am (elc x t)) (eli x t)
    --> b : Ppb (tI x (tlook x t I)) = gs (am (erc x t)) (erj x t)
    --> c : Pza (tI x (tlook x t I)) (tck x (tlook x t I)) = gz (am (elc x t)) (eli x t)
    --> d : Pzb (tI x (tlook x t I)) (tck x (tlook x t I)) = gz (am (erc x t)) (erj x t)
    --> e : tx1 x (tlook x t I) = td1 x t - I / (td2 x t + 1);  f : ty1 x (tlook x t I) = I / (td2 x t + 1)
    --> g : tx2 x (tlook x t I) = td2 x t - I % (td2 x t + 1);  i : ty2 x (tlook x t I) = I % (td2 x t + 1)
    --> ⊢ pr (gs (am (elc x t)) (eli x t)) (gd (am (elc x t)) (eli x t) - I / (gd (am (erc x t)) (erj x t) + 1)) (I / (gd (am (erc x t)) (erj x t) + 1)) (gz (am (elc x t)) (eli x t)) ⊗ₜ[ℝ] pr (gs (am (erc x t)) (erj x t)) (gd (am (erc x t)) (erj x t) - I % (gd (am (erc x t)) (erj x t) + 1)) (I % (gd (am (erc x t)) (erj x t) + 1)) (gz (am (erc x t)) (erj x t)) = CE x (tlook x t I)
    rw [CE, a, b, c, d, e, f, g, i]; /-> ⊢ … = pr (gs (am (elc x t)) (eli x t)) (td1 x t - I / (td2 x t + 1)) (I / (td2 x t + 1)) (gz (am (elc x t)) (eli x t)) ⊗ₜ[ℝ] pr (gs (am (erc x t)) (erj x t)) (td2 x t - I % (td2 x t + 1)) (I % (td2 x t + 1)) (gz (am (erc x t)) (erj x t)) -/ rfl
  obtain ⟨l, -, z⟩ := F.2.1 x hx
  --> l : tne x ≤ tna x;  z : ∀ e < tna x, e < tne x ∨ tW x e = 0
  exact a.trans (sum_subset (range_mono l) fun e h n => by rw [(z e (mem_range.1 h)).resolve_left (by simpa using n), zero_smul]).symm
theorem tin_eq (P : PM.Facts) {x} (hx : x < 31) (J l a b c d) : tin x J l a b c d = W2 PK (TSv x) (pr (Ppa J) a b (Pza J l) ⊗ₜ pr (Ppb J) c d (Pzb J l)) := by
  rw [TS_eq F hx, lc_left]; refine sc fun e _ => ?_
  --> e : ℕ;  x✝ : e < tne x
  --> ⊢ (if (tx1 x e + a + (tx2 x e + c)) % 2 = 1 ∨ (ty1 x e + b + (ty2 x e + d)) % 2 = 1 then 0 else tW x e * Peri (tI x e) J (tck x e) l (tx1 x e + a) (tx2 x e + c) (ty1 x e + b) (ty2 x e + d)) = tW x e * ((W2 PK) (CE x e)) …
  split_ifs with h
  --> h : (tx1 x e + a + (tx2 x e + c)) % 2 = 1 ∨ (ty1 x e + b + (ty2 x e + d)) % 2 = 1
  --> ⊢ 0 = tW x e * ((W2 PK) (CE x e)) (pr (Ppa J) a b (Pza J l) ⊗ₜ[ℝ] pr (Ppb J) c d (Pzb J l))
  · exact (mul_eq_zero_of_right _ (G4_odd (PRad P) h)).symm
  --> h : ¬((tx1 x e + a + (tx2 x e + c)) % 2 = 1 ∨ (ty1 x e + b + (ty2 x e + d)) % 2 = 1)
  --> ⊢ tW x e * Peri (tI x e) J (tck x e) l (tx1 x e + a) (tx2 x e + c) (ty1 x e + b) (ty2 x e + d) = tW x e * ((W2 PK) (CE x e)) (pr (Ppa J) a b (Pza J l) ⊗ₜ[ℝ] pr (Ppb J) c d (Pzb J l))
  · exact congrArg _ (Peri_eq P ..)
theorem MP2_eq (P : PM.Facts) {x p q} (hx : x < 31) (hp : p < Pn) (hq : q < Pn) : MP2 x p q = W2 PK (TSv x) (Po p ⊗ₜ Po q) := by
  refine .trans (sc fun i hi => congrArg _ ?_) (lc_map (W2 PK (TSv x) ∘ₗ (TensorProduct.mk ℝ V V).flip (Po q)) ..).symm
  --> i : ℕ;  hi : i < Pcn p
  --> ⊢ MP1 x (Pcl p + i) q = ((W2 PK) (TSv x) ∘ₗ (TensorProduct.mk ℝ V V).flip (Po q)) (Pb (Pcl p + i))
  refine .trans (sc fun j hj => congrArg _ ?_) (lc_map (W2 PK (TSv x) ∘ₗ TensorProduct.mk ℝ V V (Pb (Pcl p + i))) ..).symm
  --> j : ℕ;  hj : j < Pcn q
  --> ⊢ MP0 (Pcl p + i) (Pcl q + j) x = ((W2 PK) (TSv x) ∘ₗ (TensorProduct.mk ℝ V V) (Pb (Pcl p + i))) (Pb (Pcl q + j))
  obtain ⟨a, b, c, d⟩ := P.1 _ (P.2.1 p hp i hi).1 _ (P.2.1 q hq j hj).1
  --> a : Ppa (Ppi (Pcl p + i) (Pcl q + j)) = Pps (Pcl p + i)
  --> b : Ppb (Ppi (Pcl p + i) (Pcl q + j)) = Pps (Pcl q + j)
  --> c : Pza (Ppi (Pcl p + i) (Pcl q + j)) (Ppk (Pcl p + i) (Pcl q + j)) = Ppz (Pcl p + i)
  --> d : Pzb (Ppi (Pcl p + i) (Pcl q + j)) (Ppk (Pcl p + i) (Pcl q + j)) = Ppz (Pcl q + j)
  rw [MP0, tin_eq F P hx, a, b, c, d]; /-> ⊢ ((W2 PK) (TSv x)) (pr (Pps (Pcl p + i)) (Ppx (Pcl p + i)) (Ppy (Pcl p + i)) (Ppz (Pcl p + i)) ⊗ₜ[ℝ] pr (Pps (Pcl q + j)) (Ppx (Pcl q + j)) (Ppy (Pcl q + j)) (Ppz (Pcl q + j))) = … -/ rfl
theorem MPf_eq (P : PM.Facts) {x p q} (hx : x < 31) (hp : p < Pn) (hq : q < Pn) : MPf x p q = W2 PK (TT x) (Po p ⊗ₜ Po q) := by
  simp only [MPf, MP2_eq F P hx, hp, hq, TT, map_add, map_smul, LinearMap.add_apply, LinearMap.smul_apply, W2_swl, sw_tmul, smul_eq_mul]
theorem Mtt_eq (P : PM.Facts) {x y} (hx : x < 31) (hy : y < 31) : Mtt x y = W2 PK (TT x) (TT y) := by
  have k {x y} (hx : x < 31) (hy : y < 31) (h : y ≤ x) : Mtl x y = W2 PK (TT x) (TT y) := by
    have a : Wss x y = W2 PK (TSv x) (TSv y) := by rw [TS_eq F hy, lc_right]; /-> ⊢ Wss x y = ∑ i ∈ range (tne y), tW y i * ((W2 PK) (TSv x)) (CE y i) -/ exact sc fun e _ => congrArg _ (tin_eq F P hx ..)
    have b : Wsw x y = W2 PK (TSv x) (sw (TSv y)) := by
      rw [TS_eq F hy, lc_map sw, lc_right]; refine sc fun e he => congrArg _ ?_
      --> e : ℕ;  he : e < tne y
      --> ⊢ tin x (tJ y e) (tcl y e) (tx2 y e) (ty2 y e) (tx1 y e) (ty1 y e) = ((W2 PK) (TSv x)) (sw (CE y e))
      obtain ⟨a, b, c, d⟩ := F.2.2.1 y hy e he
      --> a : Ppa (tJ y e) = Ppb (tI y e);  b : Ppb (tJ y e) = Ppa (tI y e)
      --> c : Pza (tJ y e) (tcl y e) = Pzb (tI y e) (tck y e)
      --> d : Pzb (tJ y e) (tcl y e) = Pza (tI y e) (tck y e)
      rw [tin_eq F P hx, a, b, c, d, CE, sw_tmul]
    simp only [Mtl, h, true_and, TT, map_add, map_smul, LinearMap.add_apply, LinearMap.smul_apply, W2_swl, sw_sw, smul_eq_mul, ← a, ← b]
    --> ⊢ (if teps x = teps y then 2 * (Wss x y + teps x * Wsw x y) else 0) = Wss x y + teps x * Wsw x y + teps y * (Wsw x y + teps x * Wss x y)
    rcases (F.2.1 x hx).2.1 with e | e <;> rcases (F.2.1 y hy).2.1 with f | f <;> norm_num [e, f] <;> ring
  rw [Mtt]; split_ifs with h
  --> h : y ≤ x  ⊢ Mtl x y = ((W2 PK) (TT x)) (TT y)
  exacts [k hx hy h, (k hy hx (by omega)).trans (W2_comm ..)]
end
end Be
end
end

-- Module Sdp
section
noncomputable section
namespace Be
open QM Finset MeasureTheory Numerics
open scoped RealInnerProductSpace
theorem sZB_eq (a b : ℕ) : sZB a b = sZB_raw a b := by
  refine ite_eq_right_iff.2 fun ⟨ha, hb, hl⟩ => ?_
  --> x✝ : a < sNr ∧ b - sZB_lo a < sZB_sz a ∧ sZB_lo a ≤ b;  ha : a < sNr;  hb : b - sZB_lo a < sZB_sz a
  --> hl : sZB_lo a ≤ b  ⊢ sZB_tab (sZB_off a + (b - sZB_lo a)) = sZB_raw a b
  simp only [sZB_tab, find_eq sZB_sz sZB_off sZB_find (fun _ => by rw [sZB_off]; rfl) (fun _ _ _ => by rw [sZB_find]) ha hb, Nat.add_sub_cancel_left, Nat.add_sub_cancel' hl]
def slv (a k : ℕ) : ℝ := sLN a k - 33554432
theorem sZB_val (a b) : sZB a b = ∑ k ∈ range sRx, slv a k * slv b k := by
  rw [sZB_eq, sZB_raw]
  --> ⊢ ↑(∑ k ∈ range sRx, sLN a k * sLN b k) - 33554432 * (sLS a + sLS b) + ↑sRx * 1125899906842624 = ∑ k ∈ range sRx, slv a k * slv b k
  have this (k) : slv a k * slv b k = (sLN a k : ℝ) * sLN b k - 33554432 * ((sLN a k : ℝ) + sLN b k) + 1125899906842624 := by unfold slv; /-> ⊢ (↑(sLN a k) - 33554432) * (↑(sLN b k) - 33554432) = … -/ ring
  simp [this, sLS, sum_add_distrib, ← mul_sum]
theorem sZK_val (a b) : sZK a b = ∑ k ∈ range sRx, slv a k * slv b k := by
  rw [sZK, sZB_val, sZB_val]; split_ifs; rfl; /-> h✝ : ¬b ≤ a  ⊢ ∑ k ∈ range sRx, slv b k * slv a k = ∑ k ∈ range sRx, slv a k * slv b k -/ exact sc fun _ _ => mul_comm ..
theorem comm4 {α β γ δ : Type} (a : Finset α) (b : Finset β) (c : Finset γ) (d : Finset δ) (F : α → β → γ → δ → ℝ) :
    ∑ i ∈ a, ∑ j ∈ b, ∑ k ∈ c, ∑ l ∈ d, F i j k l = ∑ k ∈ c, ∑ l ∈ d, ∑ i ∈ a, ∑ j ∈ b, F i j k l := by
  simpa only [sum_product] using sum_comm (s := a ×ˢ b) (t := c ×ˢ d) (f := fun x y => F x.1 x.2 y.1 y.2)
theorem sxr_lt (p q) : sxr p q < 4 := by unfold sxr x3; /-> ⊢ (Poc p + Poc q + 0) % 2 + 2 * ((Poc p / 2 + Poc q / 2 + 0 / 2) % 2) < 4 -/ omega
def svv (k c t p q : ℕ) : ℝ := ∑ i ∈ range (sns k), if scp k p q i = c then sMl k p q i * slv (sW k p q i / 128) t else 0
theorem sZ_val (k p q r s) : sZ k p q r s = ∑ c ∈ range 512, ∑ t ∈ range sRx, svv k c t p q * svv k c t r s := by
  simp only [svv, sum_mul_sum]; rw [comm4, sZ]; refine sc fun i _ => sc fun j _ => ?_
  --> i : ℕ;  x✝¹ : i < sns k;  j : ℕ;  x✝ : j < sns k
  --> ⊢ (if scp k p q i = scp k r s j then sMl k p q i * sMl k r s j * sZK (sW k p q i / 128) (sW k r s j / 128) else 0) = ∑ i_1 ∈ range 512, ∑ j_1 ∈ range sRx, (if scp k p q i = i_1 then sMl k p q i * slv (sW k p q i / 128) j_1 else 0) * if scp k r s j = i_1 then sMl k r s j * slv (sW k r s j / 128) j_1 else 0
  rw [sum_eq_single_of_mem (scp k r s j) (mem_range.2 (by have := sxr_lt r s; unfold scp; omega)) fun c _ h => sz fun t _ => by rw [if_neg h.symm, mul_zero]]
  --> ⊢ … = ∑ i_1 ∈ range sRx, (if scp k p q i = scp k r s j then sMl k p q i * slv (sW k p q i / 128) i_1 else 0) * if scp k r s j = scp k r s j then sMl k r s j * slv (sW k r s j / 128) i_1 else 0
  by_cases h : scp k p q i = scp k r s j
  --> h : scp k p q i = scp k r s j
  · simp only [if_pos h, if_true, sZK_val, mul_sum]; /-> ⊢ ∑ i_1 ∈ range sRx, sMl k p q i * sMl k r s j * (slv (sW k p q i / 128) i_1 * slv (sW k r s j / 128) i_1) = ∑ x ∈ range sRx, sMl k p q i * slv (sW k p q i / 128) x * (sMl k r s j * slv (sW k r s j / 128) x) -/ exact sc fun _ _ => by ring
  --> h : ¬scp k p q i = scp k r s j
  · simp only [if_neg h, zero_mul, sum_const_zero]
theorem sZ_zero {k p q r s} (h : sxr p q ≠ sxr r s) : sZ k p q r s = 0 :=
  sz fun i _ => sz fun j _ => if_neg (by have := sxr_lt p q; have := sxr_lt r s; unfold scp; /-> this✝ : sxr p q < 4;  this : sxr r s < 4  ⊢ ¬sW k p q i % 128 * 4 + sxr p q = sW k r s j % 128 * 4 + sxr r s -/ omega)
theorem sxr_iff (p q r s) : sxr p q = sxr r s ↔ (Poc p + Poc q + Poc r + Poc s) % 2 = 0 ∧ (Poc p / 2 + Poc q / 2 + Poc r / 2 + Poc s / 2) % 2 = 0 := by
  unfold sxr x3; generalize Poc p / 2 = a; generalize Poc q / 2 = b; generalize Poc r / 2 = c; generalize Poc s / 2 = d; /-> a b c d : ℕ  ⊢ (Poc p + Poc q + 0) % 2 + 2 * ((a + b + 0 / 2) % 2) = (Poc r + Poc s + 0) % 2 + 2 * ((c + d + 0 / 2) % 2) ↔ … ∧ (a + b + c + d) % 2 = 0 -/ omega
theorem sWz_zero {p q r s} (h : sxr p q ≠ sxr r s) : sWz p q r s = 0 := by
  have a : sxr r p ≠ sxr q s := by rw [Ne, sxr_iff] at *; /-> h : ¬((Poc p + Poc q + Poc r + Poc s) % 2 = 0 ∧ (Poc p / 2 + Poc q / 2 + Poc r / 2 + Poc s / 2) % 2 = 0)  ⊢ ¬((Poc r + Poc p + Poc q + Poc s) % 2 = 0 ∧ (Poc r / 2 + Poc p / 2 + Poc q / 2 + Poc s / 2) % 2 = 0) -/ simpa only [add_comm, add_left_comm, add_assoc] using h
  have b : sxr s p ≠ sxr q r := by rw [Ne, sxr_iff] at *; /-> h : ¬((Poc p + Poc q + Poc r + Poc s) % 2 = 0 ∧ (Poc p / 2 + Poc q / 2 + Poc r / 2 + Poc s / 2) % 2 = 0);  a : ¬((Poc r + Poc p + Poc q + Poc s) % 2 = 0 ∧ (Poc r / 2 + Poc p / 2 + Poc q / 2 + Poc s / 2) % 2 = 0)  ⊢ ¬((Poc s + Poc p + Poc q + Poc r) % 2 = 0 ∧ (Poc s / 2 + Poc p / 2 + Poc q / 2 + Poc r / 2) % 2 = 0) -/ simpa only [add_comm, add_left_comm, add_assoc] using h
  rw [sWz, sZ_zero h, sZ_zero a, sZ_zero a, sZ_zero b]; split_ifs with e
  --> e : q = s  ⊢ 0 + 0 - 0 - 2 * 0 + sZC p r = 0
  · subst e
    --> h : sxr p q ≠ sxr r q;  a : sxr r p ≠ sxr q q;  b : sxr q p ≠ sxr q r
    have c : sxr p 0 ≠ sxr r 0 := by
      clear a b; rw [Ne, sxr_iff] at *; generalize Poc p / 2 = a at *; generalize Poc q / 2 = b at *; generalize Poc r / 2 = c at *; generalize Poc 0 / 2 = d at *; /-> a b c : ℕ;  h : ¬((Poc p + Poc q + Poc r + Poc q) % 2 = 0 ∧ (a + b + c + b) % 2 = 0);  d : ℕ  ⊢ ¬((Poc p + Poc 0 + Poc r + Poc 0) % 2 = 0 ∧ (a + d + c + d) % 2 = 0) -/ omega
    simp [sZC, sZ_zero c, ndl, show p ≠ r from fun e => h (e ▸ rfl)]
  --> e : ¬q = s  ⊢ 0 + 0 - 0 - 2 * 0 + 0 = 0
  · simp
theorem Zpos {ι : Type} (k) (s : Finset ι) (f g : ι → ℕ) (S : Submodule ℝ Fock) (B : Fock →ₗ[ℝ] Fock →ₗ[ℝ] ℝ) (h : ∀ Y ∈ S, 0 ≤ B Y Y) (U : ι → Fock) (hU : ∀ i, U i ∈ S) :
    0 ≤ ∑ i ∈ s, ∑ j ∈ s, sZ k (f i) (g i) (f j) (g j) * B (U i) (U j) := by
  simp only [sZ_val, sum_mul]; rw [comm4]
  --> ⊢ 0 ≤ ∑ k_1 ∈ range 512, ∑ l ∈ range sRx, ∑ i ∈ s, ∑ j ∈ s, svv k k_1 l (f i) (g i) * svv k k_1 l (f j) (g j) * (B (U i)) (U j)
  refine sum_nonneg fun c _ => sum_nonneg fun t _ => (h (∑ i ∈ s, svv k c t (f i) (g i) • U i) (S.sum_mem fun i _ => S.smul_mem _ (hU i))).trans_eq ?_
  --> c : ℕ;  x✝¹ : c ∈ range 512;  t : ℕ;  x✝ : t ∈ range sRx
  --> ⊢ (B (∑ i ∈ s, svv k c t (f i) (g i) • U i)) (∑ i ∈ s, svv k c t (f i) (g i) • U i) = ∑ i ∈ s, ∑ j ∈ s, svv k c t (f i) (g i) * svv k c t (f j) (g j) * (B (U i)) (U j)
  rw [LinearMap.map_sum₂]; refine sum_congr rfl fun i _ => ?_; rw [map_sum]; refine sum_congr rfl fun j _ => ?_
  --> i : ι;  x✝¹ : i ∈ s;  j : ι;  x✝ : j ∈ s
  --> ⊢ (B (svv k c t (f i) (g i) • U i)) (svv k c t (f j) (g j) • U j) = …
  simp only [map_smul, LinearMap.smul_apply, smul_eq_mul]; /-> ⊢ svv k c t (f j) (g j) * (svv k c t (f i) (g i) * (B (U i)) (U j)) = … -/ ring
theorem Zin {ι : Type} (k) (s : Finset ι) (f g : ι → ℕ) (U : ι → Fock) : 0 ≤ ∑ i ∈ s, ∑ j ∈ s, sZ k (f i) (g i) (f j) (g j) * ⟪U i, U j⟫ :=
  Zpos k s f g ⊤ (innerₗ Fock) (fun Y _ => real_inner_self_nonneg (x := Y)) U fun _ => trivial
def S2 (F : ℕ → ℕ → ℝ) : ℝ := ∑ p ∈ range Pn, ∑ q ∈ range Pn, F p q
def S4 (F : ℕ → ℕ → ℕ → ℕ → ℝ) : ℝ := S2 fun p q => S2 fun r s => F p q r s
section
variable (f g : ℕ → ℕ → ℝ) (F G : ℕ → ℕ → ℕ → ℕ → ℝ) (c : ℝ)
theorem S2_add : S2 (fun p q => f p q + g p q) = S2 f + S2 g := by simp only [S2, sum_add_distrib]
theorem S2_sub : S2 (fun p q => f p q - g p q) = S2 f - S2 g := by simp only [S2, sum_sub_distrib]
theorem S2_mul : S2 (fun p q => c * f p q) = c * S2 f := by simp only [S2, mul_sum]
theorem S4_add : S4 (fun p q r s => F p q r s + G p q r s) = S4 F + S4 G := by simp only [S4, S2_add]
theorem S4_sub : S4 (fun p q r s => F p q r s - G p q r s) = S4 F - S4 G := by simp only [S4, S2_sub]
theorem S4_mul : S4 (fun p q r s => c * F p q r s) = c * S4 F := by simp only [S4, S2_mul]
theorem S2_dl : S2 (fun p q => f p q * dl p q) = ∑ p ∈ range Pn, f p p := sc fun p h => by simp only [mul_comm (f _ _), sum_dl h]
theorem S2_dl' : S2 (fun p q => dl p q * f p q) = ∑ p ∈ range Pn, f p p := sc fun p h => sum_dl h _
theorem S4_12 : S4 F = S4 fun p q r s => F q p r s := sum_comm (s := range Pn) (t := range Pn) (f := fun p q => S2 (F p q))
theorem S4_23 : S4 F = S4 fun p q r s => F p r q s := sc fun _ _ => sum_comm
theorem S4_34 : S4 F = S4 fun p q r s => F p q s r := sc fun _ _ => sc fun _ _ => sum_comm
theorem S4_c : S4 (fun p q r s => F p q r s * (dl p r * g q s)) = S2 fun a b => (∑ t ∈ range Pn, F t a t b) * g a b := by
  rw [S4_12, S4_34, S4_23]; refine sc fun a _ => sc fun b _ => ?_
  --> a : ℕ;  x✝¹ : a < Pn;  b : ℕ;  x✝ : b < Pn
  --> ⊢ (fun p q => S2 fun r s => (fun p q r s => F r p s q * (dl r s * g p q)) p q r s) a b = (fun a b => (∑ t ∈ range Pn, F t a t b) * g a b) a b
  simp only [mul_left_comm _ (dl _ _), S2_dl', sum_mul]
theorem S4_c13 (k) : S4 (fun p q r s => sZ k p q r s * (dl p r * g q s)) = S2 fun a b => s13 k a b * g a b := S4_c ..
theorem S4_c24 (k) : S4 (fun p q r s => sZ k p q r s * (dl q s * g p r)) = S2 fun a b => s24 k a b * g a b := by rw [S4_12, S4_34]; /-> ⊢ (S4 fun p q r s => sZ k q p s r * (dl p r * g q s)) = S2 fun a b => s24 k a b * g a b -/ exact S4_c ..
theorem S4_c14 (k) : S4 (fun p q r s => sZ k p q r s * (dl p s * g q r)) = S2 fun a b => s14 k a b * g a b := by rw [S4_34]; /-> ⊢ (S4 fun p q r s => sZ k p q s r * (dl p r * g q s)) = S2 fun a b => s14 k a b * g a b -/ exact S4_c ..
theorem S4_c23 (k) : S4 (fun p q r s => sZ k p q r s * (dl q r * g p s)) = S2 fun a b => s23 k a b * g a b := by rw [S4_12]; /-> ⊢ (S4 fun p q r s => sZ k q p r s * (dl p r * g q s)) = S2 fun a b => s23 k a b * g a b -/ exact S4_c ..
variable {f g F G}
theorem S2_congr (h : ∀ p < Pn, ∀ q < Pn, f p q = g p q) : S2 f = S2 g := sc fun p a => sc (h p a)
theorem S4_congr (h : ∀ p < Pn, ∀ q < Pn, ∀ r < Pn, ∀ s < Pn, F p q r s = G p q r s) : S4 F = S4 G := S2_congr fun p a q b => S2_congr (h p a q b)
end
theorem Qid (X : Fock) (a b c d : V) : ∑ s, ∑ t, ⟪cr s a (cr t b X), cr s c (cr t d X)⟫ = Gam X (a ⊗ₜ b) (c ⊗ₜ d) + (4 * ip a c * ip b d - 2 * ip a d * ip b c) * ⟪X, X⟫
    - 2 * ip a c * gam X b d - 2 * ip b d * gam X a c + ip a d * gam X b c + ip b c * gam X a d := by
  have i (s f) (X Y : Fock) : ⟪an s f X, Y⟫ = ⟪X, cr s f Y⟫ := by rw [real_inner_comm, ← inner_cr, real_inner_comm]
  rw [Gam_comm, gam_comm X b d, gam_comm X a c, gam_comm X b c, gam_comm X a d]
  --> ⊢ … = ((Gam X) (c ⊗ₜ[ℝ] d)) (a ⊗ₜ[ℝ] b) + … - 2 * (ip a) c * ((gam X) d) b - 2 * (ip b) d * ((gam X) c) a + (ip a) d * ((gam X) c) b + (ip b) c * ((gam X) d) a
  simp only [Gam_apply, gam_apply, an2_tmul, i, inner_cr, an_cr, map_sub, map_smul, inner_sub_right, real_inner_smul_right]
  simp only [Fin.sum_univ_two, if_true, zero_ne_one, one_ne_zero, if_false]; ring
def phv (X : Fock) (a b : V) (s t : Fin 2) : Fock := cr s a (an t b X)
theorem G1id (X : Fock) (a b c d : V) : ⟪phv X a b 0 0 + phv X a b 1 1, phv X c d 0 0 + phv X c d 1 1⟫ = ip a c * gam X b d + Gam X (b ⊗ₜ c) (a ⊗ₜ d) := by
  rw [Gam_comm]
  --> ⊢ … = (ip a) c * ((gam X) b) d + ((Gam X) (a ⊗ₜ[ℝ] d)) (b ⊗ₜ[ℝ] c)
  simp only [phv, inner_add_left, inner_add_right, cr_cr_inner, Gam_apply, gam_apply, an2_tmul, an_an _ _ d a, inner_neg_left, Fin.sum_univ_two, if_true, zero_ne_one, one_ne_zero, if_false]; ring
theorem G3id (X : Fock) (a b c d : V) : ⟪phv X a b 0 0 - phv X a b 1 1, phv X c d 0 0 - phv X c d 1 1⟫ + 2 * ⟪phv X a b 0 1, phv X c d 0 1⟫ + 2 * ⟪phv X a b 1 0, phv X c d 1 0⟫ =
    3 * ip a c * gam X b d - Gam X (b ⊗ₜ c) (a ⊗ₜ d) - 2 * Gam X (b ⊗ₜ c) (d ⊗ₜ a) := by
  rw [Gam_comm X _ (a ⊗ₜ d), Gam_comm X _ (d ⊗ₜ a)]
  --> ⊢ … = 3 * (ip a) c * ((gam X) b) d - ((Gam X) (a ⊗ₜ[ℝ] d)) (b ⊗ₜ[ℝ] c) - 2 * ((Gam X) (d ⊗ₜ[ℝ] a)) (b ⊗ₜ[ℝ] c)
  simp only [phv, inner_sub_left, inner_sub_right, cr_cr_inner, Gam_apply, gam_apply, an2_tmul, an_an _ _ d a, inner_neg_left, Fin.sum_univ_two, if_true, zero_ne_one, one_ne_zero, if_false]; ring
def ga (X : Fock) (p q : ℕ) : ℝ := gam X (Po p) (Po q)
def Ga (X : Fock) (p q r s : ℕ) : ℝ := Gam X (Po p ⊗ₜ Po q) (Po r ⊗ₜ Po s)
def Ka (X : Fock) (p r : ℕ) : ℝ := ∑ q ∈ range Pn, Ga X p q r q
section
variable (O : ON Pn Po) {X : Fock} (N : ⟪X, X⟫ = 1)
theorem Z4 (k) (U : ℕ → ℕ → Fock) : 0 ≤ S4 fun p q r s => sZ k p q r s * ⟪U p q, U r s⟫ := by
  simpa only [sum_product, S4, S2] using Zin k (range Pn ×ˢ range Pn) (·.1) (·.2) fun x => U x.1 x.2
include O
theorem ZN (k) {d : ℕ} (U : ℕ → Fock) (h : ∀ p, U p ∈ Deg d) : 0 ≤ S2 fun p r => sZ k p 0 r 0 * ((d - 1) * ⟪U p, U r⟫ - ⟪U p, Nop Pn Po (U r)⟫) :=
  Zpos k (range Pn) id (fun _ => 0) (Deg d) (((d : ℝ) - 1) • innerₗ Fock - (innerₗ Fock).compl₂ (Nop Pn Po)) (fun _ h => sub_nonneg.2 (N_le O h)) U h
include N
theorem sdp_bound (D : X ∈ Deg 14) : 0 ≤ sc0 + S2 (fun a b => sAz a b * ga X a b) + S4 fun p q r s => sWz p q r s * Ga X p q r s := by
  have hQ : 0 ≤ S4 fun p q r s => sZ 0 p q r s * Ga X p q r s + 4 * (sZ 0 p q r s * (dl p r * dl q s)) - 2 * (sZ 0 p q r s * (dl p s * dl q r))
      - 2 * (sZ 0 p q r s * (dl p r * ga X q s)) - 2 * (sZ 0 p q r s * (dl q s * ga X p r)) + sZ 0 p q r s * (dl p s * ga X q r) + sZ 0 p q r s * (dl q r * ga X p s) := by
    have z (s t) := Z4 0 fun p q => cr s (Po p) (cr t (Po q) X)
    --> z : ∀ (s t : Fin 2), 0 ≤ S4 fun p q r s_1 => sZ 0 p q r s_1 * ⟪(cr s (Po p)) ((cr t (Po q)) X), (cr s (Po r)) ((cr t (Po s_1)) X)⟫
    refine (add_nonneg (add_nonneg (z 0 0) (z 0 1)) (add_nonneg (z 1 0) (z 1 1))).trans_eq ?_
    --> ⊢ ((S4 fun p q r s => sZ 0 p q r s * ⟪(cr 0 (Po p)) ((cr 0 (Po q)) X), (cr 0 (Po r)) ((cr 0 (Po s)) X)⟫) + S4 fun p q r s => sZ 0 p q r s * ⟪(cr 0 (Po p)) ((cr 1 (Po q)) X), (cr 0 (Po r)) ((cr 1 (Po s)) X)⟫) + ((S4 fun p q r s => sZ 0 p q r s * ⟪(cr 1 (Po p)) ((cr 0 (Po q)) X), (cr 1 (Po r)) ((cr 0 (Po s)) X)⟫) + S4 fun p q r s => sZ 0 p q r s * ⟪(cr 1 (Po p)) ((cr 1 (Po q)) X), (cr 1 (Po r)) ((cr 1 (Po s)) X)⟫) = …
    rw [← S4_add, ← S4_add, ← S4_add]; refine S4_congr fun p hp q hq r hr s hs => ?_
    --> p : ℕ;  hp : p < Pn;  q : ℕ;  hq : q < Pn;  r : ℕ;  hr : r < Pn;  s : ℕ;  hs : s < Pn  ⊢ (long)
    have := Qid X (Po p) (Po q) (Po r) (Po s)
    simp only [Fin.sum_univ_two, O p hp r hr, O p hp s hs, O q hq r hr, O q hq s hs, N] at this
    unfold Ga ga; /-> ⊢ … + … + (… + …) = sZ 0 p q r s * ((Gam X) (Po p ⊗ₜ[ℝ] Po q)) (Po r ⊗ₜ[ℝ] Po s) + … - … - 2 * (sZ 0 p q r s * (dl p r * ((gam X) (Po q)) (Po s))) - 2 * (sZ 0 p q r s * (dl q s * ((gam X) (Po p)) (Po r))) + sZ 0 p q r s * (dl p s * ((gam X) (Po q)) (Po r)) + sZ 0 p q r s * (dl q r * ((gam X) (Po p)) (Po s)) -/ linear_combination sZ 0 p q r s * this
  have hG3 : 0 ≤ S4 fun p q r s => 3 * (sZ 2 p q r s * (dl p r * ga X q s)) - sZ 2 p q r s * Ga X q r p s - 2 * (sZ 2 p q r s * Ga X q r s p) := by
    have z (s t) := mul_nonneg zero_le_two <| Z4 2 fun p q => phv X (Po p) (Po q) s t
    --> z : ∀ (s t : Fin 2), 0 ≤ 2 * S4 fun p q r s_1 => sZ 2 p q r s_1 * ⟪phv X (Po p) (Po q) s t, phv X (Po r) (Po s_1) s t⟫
    refine (add_nonneg (Z4 2 fun p q => phv X (Po p) (Po q) 0 0 - phv X (Po p) (Po q) 1 1) (add_nonneg (z 0 1) (z 1 0))).trans_eq ?_
    --> ⊢ (S4 fun p q r s => sZ 2 p q r s * ⟪phv X (Po p) (Po q) 0 0 - phv X (Po p) (Po q) 1 1, phv X (Po r) (Po s) 0 0 - phv X (Po r) (Po s) 1 1⟫) + ((2 * S4 fun p q r s => sZ 2 p q r s * ⟪phv X (Po p) (Po q) 0 1, phv X (Po r) (Po s) 0 1⟫) + 2 * S4 fun p q r s => sZ 2 p q r s * ⟪phv X (Po p) (Po q) 1 0, phv X (Po r) (Po s) 1 0⟫) = …
    rw [← S4_mul, ← S4_mul, ← S4_add, ← S4_add]; refine S4_congr fun p hp q hq r hr s hs => ?_
    --> p : ℕ;  hp : p < Pn;  q : ℕ;  hq : q < Pn;  r : ℕ;  hr : r < Pn;  s : ℕ;  hs : s < Pn
    --> ⊢ … + (2 * (sZ 2 p q r s * …) + 2 * (sZ 2 p q r s * …)) = …
    rw [← O p hp r hr]; unfold Ga ga; /-> ⊢ … = 3 * (sZ 2 p q r s * ((ip (Po p)) (Po r) * ((gam X) (Po q)) (Po s))) - sZ 2 p q r s * ((Gam X) (Po q ⊗ₜ[ℝ] Po r)) (Po p ⊗ₜ[ℝ] Po s) - 2 * (sZ 2 p q r s * ((Gam X) (Po q ⊗ₜ[ℝ] Po r)) (Po s ⊗ₜ[ℝ] Po p)) -/ linear_combination sZ 2 p q r s * G3id X (Po p) (Po q) (Po r) (Po s)
  have hG1 : 0 ≤ sZ 1 Pn 0 Pn 0 + S2 (fun a b => sZ 1 Pn 0 a b * ga X a b) + (S2 (fun a b => sZ 1 a b Pn 0 * ga X a b) +
      S4 fun p q r s => sZ 1 p q r s * (dl p r * ga X q s) + sZ 1 p q r s * Ga X q r p s) := by
    have b (p q) : ⟪phv X (Po p) (Po q) 0 0 + phv X (Po p) (Po q) 1 1, X⟫ = ga X p q := by
      rw [ga, gam_comm]; /-> ⊢ ⟪phv X (Po p) (Po q) 0 0 + phv X (Po p) (Po q) 1 1, X⟫ = ((gam X) (Po q)) (Po p) -/ simp only [phv, inner_add_left, inner_cr, gam_apply, Fin.sum_univ_two]
    have b' (p q) := (real_inner_comm _ _).trans (b p q)
    --> b' : ∀ (p q : ℕ), ⟪X, phv X (Po p) (Po q) 0 0 + phv X (Po p) (Po q) 1 1⟫ = ga X p q
    refine (Zin 1 (insertNone (range Pn ×ˢ range Pn)) (·.elim Pn (·.1)) (·.elim 0 (·.2)) (·.elim X fun x => phv X (Po x.1) (Po x.2) 0 0 + phv X (Po x.1) (Po x.2) 1 1)).trans_eq ?_
    --> ⊢ ∑ i ∈ insertNone (range Pn ×ˢ range Pn), ∑ j ∈ insertNone (range Pn ×ˢ range Pn), sZ 1 (i.elim Pn fun x => x.1) (i.elim 0 fun x => x.2) (j.elim Pn fun x => x.1) (j.elim 0 fun x => x.2) * ⟪i.elim X fun x => phv X (Po x.1) (Po x.2) 0 0 + phv X (Po x.1) (Po x.2) 1 1, j.elim X fun x => phv X (Po x.1) (Po x.2) 0 0 + phv X (Po x.1) (Po x.2) 1 1⟫ = …
    rw [sum_insertNone]; simp only [sum_insertNone, Option.elim, sum_add_distrib, sum_product, N, b, b', mul_one, G1id]
    --> ⊢ sZ 1 Pn 0 Pn 0 + ∑ x ∈ range Pn, ∑ x_1 ∈ range Pn, sZ 1 Pn 0 x x_1 * ga X x x_1 + (∑ x ∈ range Pn, ∑ x_1 ∈ range Pn, sZ 1 x x_1 Pn 0 * ga X x x_1 + ∑ x ∈ range Pn, ∑ x_1 ∈ range Pn, ∑ x_2 ∈ range Pn, ∑ x_3 ∈ range Pn, sZ 1 x x_1 x_2 x_3 * ((ip (Po x)) (Po x_2) * ((gam X) (Po x_1)) (Po x_3) + ((Gam X) (Po x_1 ⊗ₜ[ℝ] Po x_2)) (Po x ⊗ₜ[ℝ] Po x_3))) = …
    refine congrArg _ (congrArg _ (S4_congr fun p hp q hq r hr s hs => ?_))
    --> p : ℕ;  hp : p < Pn;  q : ℕ;  hq : q < Pn;  r : ℕ;  hr : r < Pn;  s : ℕ;  hs : s < Pn
    --> ⊢ sZ 1 p q r s * ((ip (Po p)) (Po r) * ((gam X) (Po q)) (Po s) + ((Gam X) (Po q ⊗ₜ[ℝ] Po r)) (Po p ⊗ₜ[ℝ] Po s)) = …
    rw [← O p hp r hr]; /-> ⊢ … = sZ 1 p q r s * ((ip (Po p)) (Po r) * ga X q s) + sZ 1 p q r s * Ga X q r p s -/ exact mul_add ..
  have K (p r) : Ka X p r = _ := Gam_contract X (Po p) (Po r)
  --> K : ∀ (p r : ℕ), Ka X p r = ∑ s, ⟪((an s) (Po p)) X, (Nop Pn Po) (((an s) (Po r)) X)⟫
  have h1 : 0 ≤ S2 fun p r => 12 * (sZ 3 p 0 r 0 * ga X p r) - sZ 3 p 0 r 0 * Ka X p r := by
    have z (s) := ZN O 3 _ fun p => deg_an D s (Po p)
    --> z : ∀ (s : Fin 2), 0 ≤ S2 fun p r => sZ 3 p 0 r 0 * ((↑13 - 1) * ⟪((an s) (Po p)) X, ((an s) (Po r)) X⟫ - ⟪((an s) (Po p)) X, (Nop Pn Po) (((an s) (Po r)) X)⟫)
    refine (add_nonneg (z 0) (z 1)).trans_eq ?_
    --> ⊢ ((S2 fun p r => sZ 3 p 0 r 0 * ((↑13 - 1) * ⟪((an 0) (Po p)) X, ((an 0) (Po r)) X⟫ - ⟪((an 0) (Po p)) X, (Nop Pn Po) (((an 0) (Po r)) X)⟫)) + S2 fun p r => sZ 3 p 0 r 0 * ((↑13 - 1) * ⟪((an 1) (Po p)) X, ((an 1) (Po r)) X⟫ - ⟪((an 1) (Po p)) X, (Nop Pn Po) (((an 1) (Po r)) X)⟫)) = …
    rw [← S2_add]; refine S2_congr fun p _ r _ => ?_
    --> p : ℕ;  x✝¹ : p < Pn;  r : ℕ;  x✝ : r < Pn
    --> ⊢ sZ 3 p 0 r 0 * ((↑13 - 1) * ⟪((an 0) (Po p)) X, ((an 0) (Po r)) X⟫ - ⟪((an 0) (Po p)) X, (Nop Pn Po) (((an 0) (Po r)) X)⟫) + sZ 3 p 0 r 0 * ((↑13 - 1) * ⟪((an 1) (Po p)) X, ((an 1) (Po r)) X⟫ - ⟪((an 1) (Po p)) X, (Nop Pn Po) (((an 1) (Po r)) X)⟫) = 12 * (sZ 3 p 0 r 0 * ga X p r) - sZ 3 p 0 r 0 * Ka X p r
    simp only [K, ga, gam_apply, Fin.sum_univ_two]; push_cast; /-> ⊢ sZ 3 p 0 r 0 * ((13 - 1) * … - …) + sZ 3 p 0 r 0 * ((13 - 1) * … - …) = 12 * (sZ 3 p 0 r 0 * (⟪((an 0) (Po p)) X, ((an 0) (Po r)) X⟫ + ⟪((an 1) (Po p)) X, ((an 1) (Po r)) X⟫)) - sZ 3 p 0 r 0 * (⟪((an 0) (Po p)) X, (Nop Pn Po) (((an 0) (Po r)) X)⟫ + ⟪((an 1) (Po p)) X, (Nop Pn Po) (((an 1) (Po r)) X)⟫) -/ ring
  have h2 : 0 ≤ S2 fun p r => (26 - 2 * ⟪X, Nop Pn Po X⟫) * (sZ 4 p 0 r 0 * dl p r) - 12 * (sZ 4 p 0 r 0 * ga X p r) + sZ 4 p 0 r 0 * Ka X p r := by
    have z (s) := ZN O 4 _ fun p => deg_cr D s (Po p)
    --> z : ∀ (s : Fin 2), 0 ≤ S2 fun p r => sZ 4 p 0 r 0 * ((↑(14 + 1) - 1) * ⟪(cr s (Po p)) X, (cr s (Po r)) X⟫ - ⟪(cr s (Po p)) X, (Nop Pn Po) ((cr s (Po r)) X)⟫)
    refine (add_nonneg (z 0) (z 1)).trans_eq ?_
    --> ⊢ ((S2 fun p r => sZ 4 p 0 r 0 * ((↑(14 + 1) - 1) * ⟪(cr 0 (Po p)) X, (cr 0 (Po r)) X⟫ - ⟪(cr 0 (Po p)) X, (Nop Pn Po) ((cr 0 (Po r)) X)⟫)) + S2 fun p r => sZ 4 p 0 r 0 * ((↑(14 + 1) - 1) * ⟪(cr 1 (Po p)) X, (cr 1 (Po r)) X⟫ - ⟪(cr 1 (Po p)) X, (Nop Pn Po) ((cr 1 (Po r)) X)⟫)) = …
    rw [← S2_add]; refine S2_congr fun p hp r hr => ?_
    --> p : ℕ;  hp : p < Pn;  r : ℕ;  hr : r < Pn
    --> ⊢ sZ 4 p 0 r 0 * ((↑(14 + 1) - 1) * ⟪(cr 0 (Po p)) X, (cr 0 (Po r)) X⟫ - ⟪(cr 0 (Po p)) X, (Nop Pn Po) ((cr 0 (Po r)) X)⟫) + sZ 4 p 0 r 0 * ((↑(14 + 1) - 1) * ⟪(cr 1 (Po p)) X, (cr 1 (Po r)) X⟫ - ⟪(cr 1 (Po p)) X, (Nop Pn Po) ((cr 1 (Po r)) X)⟫) = (26 - 2 * ⟪X, (Nop Pn Po) X⟫) * (sZ 4 p 0 r 0 * dl p r) - 12 * (sZ 4 p 0 r 0 * ga X p r) + sZ 4 p 0 r 0 * Ka X p r
    have a {p} (hp : p < Pn) (s Y) : an s (Po p) (Nop Pn Po Y) = Nop Pn Po (an s (Po p) Y) + an s (Po p) Y := by rw [N_an O hp, map_sub, sub_add_cancel]
    have c (s Y) : ⟪Y, Nop Pn Po (cr s (Po r) X)⟫ = ⟪Y, cr s (Po r) (Nop Pn Po X + X)⟫ := by
      rw [← N_symm, inner_cr', inner_cr', a hr, inner_add_left, N_symm, inner_add_right]
    simp only [c, cr_cr_inner]
    simp only [K, ga, gam_apply, Fin.sum_univ_two, if_true, O p hp r hr, map_add, a hp, inner_add_left, inner_add_right, N_symm, N]; push_cast; ring
  have h3 : 0 ≤ S2 fun p r => 2 * (sZ 5 p 0 r 0 * dl p r) - sZ 5 p 0 r 0 * ga X p r := by
    have z (s) : 0 ≤ S2 _ := Zin 5 (range Pn) (fun p => p) (fun _ => 0) fun p => cr s (Po p) X
    --> z : ∀ (s : Fin 2), 0 ≤ S2 fun p q => sZ 5 p 0 q 0 * ⟪(cr s (Po p)) X, (cr s (Po q)) X⟫
    refine (add_nonneg (z 0) (z 1)).trans_eq ?_
    --> ⊢ ((S2 fun p q => sZ 5 p 0 q 0 * ⟪(cr 0 (Po p)) X, (cr 0 (Po q)) X⟫) + S2 fun p q => sZ 5 p 0 q 0 * ⟪(cr 1 (Po p)) X, (cr 1 (Po q)) X⟫) = …
    rw [← S2_add]; refine S2_congr fun p hp r hr => ?_
    --> p : ℕ;  hp : p < Pn;  r : ℕ;  hr : r < Pn
    --> ⊢ sZ 5 p 0 r 0 * ⟪(cr 0 (Po p)) X, (cr 0 (Po r)) X⟫ + sZ 5 p 0 r 0 * ⟪(cr 1 (Po p)) X, (cr 1 (Po r)) X⟫ = …
    simp only [cr_cr_inner, ga, gam_apply, Fin.sum_univ_two, if_true, O p hp r hr, N]; /-> ⊢ sZ 5 p 0 r 0 * (dl p r * 1 - ⟪((an 0) (Po p)) X, ((an 0) (Po r)) X⟫) + sZ 5 p 0 r 0 * (dl p r * 1 - ⟪((an 1) (Po p)) X, ((an 1) (Po r)) X⟫) = 2 * (sZ 5 p 0 r 0 * dl p r) - sZ 5 p 0 r 0 * (⟪((an 0) (Po p)) X, ((an 0) (Po r)) X⟫ + ⟪((an 1) (Po p)) X, ((an 1) (Po r)) X⟫) -/ ring
  have t1 : ∑ p ∈ range Pn, ga X p p = ⟪X, Nop Pn Po X⟫ := by simp only [inner_N, ga, gam_apply]
  have t2 : 0 ≤ ∑ p ∈ range Pn, Ka X p p - 24 * ⟪X, Nop Pn Po X⟫ + 156 := by
    have := N_quad O (k := 12) D
    --> this : 0 ≤ ⟪(Nop Pn Po) X, (Nop Pn Po) X⟫ - (2 * ↑12 + 1) * ⟪X, (Nop Pn Po) X⟫ + ↑12 * (↑12 + 1) * ⟪X, X⟫
    simp only [K, N_two O]; rw [N_symm, N] at this; push_cast at this; /-> this : 0 ≤ ⟪X, (Nop Pn Po) ((Nop Pn Po) X)⟫ - (2 * 12 + 1) * ⟪X, (Nop Pn Po) X⟫ + 12 * (12 + 1) * 1  ⊢ 0 ≤ ⟪X, (Nop Pn Po) ((Nop Pn Po) X)⟫ - ⟪X, (Nop Pn Po) X⟫ - 24 * ⟪X, (Nop Pn Po) X⟫ + 156 -/ linarith
  have e1 (k) : S4 (fun p q r s => sZ k p q r s * Ga X q r p s) = S4 fun p q r s => sZ k r p q s * Ga X p q r s := (S4_12 _).trans (S4_23 _)
  have e2 (k) : S4 (fun p q r s => sZ k p q r s * Ga X q r s p) = S4 fun p q r s => sZ k s p q r * Ga X p q r s := ((S4_12 _).trans (S4_23 _)).trans (S4_34 _)
  have e3 : S4 (fun p q r s => (if q = s then sZC p r else 0) * Ga X p q r s) = S2 fun p r => sZC p r * Ka X p r := by
    rw [S4_23]; refine S2_congr fun p _ r _ => ?_; rw [Ka, mul_sum]; /-> p : ℕ;  x✝¹ : p < Pn;  r : ℕ;  x✝ : r < Pn  ⊢ (S2 fun r_1 s => (fun p q r s => (if r = s then sZC p q else 0) * Ga X p r q s) p r r_1 s) = ∑ i ∈ range Pn, sZC p r * Ga X p i r i -/ exact sc fun q h => by simp [h]
  have e4 (k) : ∑ p ∈ range Pn, sZ k p 0 p 0 = sTr k := rfl
  simp only [S4_add, S4_sub, S4_mul, S2_add, S2_sub, S2_mul, S4_c13, S4_c24, S4_c14, S4_c23, S2_dl, e1, e2, e4] at hQ hG1 hG3 h1 h2 h3
  --> hQ : 0 ≤ ((((S4 fun p q r s => sZ 0 p q r s * Ga X p q r s) + 4 * ∑ p ∈ range Pn, s13 0 p p - 2 * ∑ p ∈ range Pn, s14 0 p p - 2 * S2 fun a b => s13 0 a b * ga X a b) - 2 * S2 fun a b => s24 0 a b * ga X a b) + S2 fun a b => s14 0 a b * ga X a b) + S2 fun a b => s23 0 a b * ga X a b
  --> hG1 : 0 ≤ … + (… + ((S2 fun a b => s13 1 a b * ga X a b) + S4 fun p q r s => sZ 1 r p q s * Ga X p q r s))
  --> hG3 : 0 ≤ ((3 * S2 fun a b => s13 2 a b * ga X a b) - S4 fun p q r s => sZ 2 r p q s * Ga X p q r s) - 2 * S4 fun p q r s => sZ 2 s p q r * Ga X p q r s
  --> h1 : 0 ≤ (12 * S2 fun p q => sZ 3 p 0 q 0 * ga X p q) - S2 fun p q => sZ 3 p 0 q 0 * Ka X p q
  --> h2 : 0 ≤ ((26 - 2 * ⟪X, (Nop Pn Po) X⟫) * sTr 4 - 12 * S2 fun p q => sZ 4 p 0 q 0 * ga X p q) + S2 fun p q => sZ 4 p 0 q 0 * Ka X p q
  --> h3 : 0 ≤ 2 * sTr 5 - S2 fun p q => sZ 5 p 0 q 0 * ga X p q
  simp only [sWz, add_mul, sub_mul, mul_assoc, S4_add, S4_sub, S4_mul, e3]
  --> ⊢ 0 ≤ … + (((((S4 fun p q r s => sZ 0 p q r s * Ga X p q r s) + S4 fun p q r s => sZ 1 r p q s * Ga X p q r s) - S4 fun p q r s => sZ 2 r p q s * Ga X p q r s) - 2 * S4 fun p q r s => sZ 2 s p q r * Ga X p q r s) + S2 fun p r => sZC p r * Ka X p r)
  simp only [sc0, sAz, sZC, ndl_eq, add_mul, sub_mul, mul_assoc, S2_add, S2_sub, S2_mul, S2_dl', t1]
  linarith [mul_nonneg (abs_nonneg sz3) t2]
end
end Be
end
end

-- Module Baz
def Baz.Facts : Prop :=
  (∀ «I» : ℕ, «I» < ((Numerics.«Pn») * (Numerics.«Pn»)) → (((Numerics.«bcl» «I») < (8 : ℕ)) ∧ (((Numerics.«bps» «I») < (Numerics.«bsz» (Numerics.«bcl» «I»))) ∧ ((Numerics.«bme» (Numerics.«bcl» «I») (Numerics.«bps» «I»)) = «I»)))) ∧
  (∀ «c» : ℕ, «c» < (8 : ℕ) → (∀ «k» : ℕ, … (the rest restates the numerics in Lean)
section
noncomputable section
namespace Be
open QM Finset MeasureTheory Numerics
open scoped RealInnerProductSpace
theorem bR_eq {m i j : ℕ} (ha : m < 8) (hb : i <  bsz (m)) (hc : j < bsz (m)) : bR_tab (bR_off m + i) j = bR m i j := …  -- left out, as it's much like another proof
theorem bF_eq {m a b : ℕ} (ha : m < 8) (hb : a <  bsz (m)) (hc : b < bsz (m)) : bF_tab (bF_off m + a) b = bF m a b := …  -- left out, as it's much like another proof
def bg2 (p q : ℕ) : V2 := bsc p q • (Po p ⊗ₜ Po q + bsg p q • Po q ⊗ₜ Po p)
def bg (c i : ℕ) : V2 := bg2 (bp c i) (bq c i)
theorem bsg_sq (p q) : bsg p q * bsg p q = 1 := by unfold bsg; split_ifs <;> norm_num
theorem sw_bg (p q) : sw (bg2 p q) = bsg p q • bg2 p q := by
  simp only [bg2, map_smul, map_add, sw_tmul]; unfold bsg; /-> ⊢ bsc p q • (Po q ⊗ₜ[ℝ] Po p + (if q ≤ p then 1 else -1) • Po p ⊗ₜ[ℝ] Po q) = (if q ≤ p then 1 else -1) • bsc p q • (Po p ⊗ₜ[ℝ] Po q + (if q ≤ p then 1 else -1) • Po q ⊗ₜ[ℝ] Po p) -/ split_ifs <;> module
theorem bky_ne {p q r s} (h : bky p q ≠ bky r s) (B : V2 →ₗ[ℝ] V2 →ₗ[ℝ] ℝ) (hB : ∀ u v, B (sw u) (sw v) = B u v) : sxr p q ≠ sxr r s ∨ B (bg2 p q) (bg2 r s) = 0 := by
  refine imp_iff_not_or.1 fun e => ?_
  --> e : sxr p q = sxr r s  ⊢ (B (bg2 p q)) (bg2 r s) = 0
  have k := hB (bg2 p q) (bg2 r s)
  --> k : (B (sw (bg2 p q))) (sw (bg2 r s)) = (B (bg2 p q)) (bg2 r s)
  simp only [sw_bg, map_smul, LinearMap.smul_apply, smul_eq_mul, bsg] at k; unfold bky at h
  --> h : (sxr p q + if q ≤ p then 0 else 4) ≠ sxr r s + if s ≤ r then 0 else 4
  --> k : (if s ≤ r then 1 else -1) * ((if q ≤ p then 1 else -1) * (B (bg2 p q)) (bg2 r s)) = (B (bg2 p q)) (bg2 r s)
  split_ifs at k h <;> first | omega | linarith
theorem bky_sg {p q r s} (h : bky p q = bky r s) : bsg p q = bsg r s := by
  have := sxr_lt p q; have := sxr_lt r s
  --> this✝ : sxr p q < 4;  this : sxr r s < 4
  unfold bky at h; unfold bsg; /-> h : (sxr p q + if q ≤ p then 0 else 4) = sxr r s + if s ≤ r then 0 else 4  ⊢ (if q ≤ p then 1 else -1) = if s ≤ r then 1 else -1 -/ split_ifs at h ⊢ <;> first | rfl | omega
theorem sxr_comm (p q) : sxr p q = sxr q p := by simp only [sxr, x3, add_comm]
theorem bMh_comm (c i j) : bMh c i j = bMh c j i := by simp only [bMh, bMn, max_comm, min_comm]
theorem psd_of {n} {A A' : ℕ → ℕ → ℝ} (h : psd n A) (e : ∀ i < n, ∀ j < n, A i j = A' i j) : psd n A' := fun x => le_of_le_of_eq (h x) (qf_congr e x x)
theorem limb (a : ℕ) : ((a % 16777216 : ℕ) : ℝ) + 16777216 * (a / 16777216 : ℕ) = a := by exact_mod_cast Nat.mod_add_div a 16777216
theorem bP_eq {c b k} (hb : b < bsz c) (hk : k < bsz c) : bP c b k = ∑ l ∈ range (bsz c), (bMn c b l : ℝ) * bRn c k l := by
  have h := limb (bPb c b k)
  --> h : ↑(bPb c b k % 16777216) + 16777216 * ↑(bPb c b k / 16777216) = ↑(bPb c b k)
  conv_rhs at h => rw [bPb, if_pos ⟨hb, hk⟩]
  --> h : … = ↑(∑ l ∈ range (bsz c), bMn c b l * (bRn c k l % 16777216))
  rw [bP, bPa, if_pos ⟨hb, hk⟩, Nat.cast_add, mul_add, add_left_comm, h]
  --> ⊢ 16777216 * ↑(∑ l ∈ range (bsz c), bMn c b l * (bRn c k l / 16777216)) + ↑(∑ l ∈ range (bsz c), bMn c b l * (bRn c k l % 16777216)) = …
  simp only [Nat.cast_sum, Nat.cast_mul, mul_sum, ← sum_add_distrib]
  --> ⊢ ∑ x ∈ range (bsz c), (16777216 * (↑(bMn c b x) * ↑(bRn c k x / 16777216)) + ↑(bMn c b x) * ↑(bRn c k x % 16777216)) = …
  exact sc fun l _ => by rw [← limb (bRn c k l)]; /-> l : ℕ;  x✝ : l < bsz c  ⊢ 16777216 * (↑(bMn c b l) * ↑(bRn c k l / 16777216)) + ↑(bMn c b l) * ↑(bRn c k l % 16777216) = ↑(bMn c b l) * (↑(bRn c k l % 16777216) + 16777216 * ↑(bRn c k l / 16777216)) -/ ring
theorem bT_eq {c b} (a) (hb : b < bsz c) : qf (bsz c) (bsz c) (bRh c) (bMh c · a) (bMh c · b) = bT c a b := by
  have q : bQ c a b = ∑ k ∈ range (bsz c), (bMn c a k : ℝ) * bP c b k := by
    simp only [bQ, Nat.cast_sum, Nat.cast_mul, mul_sum, ← sum_add_distrib]
    --> ⊢ ∑ x ∈ range (bsz c), (↑(bMn c a x) * ↑(bPb c b x % 16777216) + 16777216 * (↑(bMn c a x) * ↑(bPa c b x % 16777216) + 16777216 * (↑(bMn c a x) * ↑(bPa c b x / 16777216 % 16777216) + 16777216 * (↑(bMn c a x) * ↑(bPa c b x / 16777216 / 16777216))))) = …
    exact sc fun k _ => by rw [bP, ← limb (bPa c b k), ← limb (bPa c b k / 16777216)]; ring
  have r {k} (hk : k < bsz c) : ∑ l ∈ range (bsz c), bMh c l b * bRh c k l = bun * (bP c b k - 268435456 * bRs c k - 140737488355328 * bMs c b) := by
    simp only [bP_eq hb hk, bRs, bMs, Nat.cast_sum, mul_sum, ← sum_sub_distrib]
    --> ⊢ … = ∑ i ∈ range (bsz c), bun * (↑(bMn c b i) * ↑(bRn c k i) - 268435456 * ↑(bRn c k i) - 140737488355328 * bMh c b i)
    exact sc fun l _ => by rw [bMh_comm, bMh, bRh]; /-> l : ℕ;  x✝ : l < bsz c  ⊢ (↑(bMn c b l) - 268435456) * (bun * (↑(bRn c k l) - 140737488355328)) = bun * (↑(bMn c b l) * ↑(bRn c k l) - 268435456 * ↑(bRn c k l) - 140737488355328 * (↑(bMn c b l) - 268435456)) -/ ring
  rw [qf_eq, bT, q, bPs, bMR, bMs, sum_mul]; simp only [mul_sum _ _ (268435456 : ℝ), mul_sum _ _ (140737488355328 : ℝ), mul_sum _ _ bun, ← sum_add_distrib, ← sum_sub_distrib]
  --> ⊢ ∑ i ∈ range (bsz c), bMh c i a * ∑ j ∈ range (bsz c), bMh c j b * bRh c i j = ∑ i ∈ range (bsz c), bun * (↑(bMn c a i) * bP c b i - 268435456 * (bP c b i + bMh c a i * bRs c i) - 140737488355328 * (bMh c a i * bMs c b))
  exact sc fun k hk => by rw [r hk, bMh_comm, bMh]; /-> k : ℕ;  hk : k < bsz c  ⊢ (↑(bMn c a k) - 268435456) * (bun * (bP c b k - 268435456 * bRs c k - 140737488355328 * bMs c b)) = bun * (↑(bMn c a k) * bP c b k - 268435456 * (bP c b k + (↑(bMn c a k) - 268435456) * bRs c k) - 140737488355328 * ((↑(bMn c a k) - 268435456) * bMs c b)) -/ ring
theorem gem_left (B : V2 →ₗ[ℝ] V2 →ₗ[ℝ] ℝ) (z v) : B (gem Pn Po z) v = S2 fun p q => z p q * B (Po p ⊗ₜ Po q) v := by
  simp only [gem, S2, LinearMap.map_sum₂, LinearMap.map_smul₂, smul_eq_mul]
theorem gem_right (B : V2 →ₗ[ℝ] V2 →ₗ[ℝ] ℝ) (z v) : B v (gem Pn Po z) = S2 fun p q => z p q * B v (Po p ⊗ₜ Po q) := gem_left B.flip z v
def bW (ξ : ℕ → V2) (c i : ℕ) : V2 := ξ i - lc 31 (bD c i) TU
def bPsi (ξ : ℕ → V2) (c : ℕ) (B : V2 →ₗ[ℝ] V2 →ₗ[ℝ] ℝ) : ℝ :=
  2 * ∑ i ∈ range (bsz c), B (bW ξ c i) (bg c i) - pg B (bsz c) (bMh c) (bW ξ c) - 2 * ∑ i ∈ range (bsz c), B (bW ξ c i) (lc 31 (bK c i) TU)
section
variable (F : Baz.Facts)
include F
theorem bB : Blocks (Pn * Pn) 8 bcl bps bme bsz := ⟨F.1, F.2.1⟩
theorem bpq {c i} (hc : c < 8) (hi : i < bsz c) : bp c i < Pn ∧ bq c i < Pn ∧ bky (bp c i) (bq c i) = c := by
  obtain ⟨a, b, -⟩ := F.2.1 c hc i hi
  --> a : bme c i < Pn * Pn;  b : bcl (bme c i) = c
  exact ⟨Nat.div_lt_of_lt_mul a, Nat.mod_lt _ (Nat.pos_of_ne_zero fun e => by simp [e] at a), b⟩
theorem bfold (z : ℕ → ℕ → ℝ) (l : V2 →ₗ[ℝ] ℝ) : S2 (fun p q => z p q * l (Po p ⊗ₜ Po q)) = S2 fun p q => bsi p q * (z p q + bsn p q * z q p) * l (bg2 p q) := by
  unfold S2; rw [sum_tri]; symm; rw [sum_tri]
  --> ⊢ ∑ i ∈ range Pn, (bsi i i * (z i i + bsn i i * z i i) * l (bg2 i i) + ∑ j ∈ range i, (bsi i j * (z i j + bsn i j * z j i) * l (bg2 i j) + bsi j i * (z j i + bsn j i * z i j) * l (bg2 j i))) = ∑ i ∈ range Pn, (z i i * l (Po i ⊗ₜ[ℝ] Po i) + ∑ j ∈ range i, (z i j * l (Po i ⊗ₜ[ℝ] Po j) + z j i * l (Po j ⊗ₜ[ℝ] Po i)))
  have n {p q} (hp : p < Pn) (hq : q < Pn) : bsc p q ≠ 0 := (F.2.2.1 p hp q hq).ne'
  refine sc fun p hp => congrArg₂ _ ?_ (sc fun q hq => ?_)
  --> p : ℕ;  hp : p < Pn
  --> ⊢ bsi p p * (z p p + bsn p p * z p p) * l (bg2 p p) = z p p * l (Po p ⊗ₜ[ℝ] Po p)
  · have := n hp hp
    --> this : bsc p p ≠ 0
    simp only [bg2, bsi, bsn, bsg, lt_irrefl, le_refl, if_true, if_false, map_add, map_smul, smul_eq_mul]; field_simp; /-> ⊢ z p p * (1 + 0) * l (Po p ⊗ₜ[ℝ] Po p) * (1 + 1) = 2 * z p p * l (Po p ⊗ₜ[ℝ] Po p) -/ ring
  --> p : ℕ;  hp : p < Pn;  q : ℕ;  hq : q < p
  --> ⊢ bsi p q * (z p q + bsn p q * z q p) * l (bg2 p q) + bsi q p * (z q p + bsn q p * z p q) * l (bg2 q p) = z p q * l (Po p ⊗ₜ[ℝ] Po q) + z q p * l (Po q ⊗ₜ[ℝ] Po p)
  · have := n hp (hq.trans hp); have := n (hq.trans hp) hp
    --> this✝ : bsc p q ≠ 0;  this : bsc q p ≠ 0
    simp only [bg2, bsi, bsn, bsg, hq, hq.le, hq.not_ge, hq.not_gt, if_true, if_false, map_add, map_smul, smul_eq_mul]; field_simp; /-> ⊢ (z p q + z q p) * (l (Po p ⊗ₜ[ℝ] Po q) + l (Po q ⊗ₜ[ℝ] Po p)) + (z q p + -z p q) * (l (Po q ⊗ₜ[ℝ] Po p) + -l (Po p ⊗ₜ[ℝ] Po q)) = 2 * (z p q * l (Po p ⊗ₜ[ℝ] Po q) + z q p * l (Po q ⊗ₜ[ℝ] Po p)) -/ ring
theorem bR_sum (X : Fock) : S4 (fun p q r s => bR4 p q r s * Ga X p q r s) = ∑ c ∈ range 8, pg (Gam X) (bsz c) (bR c) (bg c) := by
  have cm (f) : S4 f = S4 fun p q r s => f r s p q := comm4 (range Pn) (range Pn) (range Pn) (range Pn) f
  have a : S4 (fun p q r s => bR4 p q r s * Ga X p q r s) = S4 fun p q r s => bR2 p q r s * Gam X (bg2 p q) (bg2 r s) := by
    refine (S2_congr fun p _ q _ => bfold F (bR4 p q) (Gam X (Po p ⊗ₜ Po q))).trans <| (cm _).trans <| .trans ?_ (cm _).symm
    --> ⊢ (S4 fun p q r s => bsi p q * (bR4 r s p q + bsn p q * bR4 r s q p) * ((Gam X) (Po r ⊗ₜ[ℝ] Po s)) (bg2 p q)) = S4 fun p q r s => bR2 r s p q * ((Gam X) (bg2 r s)) (bg2 p q)
    exact S2_congr fun r _ s _ => bfold F (bR3 · · r s) ((Gam X).flip (bg2 r s))
  have z {p q r s} (hp : p < Pn) (hq : q < Pn) (hr : r < Pn) (hs : s < Pn) (h : sxr p q ≠ sxr r s) : bR4 p q r s = 0 := by
    rw [bR4, sWz_zero h, sz fun x hx => ?_]; /-> ⊢ (2 * 0 + if bEu r * bEu s = 1 then 0 else 0) = 0 -/ simp
    --> x : ℕ;  hx : x < 31  ⊢ bX x p q * tE x r s = 0
    rcases (F.2.2.2.2.2.2.1 x hx p hp q hq).1 with u | u
    --> u : btk x % 4 = sxr p q
    · rcases (F.2.2.2.2.2.2.1 x hx r hr s hs).1 with v | v
      --> v : btk x % 4 = sxr r s
      · exact (h (u.symm.trans v)).elim
      --> v : bX x r s = 0 ∧ tE x r s = 0
      · rw [v.2, mul_zero]
    --> u : bX x p q = 0 ∧ tE x p q = 0
    · rw [u.1, zero_mul]
  have b := (bB F).split (A := fun I J => bR2 (I / Pn) (I % Pn) (J / Pn) (J % Pn) * Gam X (bg2 (I / Pn) (I % Pn)) (bg2 (J / Pn) (J % Pn))) (fun I hI J hJ h => by
    --> I : ℕ;  hI : I < Pn * Pn;  J : ℕ;  hJ : J < Pn * Pn;  h : bcl I ≠ bcl J
    --> ⊢ bR2 (I / Pn) (I % Pn) (J / Pn) (J % Pn) * ((Gam X) (bg2 (I / Pn) (I % Pn))) (bg2 (J / Pn) (J % Pn)) = 0
    have n : 0 < Pn := Nat.pos_of_ne_zero fun e => by simp [e] at hI
    have hp := Nat.div_lt_of_lt_mul hI; have hr := Nat.div_lt_of_lt_mul hJ; have hq := Nat.mod_lt I n; have hs := Nat.mod_lt J n
    --> hp : I / Pn < Pn;  hr : J / Pn < Pn;  hq : I % Pn < Pn;  hs : J % Pn < Pn
    rcases bky_ne h (Gam X) (Gam_sw X) with e | e
    --> e : sxr (I / Pn) (I % Pn) ≠ sxr (J / Pn) (J % Pn)
    · simp only [bR2, bR3, z hp hq hr hs e, z hq hp hr hs (by rwa [sxr_comm (I % Pn)]), z hp hq hs hr (by rwa [sxr_comm (J % Pn)]),
        z hq hp hs hr (by rwa [sxr_comm (I % Pn), sxr_comm (J % Pn)]), mul_zero, add_zero, zero_mul]
    --> e : ((Gam X) (bg2 (I / Pn) (I % Pn))) (bg2 (J / Pn) (J % Pn)) = 0
    · simp only [e, mul_zero]) (fun _ => 1) fun _ => 1
  --> b : (qf (Pn * Pn) (Pn * Pn) (fun I J => bR2 (I / Pn) (I % Pn) (J / Pn) (J % Pn) * ((Gam X) (bg2 (I / Pn) (I % Pn))) (bg2 (J / Pn) (J % Pn))) (fun x => 1) fun x => 1) = ∑ c ∈ range 8, qf (bsz c) (bsz c) (fun i j => bR2 (bme c i / Pn) (bme c i % Pn) (bme c j / Pn) (bme c j % Pn) * ((Gam X) (bg2 (bme c i / Pn) (bme c i % Pn))) (bg2 (bme c j / Pn) (bme c j % Pn))) (fun x => 1) fun x => 1
  simp only [qf, one_mul, mul_one] at b
  --> b : ∑ x ∈ range (Pn * Pn), ∑ x_1 ∈ range (Pn * Pn), bR2 (x / Pn) (x % Pn) (x_1 / Pn) (x_1 % Pn) * ((Gam X) (bg2 (x / Pn) (x % Pn))) (bg2 (x_1 / Pn) (x_1 % Pn)) = ∑ c ∈ range 8, ∑ x ∈ range (bsz c), ∑ x_1 ∈ range (bsz c), bR2 (bme c x / Pn) (bme c x % Pn) (bme c x_1 / Pn) (bme c x_1 % Pn) * ((Gam X) (bg2 (bme c x / Pn) (bme c x % Pn))) (bg2 (bme c x_1 / Pn) (bme c x_1 % Pn))
  refine a.trans (.trans (Eq.symm ?_) b)
  --> ⊢ ∑ x ∈ range (Pn * Pn), ∑ x_1 ∈ range (Pn * Pn), bR2 (x / Pn) (x % Pn) (x_1 / Pn) (x_1 % Pn) * ((Gam X) (bg2 (x / Pn) (x % Pn))) (bg2 (x_1 / Pn) (x_1 % Pn)) = S4 fun p q r s => bR2 p q r s * ((Gam X) (bg2 p q)) (bg2 r s)
  exact (sc fun I _ => sum_unflat Pn Pn fun r s => bR2 (I / Pn) (I % Pn) r s * Gam X (bg2 (I / Pn) (I % Pn)) (bg2 r s)).trans
    (sum_unflat Pn Pn fun p q => S2 fun r s => bR2 p q r s * Gam X (bg2 p q) (bg2 r s))
theorem bR4_sum (X : Fock) : S4 (fun p q r s => bR4 p q r s * Ga X p q r s) =
    2 * S4 (fun p q r s => sWz p q r s * Ga X p q r s) + (pg (Gam X) 31 bG TU - 4 * ∑ x ∈ range 31, Gam X (gem Pn Po (PPs x)) (TU x)) := by
  have cm (f : ℕ → ℕ → ℕ → ℝ) : ∑ x ∈ range 31, S2 (f x) = S2 fun p q => ∑ x ∈ range 31, f x p q := sum_comm.trans (sc fun _ _ => sum_comm)
  have a : pg (Gam X) 31 bG TU - 4 * ∑ x ∈ range 31, Gam X (gem Pn Po (PPs x)) (TU x) = ∑ x ∈ range 31, Gam X (gem Pn Po (bX x)) (TU x) := by
    rw [pg, sum_comm, mul_sum, ← sum_sub_distrib]; refine sc fun x _ => ?_
    --> x : ℕ;  x✝ : x < 31
    --> ⊢ ∑ x_1 ∈ range 31, bG x_1 x * ((Gam X) (TU x_1)) (TU x) - 4 * … = ((Gam X) (gem Pn Po (bX x))) (TU x)
    generalize TU x = v
    --> v : V2
    --> ⊢ ∑ x_1 ∈ range 31, bG x_1 x * ((Gam X) (TU x_1)) v - 4 * ((Gam X) (gem Pn Po (PPs x))) v = ((Gam X) (gem Pn Po (bX x))) v
    simp only [TU, gem_left, bX, sub_mul, sum_mul, mul_assoc, S2_sub, ← cm, S2_mul]
  have b (x) : Gam X (gem Pn Po (bX x)) (TU x) = S2 fun p q => S2 fun r s => bX x p q * tE x r s * Ga X p q r s := by
    rw [gem_left]; /-> ⊢ (S2 fun p q => bX x p q * ((Gam X) (Po p ⊗ₜ[ℝ] Po q)) (TU x)) = … -/ simp only [TU, gem_right, mul_assoc, S2_mul, Ga]
  rw [a]; simp only [b, cm]; rw [← S4, ← S4_mul, ← S4_add]
  --> ⊢ … = S4 fun p q r s => 2 * (sWz p q r s * Ga X p q r s) + ∑ x ∈ range 31, bX x p q * tE x r s * Ga X p q r s
  refine S4_congr fun p _ q _ r hr s hs => ?_
  --> p : ℕ;  x✝¹ : p < Pn;  q : ℕ;  x✝ : q < Pn;  r : ℕ;  hr : r < Pn;  s : ℕ;  hs : s < Pn
  --> ⊢ bR4 p q r s * Ga X p q r s = …
  rw [← sum_mul, bR4]; split_ifs with h
  --> h : bEu r * bEu s = 1
  --> ⊢ (2 * sWz p q r s + ∑ x ∈ range 31, bX x p q * tE x r s) * Ga X p q r s = 2 * (sWz p q r s * Ga X p q r s) + (∑ x ∈ range 31, bX x p q * tE x r s) * Ga X p q r s
  · ring
  --> h : ¬bEu r * bEu s = 1
  --> ⊢ (2 * sWz p q r s + 0) * Ga X p q r s = 2 * (sWz p q r s * Ga X p q r s) + (∑ x ∈ range 31, bX x p q * tE x r s) * Ga X p q r s
  · rw [sz fun x hx => by rw [(F.2.2.2.2.2.2.1 x hx r hr s hs).2.resolve_left h, mul_zero]]; /-> ⊢ (2 * sWz p q r s + 0) * Ga X p q r s = 2 * (sWz p q r s * Ga X p q r s) + 0 * Ga X p q r s -/ ring
theorem bblock (X : Fock) {c} (hc : c < 8) {ξ : ℕ → V2} (h : ∀ a < bsz c, bg c a = lc (bsz c) (bMh c a) ξ) :
    pg (Gam X) (bsz c) (bR c) (bg c) + pg (Gam X) 31 (bC c) TU ≤ bPsi ξ c (Gam X) := by
  have a := Gam_psd (psd_of (A' := fun i j => bRh c i j - bR c i j) (F.2.2.2.2.2.2.2.1 c hc) fun i hi j hj => by simp only [bR_eq hc hi hj]) X (bg c)
  --> a : 0 ≤ pg (Gam X) (bsz c) (fun i j => bRh c i j - bR c i j) (bg c)
  rw [pg_sub, pg_congr' _ h (bRh c), pg_lc, pg_congr _ fun a _ b hb => bT_eq a hb] at a
  --> a : 0 ≤ pg (Gam X) (bsz c) (fun a b => bT c a b) ξ - pg (Gam X) (bsz c) (bR c) (bg c)
  have b := Gam_psd (psd_of (A' := fun i j => bMh c i j - 2 * bV c i j - bT c i j) (F.2.2.2.2.2.2.2.2.1 c hc) fun i hi j hj => bF_eq hc hi hj) X ξ
  --> b : 0 ≤ pg (Gam X) (bsz c) (fun i j => bMh c i j - 2 * bV c i j - bT c i j) ξ
  rw [pg_sub, pg_sub, pg_mul] at b
  --> b : 0 ≤ pg (Gam X) (bsz c) (bMh c) ξ - 2 * pg (Gam X) (bsz c) (bV c) ξ - pg (Gam X) (bsz c) (bT c) ξ
  have u {x} (hx : x < 31) (e : btk x = c) (v) : Gam X v (TU x) = ∑ j ∈ range (bsz c), bEM c j x * Gam X v (ξ j) := by
    simp only [bEM, if_pos e]
    --> ⊢ ((Gam X) v) (TU x) = ∑ x_1 ∈ range (bsz c), (∑ i ∈ range (bsz c), bE x (bp c i) (bq c i) * bMh c i x_1) * ((Gam X) v) (ξ x_1)
    rw [← lc_right, ← lc_lc, ← lc_congr' h, lc_right, TU, gem_right, bfold F]
    --> ⊢ (S2 fun p q => bsi p q * (tE x p q + bsn p q * tE x q p) * ((Gam X) v) (bg2 p q)) = ∑ i ∈ range (bsz c), bE x (bp c i) (bq c i) * ((Gam X) v) (bg c i)
    refine (sum_unflat Pn Pn fun p q => bE x p q * Gam X v (bg2 p q)).symm.trans ((bB F).sum hc fun I hI n => ?_)
    --> I : ℕ;  hI : I < Pn * Pn;  n : c ≠ bcl I
    --> ⊢ bE x (I / Pn) (I % Pn) * ((Gam X) v) (bg2 (I / Pn) (I % Pn)) = 0
    rw [((F.2.2.2.2.2.1 x hx _ (Nat.div_lt_of_lt_mul hI) _ (Nat.mod_lt I (Nat.pos_of_ne_zero fun e => by simp [e] at hI))).resolve_left (e ▸ n)).2, zero_mul]
  have v : ∑ i ∈ range (bsz c), Gam X (ξ i) (lc 31 (bK c i) TU) = pg (Gam X) (bsz c) (bV c) ξ := by
    refine sc fun i hi => ?_
    --> i : ℕ;  hi : i < bsz c
    --> ⊢ ((Gam X) (ξ i)) (lc 31 (bK c i) TU) = ∑ j ∈ range (bsz c), bV c i j * ((Gam X) (ξ i)) (ξ j)
    simp only [bV, sum_mul]; rw [sum_comm, lc_right]; refine sc fun x hx => ?_
    --> x : ℕ;  hx : x < 31
    --> ⊢ bK c i x * ((Gam X) (ξ i)) (TU x) = ∑ x_1 ∈ range (bsz c), (if btk x = c then bK c i x * bEM c x_1 x else 0) * ((Gam X) (ξ i)) (ξ x_1)
    obtain ⟨hp, hq, k⟩ := bpq F hc hi
    --> hp : bp c i < Pn;  hq : bq c i < Pn;  k : bky (bp c i) (bq c i) = c
    by_cases e : btk x = c
    --> e : btk x = c
    · simp only [u hx e, if_pos e, mul_sum, mul_assoc]
    --> e : ¬btk x = c
    · simp only [if_neg e, bK, ((F.2.2.2.2.2.1 x hx _ hp _ hq).resolve_left (by rwa [k])).1, zero_mul, sum_const_zero]
  have w : pg (Gam X) 31 (bC c) TU = 2 * ∑ i ∈ range (bsz c), Gam X (lc 31 (bD c i) TU) (lc 31 (bK c i) TU) - pg (Gam X) (bsz c) (bMh c) fun i => lc 31 (bD c i) TU := by
    simp only [← pg_outer]; rw [pg_lc, ← pg_sum, ← pg_mul, ← pg_sub]
    --> ⊢ pg (Gam X) 31 (bC c) TU = pg (Gam X) 31 (fun i j => 2 * ∑ k ∈ range (bsz c), bD c k i * bK c k j - qf (bsz c) (bsz c) (bMh c) (fun x => bD c x i) fun x => bD c x j) TU
    refine pg_congr _ (fun x _ y _ => ?_) _
    --> x : ℕ;  x✝¹ : x < 31;  y : ℕ;  x✝ : y < 31
    --> ⊢ bC c x y = 2 * ∑ k ∈ range (bsz c), bD c k x * bK c k y - qf (bsz c) (bsz c) (bMh c) (fun x_1 => bD c x_1 x) fun x => bD c x y
    rw [bC, qf_eq]; refine congrArg _ (sc fun i _ => congrArg _ (ite_eq_left_iff.2 fun e => ?_))
    --> i : ℕ;  x✝ : i < bsz c;  e : ¬btk y = c  ⊢ 0 = ∑ j ∈ range (bsz c), bD c j y * bMh c i j
    simp only [bD, if_neg e, zero_mul, sum_const_zero]
  have s (D : ℕ → V2) : 2 * ∑ i ∈ range (bsz c), Gam X (ξ i - D i) (bg c i) - pg (Gam X) (bsz c) (bMh c) (fun i => ξ i - D i) = pg (Gam X) (bsz c) (bMh c) ξ - pg (Gam X) (bsz c) (bMh c) D := by
    have e : ∑ i ∈ range (bsz c), ∑ j ∈ range (bsz c), bMh c i j * Gam X (ξ i) (D j) = ∑ i ∈ range (bsz c), ∑ j ∈ range (bsz c), bMh c i j * Gam X (D i) (ξ j) :=
      sum_comm.trans (sc fun i _ => sc fun j _ => by rw [bMh_comm, Gam_comm])
    rw [sc fun i hi => by rw [h i hi, lc_right]]
    --> ⊢ (2 * ∑ i ∈ range (bsz c), ∑ i_1 ∈ range (bsz c), bMh c i i_1 * ((Gam X) (ξ i - D i)) (ξ i_1) - …) = …
    simp only [pg, map_sub, LinearMap.sub_apply, mul_sub, sum_sub_distrib]; linarith
  unfold bPsi bW; rw [s, w]; simp only [map_sub, LinearMap.sub_apply, sum_sub_distrib, v]; /-> ⊢ pg (Gam X) (bsz c) (bR c) (bg c) + (2 * ∑ i ∈ range (bsz c), ((Gam X) (lc 31 (bD c i) TU)) (lc 31 (bK c i) TU) - pg (Gam X) (bsz c) (bMh c) fun i => lc 31 (bD c i) TU) ≤ (pg (Gam X) (bsz c) (bMh c) ξ - pg (Gam X) (bsz c) (bMh c) fun i => lc 31 (bD c i) TU) - 2 * (pg (Gam X) (bsz c) (bV c) ξ - ∑ x ∈ range (bsz c), ((Gam X) (lc 31 (bD c x) TU)) (lc 31 (bK c x) TU)) -/ linarith
variable (P : PM.Facts) (T : TI.Facts)
include P T
theorem bvar (ξ : ℕ → ℕ → V2) (l : V2 →ₗ[ℝ] ℝ) : ∃ g : V2, ∑ c ∈ range 8, bPsi (ξ c) c (ov l) + 2 * ∑ x ∈ range 31, ov l (TT x) (TU x) - pg (ov l) 31 Mtt TU ≤ 2 * l g - W2 PK g g := by
  let G c := lc (bsz c) (fun i => l (bW (ξ c) c i)) (bg c)
  let H := lc 31 (fun x => l (TU x)) TT
  have hh : W2 PK H H = pg (ov l) 31 Mtt TU := by rw [pg_ov, lc_bil]; /-> ⊢ (qf 31 31 (fun i j => ((W2 PK) (TT i)) (TT j)) (fun x => l (TU x)) fun x => l (TU x)) = qf 31 31 Mtt (fun x => l (TU x)) fun x => l (TU x) -/ exact qf_congr (fun x hx y hy => (Mtt_eq T P hx hy).symm) _ _
  have lh : l H = ∑ x ∈ range 31, ov l (TT x) (TU x) := by rw [lc_map]; /-> ⊢ (lc 31 (fun x => l (TU x)) fun i => l (TT i)) = ∑ x ∈ range 31, ((ov l) (TT x)) (TU x) -/ exact sc fun x _ => by rw [ov_apply]; /-> x : ℕ;  x✝ : x < 31  ⊢ (fun x => l (TU x)) x • (fun i => l (TT i)) x = l (TT x) * l (TU x) -/ exact mul_comm ..
  have gg {c} (hc : c < 8) : W2 PK (G c) (∑ b ∈ range 8, G b) = pg (ov l) (bsz c) (bM c) (bW (ξ c) c) := by
    rw [map_sum, sum_eq_single_of_mem c (mem_range.2 hc), pg_ov, lc_bil]
    --> ⊢ (qf (bsz c) (bsz c) (fun i j => ((W2 PK) (bg c i)) (bg c j)) (fun i => l (bW (ξ c) c i)) fun i => l (bW (ξ c) c i)) = qf (bsz c) (bsz c) (bM c) (fun x => l (bW (ξ c) c x)) fun x => l (bW (ξ c) c x)
    · refine qf_congr (fun i hi j hj => ?_) _ _
      --> i : ℕ;  hi : i < bsz c;  j : ℕ;  hj : j < bsz c  ⊢ ((W2 PK) (bg c i)) (bg c j) = bM c i j
      obtain ⟨hp, hq, k⟩ := bpq F hc hi; obtain ⟨hr, hs, k'⟩ := bpq F hc hj
      --> hp : bp c i < Pn;  hq : bq c i < Pn;  k : bky (bp c i) (bq c i) = c;  hr : bp c j < Pn
      --> hs : bq c j < Pn;  k' : bky (bp c j) (bq c j) = c
      have e := bky_sg (k.trans k'.symm); unfold bg bM
      --> e : bsg (bp c i) (bq c i) = bsg (bp c j) (bq c j)
      --> ⊢ ((W2 PK) (bg2 (bp c i) (bq c i))) (bg2 (bp c j) (bq c j)) = bM4 (bp c i) (bq c i) (bp c j) (bq c j)
      generalize bp c i = p at *; generalize bq c i = q at *; generalize bp c j = r at *; generalize bq c j = s at *
      --> p : ℕ;  hp : p < Pn;  q : ℕ;  hq : q < Pn;  k : bky p q = c;  r : ℕ;  hr : r < Pn;  s : ℕ
      --> hs : s < Pn;  k' : bky r s = c;  e : bsg p q = bsg r s  ⊢ ((W2 PK) (bg2 p q)) (bg2 r s) = bM4 p q r s
      have u (a b) : W2 PK (Po q ⊗ₜ Po p) (a ⊗ₜ b) = W2 PK (Po p ⊗ₜ Po q) (b ⊗ₜ a) := (W2_sw ..).symm
      simp only [bM4, Pg_eq P hp hr hq hs, Pg_eq P hp hs hq hr, G4, bg2, map_add, map_smul, LinearMap.add_apply, LinearMap.smul_apply, smul_eq_mul, u, e]
      --> ⊢ bsc r s * (bsc p q * (((W2 PK) (Po p ⊗ₜ[ℝ] Po q)) (Po r ⊗ₜ[ℝ] Po s) + bsg r s * ((W2 PK) (Po p ⊗ₜ[ℝ] Po q)) (Po s ⊗ₜ[ℝ] Po r)) + bsg r s * (bsc p q * (((W2 PK) (Po p ⊗ₜ[ℝ] Po q)) (Po s ⊗ₜ[ℝ] Po r) + bsg r s * ((W2 PK) (Po p ⊗ₜ[ℝ] Po q)) (Po r ⊗ₜ[ℝ] Po s)))) = 2 * bsc p q * bsc r s * (((W2 PK) (Po p ⊗ₜ[ℝ] Po q)) (Po r ⊗ₜ[ℝ] Po s) + bsg r s * ((W2 PK) (Po p ⊗ₜ[ℝ] Po q)) (Po s ⊗ₜ[ℝ] Po r))
      unfold bsg; /-> ⊢ bsc r s * (bsc p q * (… + (if s ≤ r then 1 else -1) * …) + (if s ≤ r then 1 else -1) * (bsc p q * (… + (if s ≤ r then 1 else -1) * …))) = 2 * bsc p q * bsc r s * (… + (if s ≤ r then 1 else -1) * …) -/ split_ifs <;> ring
    --> ⊢ ∀ b ∈ range 8, b ≠ c → ((W2 PK) (G c)) (G b) = 0
    intro b hb n; rw [lc_bil]; refine sz fun i hi => sz fun j hj => ?_
    --> b : ℕ;  hb : b ∈ range 8;  n : b ≠ c;  i : ℕ;  hi : i < bsz c;  j : ℕ;  hj : j < bsz b
    --> ⊢ (fun i => l (bW (ξ c) c i)) i * (fun i j => ((W2 PK) (bg c i)) (bg b j)) i j * (fun i => l (bW (ξ b) b i)) j = 0
    obtain ⟨hp, hq, k⟩ := bpq F hc hi; obtain ⟨hr, hs, k'⟩ := bpq F (mem_range.1 hb) hj
    --> hp : bp c i < Pn;  hq : bq c i < Pn;  k : bky (bp c i) (bq c i) = c;  hr : bp b j < Pn
    --> hs : bq b j < Pn;  k' : bky (bp b j) (bq b j) = b
    suffices h : W2 PK (bg c i) (bg b j) = 0 by simp only [h, mul_zero, zero_mul]
    refine (bky_ne (by rw [k, k']; exact n.symm) (W2 PK) (W2_sw PK)).elim (fun e : sxr (bp c i) (bq c i) ≠ sxr (bp b j) (bq b j) => ?_) id
    --> e : sxr (bp c i) (bq c i) ≠ sxr (bp b j) (bq b j)
    have z {p q r s} (hp : p < Pn) (hq : q < Pn) (hr : r < Pn) (hs : s < Pn) (h : sxr p q ≠ sxr r s) : W2 PK (Po p ⊗ₜ Po q) (Po r ⊗ₜ Po s) = 0 := Pg_zero P hp hr hq hs h
    simp only [bg, bg2, map_add, map_smul, LinearMap.add_apply, LinearMap.smul_apply, z hp hq hr hs e, z hq hp hr hs (by rwa [sxr_comm (bq c i)]), z hp hq hs hr (by rwa [sxr_comm (bq b j)]),
      z hq hp hs hr (by rwa [sxr_comm (bq c i), sxr_comm (bq b j)]), smul_zero, add_zero]
  have k {c} (hc : c < 8) : bPsi (ξ c) c (ov l) ≤ 2 * l (G c) - W2 PK (G c) (∑ b ∈ range 8, G b) - 2 * W2 PK (G c) H := by
    have a := pg_gap l (F.2.2.2.2.1 c hc) (bW (ξ c) c)
    --> a : 0 ≤ pg (ov l) (bsz c) (fun i j => bMh c i j - bM c i j) (bW (ξ c) c)
    have b : l (G c) = ∑ i ∈ range (bsz c), ov l (bW (ξ c) c i) (bg c i) := by rw [lc_map]; /-> ⊢ (lc (bsz c) (fun i => l (bW (ξ c) c i)) fun i => l (bg c i)) = … -/ exact sc fun i _ => (ov_apply ..).symm
    have d : W2 PK (G c) H = ∑ i ∈ range (bsz c), ov l (bW (ξ c) c i) (lc 31 (bK c i) TU) := by
      rw [lc_left]; refine sc fun i hi => ?_
      --> i : ℕ;  hi : i < bsz c
      --> ⊢ l (bW (ξ c) c i) * ((W2 PK) (bg c i)) H = ((ov l) (bW (ξ c) c i)) (lc 31 (bK c i) TU)
      obtain ⟨hp, hq, -⟩ := bpq F hc hi
      --> hp : bp c i < Pn;  hq : bq c i < Pn
      rw [ov_apply, W2_comm, lc_left, lc_map]; refine congrArg _ (sc fun x hx => ?_)
      --> x : ℕ;  hx : x < 31  ⊢ l (TU x) * ((W2 PK) (TT x)) (bg c i) = bK c i x • (fun i => l (TU i)) x
      simp only [bg, bg2, map_add, map_smul, ← MPf_eq T P hx hp hq, ← MPf_eq T P hx hq hp, smul_eq_mul, bK, bMP, MPf]
      --> ⊢ l (TU x) * (bsc (bp c i) (bq c i) * (MP2 x (bp c i) (bq c i) + teps x * MP2 x (bq c i) (bp c i) + bsg (bp c i) (bq c i) * (MP2 x (bq c i) (bp c i) + teps x * MP2 x (bp c i) (bq c i)))) = bsc (bp c i) (bq c i) * (1 + bsg (bp c i) (bq c i) * teps x) * (MP2 x (bp c i) (bq c i) + teps x * MP2 x (bq c i) (bp c i)) * l (TU x)
      rcases (T.2.1 x hx).2.1 with e | e <;> rw [e] <;> ring
    rw [pg_sub] at a; rw [gg hc, bPsi, b, d]; linarith
  refine ⟨∑ c ∈ range 8, G c + H, ?_⟩
  --> ⊢ … ≤ 2 * l (∑ c ∈ range 8, G c + H) - ((W2 PK) (∑ c ∈ range 8, G c + H)) (∑ c ∈ range 8, G c + H)
  have := sum_le_sum fun c h => k (mem_range.1 h)
  --> this : ∑ i ∈ range 8, bPsi (ξ i) i (ov l) ≤ ∑ i ∈ range 8, (2 * l (G i) - ((W2 PK) (G i)) (∑ b ∈ range 8, G b) - 2 * ((W2 PK) (G i)) H)
  simp only [sum_sub_distrib, ← mul_sum, ← LinearMap.map_sum₂, ← map_sum] at this
  --> this : ∑ i ∈ range 8, bPsi (ξ i) i (ov l) ≤ 2 * l (∑ b ∈ range 8, G b) - ((W2 PK) (∑ b ∈ range 8, G b)) (∑ b ∈ range 8, G b) - 2 * ((W2 PK) (∑ b ∈ range 8, G b)) H
  simp only [map_add, LinearMap.add_apply, W2_comm PK H (∑ _ ∈ _, _)]; /-> ⊢ … ≤ 2 * (l (∑ c ∈ range 8, G c) + l H) - (((W2 PK) (∑ c ∈ range 8, G c)) (∑ c ∈ range 8, G c) + ((W2 PK) (∑ c ∈ range 8, G c)) H + (((W2 PK) (∑ c ∈ range 8, G c)) H + ((W2 PK) H) H)) -/ linarith
theorem baz_step (L : Tail.Facts) (O : ON Pn Po) : ∃ Ψ, Lin Ψ ∧ (∀ l : V2 →ₗ[ℝ] ℝ, ∃ g, Ψ (ov l) ≤ 2 * l g - W2 PK g g) ∧ ∀ X ∈ Deg 14, ⟪X, X⟫ = 1 →
    2 * ∑ x ∈ range 31, Gam X (TSv x) (TU x) - sc0 ≤ pg (gam X) Pn PA Po + 2 * ∑ x ∈ range 31, Gam X (gem Pn Po (PPs x)) (TU x) - pg (Gam X) 31 Gram TU + Ψ (Gam X) / 2 := by
  have this (c) (hc : c < 8) := dual_basis (A := bMh c) (e := fun _ => 1) (fun _ _ => one_pos) (psd_of (F.2.2.2.1 c hc) fun i _ j _ => by simp only [ndl_eq, mul_one]) (bg c)
  --> this : ∀ c < 8, ∃ ξ, ∀ a < bsz c, bg c a = lc (bsz c) (bMh c a) ξ
  choose! ξ hξ using this
  --> ξ : ℕ → ℕ → V2;  hξ : ∀ c < 8, ∀ a < bsz c, bg c a = lc (bsz c) (bMh c a) (ξ c)
  refine ⟨fun B => ∑ c ∈ range 8, bPsi (ξ c) c B + 2 * ∑ x ∈ range 31, B (TT x) (TU x) - pg B 31 Mtt TU, ?_, bvar F P T ξ, fun X D N => ?_⟩
  --> ⊢ Lin fun B => ∑ c ∈ range 8, bPsi (ξ c) c B + 2 * ∑ x ∈ range 31, (B (TT x)) (TU x) - pg B 31 Mtt TU
  · have s (n) (u v : ℕ → V2) : Lin fun B => 2 * ∑ i ∈ range n, B (u i) (v i) := (Lin.sum n fun i => .base _ _).mul 2
    exact ((Lin.sum 8 fun c => ((s ..).sub (.pg ..)).sub (s ..)).add (s ..)).sub (.pg ..)
  --> X : Fock;  D : X ∈ Deg 14;  N : ⟪X, X⟫ = 1
  --> ⊢ … ≤ … + (fun B => ∑ c ∈ range 8, bPsi (ξ c) c B + 2 * ∑ x ∈ range 31, (B (TT x)) (TU x) - pg B 31 Mtt TU) (Gam X) / 2
  have a := sum_le_sum fun c h => bblock F X (mem_range.1 h) (hξ c (mem_range.1 h))
  --> a : ∑ i ∈ range 8, (pg (Gam X) (bsz i) (bR i) (bg i) + pg (Gam X) 31 (bC i) TU) ≤ ∑ i ∈ range 8, bPsi (ξ i) i (Gam X)
  rw [sum_add_distrib, ← bR_sum F, bR4_sum F] at a
  --> a : (2 * S4 fun p q r s => sWz p q r s * Ga X p q r s) + (pg (Gam X) 31 bG TU - 4 * ∑ x ∈ range 31, ((Gam X) (gem Pn Po (PPs x))) (TU x)) + ∑ x ∈ range 8, pg (Gam X) 31 (bC x) TU ≤ ∑ i ∈ range 8, bPsi (ξ i) i (Gam X)
  have b : pg (Gam X) 31 bG TU = 2 * pg (Gam X) 31 Gram TU + pg (Gam X) 31 Mtt TU - ∑ c ∈ range 8, pg (Gam X) 31 (bC c) TU := by
    rw [← pg_mul, ← pg_add, ← pg_sum, ← pg_sub]; /-> ⊢ pg (Gam X) 31 bG TU = pg (Gam X) 31 (fun i j => 2 * Gram i j + Mtt i j - ∑ k ∈ range 8, bC k i j) TU -/ rfl
  have c : ∑ x ∈ range 31, Gam X (TT x) (TU x) = 2 * ∑ x ∈ range 31, Gam X (TSv x) (TU x) := by
    rw [mul_sum]; refine sc fun x hx => ?_
    --> x : ℕ;  hx : x < 31  ⊢ ((Gam X) (TT x)) (TU x) = 2 * ((Gam X) (TSv x)) (TU x)
    simp only [TT, map_add, map_smul, LinearMap.add_apply, LinearMap.smul_apply, smul_eq_mul, Gam_TU L hx]
    --> ⊢ ((Gam X) (TSv x)) (TU x) + teps x * (teps x * ((Gam X) (TSv x)) (TU x)) = 2 * ((Gam X) (TSv x)) (TU x)
    rcases (T.2.1 x hx).2.1 with e | e <;> rw [e] <;> ring
  have d := gam_psd F.2.2.2.2.2.2.2.2.2.1 X Po
  --> d : 0 ≤ pg (gam X) Pn (fun p q => PA p q - sAz p q) Po
  have e : 0 ≤ sc0 + pg (gam X) Pn sAz Po + _ := sdp_bound O N D
  --> e : 0 ≤ sc0 + pg (gam X) Pn sAz Po + S4 fun p q r s => sWz p q r s * Ga X p q r s
  rw [pg_sub] at d; dsimp only; /-> d : 0 ≤ pg (gam X) Pn PA Po - pg (gam X) Pn sAz Po  ⊢ … ≤ … + (∑ c ∈ range 8, bPsi (ξ c) c (Gam X) + 2 * ∑ x ∈ range 31, ((Gam X) (TT x)) (TU x) - pg (Gam X) 31 Mtt TU) / 2 -/ linarith
end
end Be
end
end

-- Module Main
def Main.Facts : Prop :=
  ((-(83.39777 : ℝ)) < ((((Numerics.«enuc») + (Numerics.«e01»)) - (Numerics.«sc0»)))) ∧
  True
theorem Facts.UM (h : _root_.Facts) : UM.Facts := …  -- left out, as it's much like another proof
theorem Facts.Prim (h : _root_.Facts) : Prim.Facts :=
  ⟨h.2.2.2.2.2.2.2.2.1, h.2.2.2.2.2.2.2.2.2.1, h.2.2.2.2.2.2.2.2.2.2.1, trivial⟩
theorem Facts.Cell (h : _root_.Facts) : Cell.Facts := …  -- left out, as it's much like another proof
theorem Facts.Cyl (h : _root_.Facts) : Cyl.Facts :=
  ⟨h.2.2.2.2.2.2.2.2.2.2.2.2.2.2.2.2.2.2.2.2.1, h.2.2.2.2.2.2.2.2.2.2.2.2.2.2.2.2.2.2.2.2.2.1, h.2.2.2.2.2.2.2.2.2.2.2.2.2.2.2.2.2.2.2.2.2.2.1, h.2.2.2.2.2.2.2.2.2.2.2.2.2.2.2.2.2.2.2.2.2.2.2.1, h.2.2.2.2.2.2.2.2.2.2.2.2.2.2.2.2.2.2.2.2.2.2.2.2.1, h.2.2.2.2.2.2.2.2.2.2.2.2.2.2.2.2.2.2.2.2.2.2.2.2.2.1, h.2.2.2.2.2.2.2.2.2.2.2.2.2.2.2.2.2.2.2.2.2.2.2.2.2.2.1, h.2.2.2.2.2.2.2.2.2.2.2.2.2.2.2.2.2.2.2.2.2.2.2.2.2.2.2.1, h.2.2.2.2.2.2.2.2.2.2.2.2.2.2.2.2.2.2.2.2.2.2.2.2.2.2.2.2.1, h.2.2.2.2.2.2.2.2.2.2.2.2.2.2.2.2.2.2.2.2.2.2.2.2.2.2.2.2.2.1, trivial⟩
theorem Facts.PM (h : _root_.Facts) : PM.Facts := …  -- left out, as it's much like another proof
theorem Facts.Tail (h : _root_.Facts) : Tail.Facts := …  -- left out, as it's much like another proof
theorem Facts.TI (h : _root_.Facts) : TI.Facts :=
  ⟨h.2.2.2.2.2.2.2.2.2.2.2.2.2.2.2.2.2.2.2.2.2.2.2.2.2.2.2.2.2.2.2.2.2.2.2.2.2.2.2.2.2.2.2.2.2.2.1, h.2.2.2.2.2.2.2.2.2.2.2.2.2.2.2.2.2.2.2.2.2.2.2.2.2.2.2.2.2.2.2.2.2.2.2.2.2.2.2.2.2.2.2.2.2.2.2.1, h.2.2.2.2.2.2.2.2.2.2.2.2.2.2.2.2.2.2.2.2.2.2.2.2.2.2.2.2.2.2.2.2.2.2.2.2.2.2.2.2.2.2.2.2.2.2.2.2.1, trivial⟩
theorem Facts.Baz (h : _root_.Facts) : Baz.Facts := …  -- left out, as it's much like another proof
theorem Facts.Main (h : _root_.Facts) : Main.Facts :=
  ⟨h.2.2.2.2.2.2.2.2.2.2.2.2.2.2.2.2.2.2.2.2.2.2.2.2.2.2.2.2.2.2.2.2.2.2.2.2.2.2.2.2.2.2.2.2.2.2.2.2.2.2.2.2.2.2.2.2.2.2.2.1, trivial⟩
section
noncomputable section
namespace Be
open QM Finset MeasureTheory Numerics
open scoped RealInnerProductSpace
theorem lower_bound (U : UM.Facts) (H : Cell.Facts) (G : Prim.Facts) (C : Cyl.Facts) (P : PM.Facts) (L : Tail.Facts) (T : TI.Facts) (F : Baz.Facts) : enuc + e01 - sc0 ≤ quantity := by
  obtain ⟨Φ, a, b, c⟩ := tail_step L P C G (hform_pos H G)
  --> Φ : (TV Space →ₗ[ℝ] TV Space →ₗ[ℝ] ℝ) → ℝ;  a : Lin Φ
  --> b : ∀ (f : TV Space), Φ (ov (ip f)) ≤ hform f + odel * (ip f) f
  --> c : ∀ X ∈ Deg 14, pg (gam X) Pn PA Po + 2 * ∑ x ∈ range 31, ((Gam X) (gem Pn Po (PPs x))) (TU x) - pg (Gam X) 31 Gram TU ≤ Φ (gam X) + 2 * ∑ x ∈ range 31, ((Gam X) (TSv x)) (TU x)
  obtain ⟨Ψ, d, e, f⟩ := baz_step F P T L (Po_on P C G)
  --> Ψ : (V2 →ₗ[ℝ] V2 →ₗ[ℝ] ℝ) → ℝ;  d : Lin Ψ
  --> e : ∀ (l : V2 →ₗ[ℝ] ℝ), ∃ g, Ψ (ov l) ≤ 2 * l g - ((W2 PK) g) g
  --> f : ∀ X ∈ Deg 14, ⟪X, X⟫ = 1 → 2 * ∑ x ∈ range 31, ((Gam X) (TSv x)) (TU x) - sc0 ≤ pg (gam X) Pn PA Po + 2 * ∑ x ∈ range 31, ((Gam X) (gem Pn Po (PPs x))) (TU x) - pg (Gam X) 31 Gram TU + Ψ (Gam X) / 2
  refine lower_step H G a d b (fun u => e _) fun X D N => ?_
  --> X : Fock;  D : X ∈ Deg 14;  N : ⟪X, X⟫ = 1
  --> ⊢ enuc + e01 - sc0 ≤ nuclearRepulsion nuclei + e01 + Φ (gam X) + Ψ (Gam X) / 2
  have := c X D; have := f X D N; rw [enuc_eq]; /-> this✝ : pg (gam X) Pn PA Po + 2 * ∑ x ∈ range 31, ((Gam X) (gem Pn Po (PPs x))) (TU x) - pg (Gam X) 31 Gram TU ≤ Φ (gam X) + 2 * ∑ x ∈ range 31, ((Gam X) (TSv x)) (TU x);  this : 2 * ∑ x ∈ range 31, ((Gam X) (TSv x)) (TU x) - sc0 ≤ pg (gam X) Pn PA Po + 2 * ∑ x ∈ range 31, ((Gam X) (gem Pn Po (PPs x))) (TU x) - pg (Gam X) 31 Gram TU + Ψ (Gam X) / 2  ⊢ enuc + e01 - sc0 ≤ enuc + e01 + Φ (gam X) + Ψ (Gam X) / 2 -/ linarith
end Be
open Be in
theorem main : Facts → Claim (-83.39777) ∧ ¬Claim (-83.0714) :=
  fun h => ⟨by have := lower_bound h.UM h.Cell h.Prim h.Cyl h.PM h.Tail h.TI h.Baz; have := h.Main.1; unfold Claim; /-> this✝ : Numerics.enuc + Numerics.e01 - Numerics.sc0 ≤ quantity;  this : -83.39777 < Numerics.enuc + Numerics.e01 - Numerics.sc0  ⊢ -83.39777 ≤ quantity -/ linarith,
    by have := upper_bound h.UM; unfold Numerics.upper at this; unfold Claim; /-> this : quantity < -83.0714  ⊢ ¬-83.0714 ≤ quantity -/ linarith⟩
namespace Be
end Be
end
end
```
